# The jellium model of sodium: bounds proved in Lean

## Problem

I want rigorous lower and upper bounds on the ground-state energy of the jellium model of sodium metal, in hartree per electron. There is one electron for each cube of side 6.448 bohr, so the Wigner–Seitz radius is 4 bohr. The electrons are nonrelativistic, have spin 1/2 and repel as 1/r, and a rigid, uniform positive background makes the system neutral. The energy includes the background's own. The n³ electrons move in all of space, and the background fills n × n × n cells, in the limit of large n.

## Result

The exact value is between -0.16357156 and -0.061295. The bounds differ by 63% of the size of the lower one.

## The claim in Lean 4

```lean
import Mathlib

open MeasureTheory

abbrev Space := EuclideanSpace ℝ (Fin 3)

/-- `ψ` is a normalised state of `N` electrons, of which the first `up` have spin up. -/
def IsState (N up : ℕ) (ψ : (Fin N → Space) → ℝ) : Prop :=
  ContDiff ℝ (⊤ : ℕ∞) ψ ∧ HasCompactSupport ψ ∧
    (∀ i j : Fin N, i ≠ j → (i.val < up ↔ j.val < up) → ∀ x, ψ (x ∘ Equiv.swap i j) = -ψ x) ∧
    ∫ x, ψ x ^ 2 = 1

noncomputable def kinetic {N : ℕ} (ψ : (Fin N → Space) → ℝ) : ℝ :=
  1 / 2 * ∫ x, ∑ i, ∑ k, fderiv ℝ ψ x (Pi.single i (EuclideanSpace.single k 1)) ^ 2

/-- The mean energy of `ψ`, if particles at `x` have the potential energy `V x`. -/
noncomputable def energy {N : ℕ} (V ψ : (Fin N → Space) → ℝ) : ℝ :=
  kinetic ψ + ∫ x, V x * ψ x ^ 2

/-- The edges of a cell, which has one electron and a unit of uniform positive charge. -/
noncomputable def edge : Fin 3 → Space :=
  ![!₂[6.448, 0, 0], !₂[0, 6.448, 0], !₂[0, 0, 6.448]]

/-- The electric potential at `r` of the positive charge in `n` cells along each edge. -/
noncomputable def background (n : ℕ) (r : Space) : ℝ :=
  ∫ t in Set.Icc (0 : Fin 3 → ℝ) (fun _ => n), 1 / ‖r - ∑ k, t k • edge k‖

/-- The Coulomb energy of electrons at `x` and of that positive charge. -/
noncomputable def coulomb {N : ℕ} (n : ℕ) (x : Fin N → Space) : ℝ :=
  (∑ i, ∑ j ∈ Finset.Iio i, 1 / ‖x i - x j‖) - (∑ i, background n (x i)) +
    (∫ t in Set.Icc (0 : Fin 3 → ℝ) (fun _ => n), background n (∑ k, t k • edge k)) / 2

/-- At every large enough size, every state's energy per electron is at least `bound`. -/
def Claim (bound : ℝ) : Prop :=
  ∀ᶠ n : ℕ in Filter.atTop, ∀ ψ, IsState (n ^ 3) (n ^ 3 / 2) ψ →
    n ^ 3 * bound ≤ energy (coulomb n) ψ
```

## Numerical facts

These assertions were checked in ball arithmetic. The proof assumes them, as the proposition `Facts` about exact real numbers, with their definitions in the namespace `Numerics`. A body of `...` stands for an array in the certificate.

```python
bits = 128

# ---------- Jellium/System.py
# The system, and the bounds on its energy per electron. Units are bohr and hartree.
cell_volume = 268.086587392
spin_fraction = 0.5
lower_bound = -0.16357156
upper_bound = -0.061295


# ---------- Jellium/Lower/Seas.py
# The kinetic energy per electron of the free gas, which has a Fermi sea for each spin. One sea
# holds the fraction x of the electrons. FreeGas.lean identifies this with `freeKinetic`.
def lo_sea_kinetic(x: Real) -> Real:
    return 3 / 10 * x * exp(log(6 * pi**2 * (1 / cell_volume) * x) * (2 / 3)) if 0 < x else 0

lo_free_kinetic = lo_sea_kinetic(spin_fraction) + lo_sea_kinetic(1 - spin_fraction)


# ---------- Jellium/Lower/Onsager/Check.py
# Onsager's bound: the Coulomb energy per electron is at least minus this. See Lower/Onsager.lean.
lo_coulomb = 3 / 2 * exp(log(1 / cell_volume) * (1 / 3))
assert 0 < cell_volume
assert lower_bound < show(lo_free_kinetic - lo_coulomb)


# ---------- Jellium/Upper/OneSided/Data.py
# What both halves of the one-sided kick read from its certificate: the pair phase, a model of the
# response, and bounds on three integrals over dipoles. Dipoles.py confirms those bounds, and
# Terms.py deduces the energy from them. OneSided/Certificate.lean reads this file.

# Lengths are in units of 1 / kF, so this is the density of one spin.
up_density = 1 / (6 * pi**2)

# The pair phase J(r) is the sum of height * exp(-steepness * r^2).
def up_phase_size() -> Nat: ...
def up_height(i: Nat) -> Real: ...
def up_steepness(i: Nat) -> Real: ...

# The model of the response, as in GaussianModel. Its exponents a and b come from a short list.
def up_exponents() -> Nat: ...
def up_exponent(k: Nat) -> Real: ...
def up_model_size() -> Nat: ...
def up_model_re(i: Nat) -> Real: ...
def up_model_im(i: Nat) -> Real: ...
def up_model_first(i: Nat) -> Nat: ...
def up_model_second(i: Nat) -> Nat: ...
def up_model_c(i: Nat) -> Real: ...

def up_model_a(i: Nat) -> Real:
    return up_exponent(up_model_first(i))

def up_model_b(i: Nat) -> Real:
    return up_exponent(up_model_second(i))

# The three numbers of ResponseBounds. They bound the error of the model, and the variance of a
# dipole's phase with the weights P(d)^2 and P(d)^2 / |d|, where P is the free density matrix.
def up_misfit() -> Real: ...
def up_variance() -> Real: ...
def up_exchange() -> Real: ...

assert all(0 <= up_height(i) and 0 < up_steepness(i) for i in range(up_phase_size()))
assert all(0 < up_model_a(i) and 0 <= up_model_b(i) and 0 <= up_model_c(i)
           for i in range(up_model_size()))


# ---------- Jellium/Upper/OneSided/Integrals.py
# Gaussian integrals for the free Fermi sea, whose density matrix is P. OneSided/Ball.lean proves
# these formulas, and OneSided/Kinetic.lean that of the kinetic energy.

# The integral of exp(-a r^2) over space.
def up_mass(a: Real) -> Real:
    return sqrt(pi / a) ** 3

# The integral of t^n exp(-a t^2) from 0 to x.
def up_incomplete(n: Nat, a: Real, x: Real) -> Real:
    return (sqrt(pi) / (2 * sqrt(a)) * erf(sqrt(a) * x) if n == 0
            else (1 - exp(-a * x**2)) / (2 * a) if n == 1
            else ((n - 1) * up_incomplete(n - 2, a, x) - x ** (n - 1) * exp(-a * x**2)) / (2 * a))

# The integral of exp(-a r^2) over a unit ball whose centre is at the distance y.
def up_ball(a: Real, y: Real) -> Real:
    rim = (2 * exp(-a) if y == 0
           else (exp(-a * (1 - y) ** 2) - exp(-a * (1 + y) ** 2)) / (2 * a * y))
    return pi / a * (up_incomplete(0, a, 1 - y) - up_incomplete(0, a, -1 - y) - rim)

# The structure factor S(q) of the free gas.
def up_structure(q: Real) -> Real:
    return 3 / 4 * min(q, 2) - min(q, 2) ** 3 / 16

# The integral of q^n exp(-a q^2) (1 - S(q)) over space.
def up_lens(n: Nat, a: Real) -> Real:
    return 4 * pi * (up_incomplete(n + 2, a, 2) - 3 / 4 * up_incomplete(n + 3, a, 2)
                     + up_incomplete(n + 5, a, 2) / 16)

# The integral of exp(-a r^2) P(r)^2.
def up_hole(a: Real) -> Real:
    return up_density * (up_lens(0, 1 / (4 * a)) / up_mass(1 / (4 * a)) if 0 < a else 1)

# The integral of q^2 S(q) times the Fourier transforms of exp(-a r^2) and exp(-b r^2).
def up_force(a: Real, b: Real) -> Real:
    s = 1 / (4 * a) + 1 / (4 * b)
    return up_mass(a) * up_mass(b) * (3 / (2 * s) * up_mass(s) - up_lens(2, s))

# The kinetic energy per volume that the pair phase adds.
up_kinetic = up_density**2 / (2 * pi) ** 3 * sum(
    up_height(i) * up_height(j) * up_force(up_steepness(i), up_steepness(j))
    for i in range(up_phase_size()) for j in range(up_phase_size()))


# ---------- Jellium/Upper/OneSided/Polynomial.py
# The multiplier, how far it is from a polynomial, and how much it can change a density wave.
# OneSided/Unimodular.lean proves these bounds.

# The multiplier is W / |W|, where W is a polynomial in x = exp(-up_beta() k^2) with constant
# term 1. The real (part 0) and imaginary (part 1) parts of the coefficient of x^(j + 1) are sums of
# two floats.
def up_beta() -> Real: ...
def up_degree() -> Nat: ...
def up_poly_part(j: Nat, part: Nat, n: Nat) -> Real: ...

def up_poly_re(j: Nat) -> Real:
    return 1 if j == 0 else up_poly_part(j - 1, 0, 0) + up_poly_part(j - 1, 0, 1)

def up_poly_im(j: Nat) -> Real:
    return 0 if j == 0 else up_poly_part(j - 1, 1, 0) + up_poly_part(j - 1, 1, 1)

# The coefficients of W(x) conj W(y).
@table(up_degree() + 1, up_degree() + 1)
def up_outer_re(j: Nat, k: Nat) -> Real:
    return up_poly_re(j) * up_poly_re(k) + up_poly_im(j) * up_poly_im(k)

@table(up_degree() + 1, up_degree() + 1)
def up_outer_im(j: Nat, k: Nat) -> Real:
    return up_poly_im(j) * up_poly_re(k) - up_poly_re(j) * up_poly_im(k)

# The coefficients of |W(x)|^2.
@table(2 * up_degree() + 1)
def up_modulus(n: Nat) -> Real:
    return sum(up_outer_re(j, k) if j + k == n else 0
               for j in range(up_degree() + 1) for k in range(up_degree() + 1))

# A bound on ||W(x)|^2 - 1| / x for x < i / 2048, from Taylor's formula on each step.
@table(2050)
def up_defect_below(i: Nat) -> Real:
    return 0 if i == 0 else max(up_defect_below(i - 1), sum(
        abs(sum(up_modulus(n + 1) * (((i - 1) / 2048) ** (n - r) * choose(n, r))
                for n in range(2 * up_degree()))) * (1 / 2048) ** r
        for r in range(2 * up_degree())))

up_defect = up_defect_below(2049)
assert 0 < up_beta() and up_defect < 1

# The squared norm of W - 1 (n = 0), and a sixth of that of its gradient (n = 1).
def up_sobolev_term(n: Nat, a: Real, b: Real) -> Real:
    return (a * b / (a + b)) ** n * up_mass(a + b)

def up_sobolev(n: Nat) -> Real:
    return sum(
        up_outer_re(j + 1, k + 1) * up_sobolev_term(n, (j + 1) * up_beta(), (k + 1) * up_beta())
        for j in range(up_degree()) for k in range(up_degree()))

# Let u(k) be the symbol of the multiplier on a wave q, and take norms in L^2(dk / (2 pi)^3). Then 2
# pi |u - 1|^2 is at most up_flat q^2, and at most up_cap. And u is within up_distance of the symbol
# of W.
up_flat = 2 * pi * (2 * up_sobolev(1) / (1 - up_defect) / (2 * pi) ** 3)
up_cap = 2 * pi * (4 * up_sobolev(0) / (1 - up_defect) / (2 * pi) ** 3)
up_distance = sqrt(up_defect**2 * (2 * up_mass(up_beta() + up_beta())) / (2 * pi) ** 3)


# ---------- Jellium/Upper/OneSided/Terms.py
# The energy of the one-sided kick, given the three bounds of Data.py. We integrate `waveEnergy`
# (OneSided/Spectral.lean) over the wave vector q, with the model in place of the response and the
# polynomial W in place of the multiplier, and then pay for both replacements. OneSided/Atoms.lean,
# Integrand.lean and Total.lean prove this right.
#
# Here d is a dipole, tau is the Fourier transform of the model times the free density matrix P(d),
# and x(k) = exp(-up_beta() k^2).

# m(q), the sum of height * exp(-steepness * q^2), is at most 1 / (density * S(q)). The larger it
# is, the more of the fluctuations we can explain by the density of the other spin.
def up_minorant_size() -> Nat: ...
def up_minorant_height(i: Nat) -> Real: ...
def up_minorant_steepness(i: Nat) -> Real: ...

def up_minorant(q: Real) -> Real:
    return sum(up_minorant_height(i) * exp(-up_minorant_steepness(i) * q**2)
               for i in range(up_minorant_size()))

assert all(0 <= up_minorant_height(i) and 0 <= up_minorant_steepness(i)
           for i in range(up_minorant_size()))
# m falls and S rises, so it is enough to test the ends of short intervals. Beyond q = 2, S is
# constant.
assert all(up_minorant(i / 10000) * (up_density * up_structure((i + 1) / 10000)) <= 1
           for i in range(20001))

# The trial function for the exchange energy is the sum of
# (re + i im) exp(-s q^2) x(k + q / 2)^j x(k - q / 2)^k, with j and k at most up_trial_degree().
def up_trial_size() -> Nat: ...
def up_trial_degree() -> Nat: ...
def up_trial_re(i: Nat) -> Real: ...
def up_trial_im(i: Nat) -> Real: ...
def up_trial_s(i: Nat) -> Real: ...
def up_trial_j(i: Nat) -> Nat: ...
def up_trial_k(i: Nat) -> Nat: ...

assert all(0 < up_trial_s(i) and 0 < up_trial_j(i) + up_trial_k(i) for i in range(up_trial_size()))

# The terms of the model, followed by their mirror images.
up_tau_size = up_model_size() + up_model_size()

def up_tau_re(i: Nat) -> Real:
    return up_model_re(i) if i < up_model_size() else up_model_re(i - up_model_size())

def up_tau_im(i: Nat) -> Real:
    return up_model_im(i) if i < up_model_size() else -up_model_im(i - up_model_size())

def up_tau_a(i: Nat) -> Real:
    return up_model_a(i) if i < up_model_size() else up_model_b(i - up_model_size())

def up_tau_b(i: Nat) -> Real:
    return up_model_b(i) if i < up_model_size() else up_model_a(i - up_model_size())

def up_tau_c(i: Nat) -> Real:
    return up_model_c(i) if i < up_model_size() else up_model_c(i - up_model_size())

# The Fourier transform in t of exp(-a |t + d / 2|^2 - b |t - d / 2|^2) is
# mass(a + b) exp(-dual q^2 - reduced d^2 - i skew q.d).
def up_dual(a: Real, b: Real) -> Real:
    return 1 / (4 * (a + b))

def up_reduced(a: Real, b: Real) -> Real:
    return a * b / (a + b)

def up_skew(a: Real, b: Real) -> Real:
    return b / (a + b) - 1 / 2

# The squared norm of the model of the response, with the weight exp(-mu q^2).
def up_tau_gram(mu: Real) -> Real:
    def term(i: Nat, j: Nat) -> Real:
        a = up_tau_a(i)
        b = up_tau_b(i)
        e = up_tau_a(j)
        f = up_tau_b(j)
        s = mu + (up_dual(a, b) + up_dual(e, f))
        c = up_tau_c(i) + up_reduced(a, b) + (up_tau_c(j) + up_reduced(e, f))
        return ((up_tau_re(i) * up_tau_re(j) + up_tau_im(i) * up_tau_im(j))
                * (up_mass(a + b) * up_mass(e + f))
                * (up_mass(s) * up_hole(c + (up_skew(a, b) - up_skew(e, f)) ** 2 / (4 * s))))
    return sum(term(i, j) for i in range(up_tau_size) for j in range(up_tau_size)) / (2 * pi) ** 3

# The integral of r^n exp(-a r^2) over space, for n = 0 or 1.
def up_radial(n: Nat, a: Real) -> Real:
    return up_mass(a) if n == 0 else 2 * pi / a**2

# The squared norm of the trial function, with the weight |d|^n exp(-mu q^2).
def up_trial_gram(n: Nat, mu: Real) -> Real:
    def term(i: Nat, j: Nat) -> Real:
        a = up_trial_j(i) * up_beta()
        b = up_trial_k(i) * up_beta()
        e = up_trial_j(j) * up_beta()
        f = up_trial_k(j) * up_beta()
        s = mu + (up_trial_s(i) + up_reduced(a, b) + (up_trial_s(j) + up_reduced(e, f)))
        c = up_dual(a, b) + up_dual(e, f)
        return ((up_trial_re(i) * up_trial_re(j) + up_trial_im(i) * up_trial_im(j))
                * (up_mass(a + b) / (2 * pi) ** 3 * (up_mass(e + f) / (2 * pi) ** 3))
                * (up_mass(s) * up_radial(n, c + (up_skew(a, b) - up_skew(e, f)) ** 2 / (4 * s))))
    return sum(term(i, j)
               for i in range(up_trial_size()) for j in range(up_trial_size())) / (2 * pi) ** 3

# The squared norms of the model and of the trial function, with the weights m and m^2. The cost has
# a further weight |d|.
up_tau_weight = sum(up_minorant_height(i) * up_tau_gram(up_minorant_steepness(i))
                    for i in range(up_minorant_size()))
up_trial_cost = sum(up_minorant_height(i) * up_trial_gram(1, up_minorant_steepness(i))
                    for i in range(up_minorant_size()))
up_tau_square = sum(up_minorant_height(i) * up_minorant_height(j)
                    * up_tau_gram(up_minorant_steepness(i) + up_minorant_steepness(j))
                    for i in range(up_minorant_size()) for j in range(up_minorant_size()))
up_trial_square = sum(up_minorant_height(i) * up_minorant_height(j)
                      * up_trial_gram(0, up_minorant_steepness(i) + up_minorant_steepness(j))
                      for i in range(up_minorant_size()) for j in range(up_minorant_size()))
# The squared norm of the model, with a weight that exceeds 4 pi max(1, 1 / q^2). That has a
# Gaussian for each of 30 octaves of q. Below those, we bound the model by its peak.
up_tau_peak = sum((abs(up_tau_re(i)) + abs(up_tau_im(i))) * up_mass(up_tau_a(i) + up_tau_b(i))
                  for i in range(up_tau_size))
up_tau_coulomb = (
    4 * pi * (up_tau_gram(0) + sum(4 * exp(1) * real(4) ** i * up_tau_gram(real(4) ** i)
                                   for i in range(30)))
    + up_density * up_tau_peak**2 * ((4 * pi) ** 2 * (1 / 2) ** 30 / (2 * pi) ** 3))

# The other terms are integrated over |q| by the midpoint rule. Its error follows from bounds
# M exp(-decay |Re q|) for |Im q| <= strip: one with a wide strip, and one with a fast decay.
def up_midpoint_nodes() -> Nat: ...
def up_midpoint_step() -> Real: ...
def up_midpoint_strip() -> Real: ...
def up_midpoint_decay() -> Real: ...

assert 0 < up_midpoint_step() and 0 < up_midpoint_strip() and 0 < up_midpoint_decay()

# The pairing of exp(-e |k + q / 2|^2 - f |k - q / 2|^2) with the term (a, b, c) of the model.
def up_pairing(a: Real, b: Real, c: Real, e: Real, f: Real, q: Real) -> Real:
    width = 1 / (4 * (up_dual(e, f) + (c + up_reduced(a, b))))
    shift = (f * b - e * a) / ((e + f) * (a + b))
    return (up_mass(e + f) / (2 * pi) ** 3 * up_mass(a + b) / up_mass(width)
            * (exp(-(up_reduced(e, f) + up_dual(a, b)) * q**2) * up_ball(width, shift * q)))

# A bound on that pairing for |Im q| <= strip, as a multiple of exp(-decay |Re q|).
def up_pairing_bound(a: Real, b: Real, c: Real, e: Real, f: Real, strip: Real,
                     decay: Real) -> Real:
    width = 1 / (4 * (up_dual(e, f) + (c + up_reduced(a, b))))
    shift = (f * b - e * a) / ((e + f) * (a + b))
    s = up_reduced(e, f) + up_dual(a, b)
    return (abs(up_mass(e + f) / (2 * pi) ** 3 * up_mass(a + b) / up_mass(width))
            * (exp(s * strip**2 + decay**2 / (4 * s))
               * (pi / width * exp(width * (shift * strip) ** 2) * 2)))

up_powers = up_degree() + up_trial_degree() + 1

# q^2 times the terms of the energy that contain the multiplier: the interaction of the two spins,
# the Hartree energy of the explained part, and the term of the exchange energy that is linear in
# the trial function.
def up_integrand(q: Real) -> Real:
    # The pairing with the term i alone. The constant j = k = 0 is left out, since the multiplier
    # enters as its symbol minus 1.
    @table(up_model_size(), up_powers, up_powers)
    def half(i: Nat, j: Nat, k: Nat) -> Real:
        return 0 if j + k == 0 else up_pairing(
            up_model_a(i), up_model_b(i), up_model_c(i), j * up_beta(), k * up_beta(), q)

    # The pairing of x(k + q / 2)^j x(k - q / 2)^k with the model.
    @table(up_powers, up_powers)
    def bare_re(j: Nat, k: Nat) -> Real:
        return sum(up_model_re(i) * (half(i, j, k) + half(i, k, j)) for i in range(up_model_size()))

    @table(up_powers, up_powers)
    def bare_im(j: Nat, k: Nat) -> Real:
        return sum(up_model_im(i) * (half(i, j, k) - half(i, k, j)) for i in range(up_model_size()))

    # The same after the multiplier.
    @table(up_trial_degree() + 1, up_trial_degree() + 1)
    def re(m: Nat, n: Nat) -> Real:
        return sum(
            up_outer_re(j, k) * bare_re(m + j, n + k) - up_outer_im(j, k) * bare_im(m + j, n + k)
            for j in range(up_degree() + 1) for k in range(up_degree() + 1))

    @table(up_trial_degree() + 1, up_trial_degree() + 1)
    def im(m: Nat, n: Nat) -> Real:
        return sum(
            up_outer_re(j, k) * bare_im(m + j, n + k) + up_outer_im(j, k) * bare_re(m + j, n + k)
            for j in range(up_degree() + 1) for k in range(up_degree() + 1))

    exchange = sum(exp(-up_trial_s(i) * q**2)
                   * (up_trial_re(i) * re(up_trial_j(i), up_trial_k(i))
                      - up_trial_im(i) * im(up_trial_j(i), up_trial_k(i)))
                   for i in range(up_trial_size()))
    return 4 * pi * re(0, 0) + up_minorant(q) * (
        2 * pi * (re(0, 0) ** 2 + im(0, 0) ** 2) - q**2 * exchange)

# The same steps bound the integrand in a strip.
def up_bare_bound(j: Nat, k: Nat, strip: Real, decay: Real) -> Real:
    return 0 if j + k == 0 else sum(
        (abs(up_tau_re(i)) + abs(up_tau_im(i))) * up_pairing_bound(
            up_tau_a(i), up_tau_b(i), up_tau_c(i), j * up_beta(), k * up_beta(), strip, decay)
        for i in range(up_tau_size))

def up_integrand_bound(strip: Real, decay: Real) -> Real:
    # A factor that will be squared needs only half the decay (t = 0). The others get one unit more,
    # which pays for the factor q^2 of the exchange energy.
    @table(2, up_powers, up_powers)
    def bare(t: Nat, j: Nat, k: Nat) -> Real:
        return up_bare_bound(j, k, strip, decay / 2 if t == 0 else decay + 1)

    def dressed(t: Nat, m: Nat, n: Nat) -> Real:
        return sum((abs(up_outer_re(j, k)) + abs(up_outer_im(j, k))) * bare(t, m + j, n + k)
                   for j in range(up_degree() + 1) for k in range(up_degree() + 1))

    minorant = sum(abs(up_minorant_height(i)) * exp(up_minorant_steepness(i) * strip**2)
                   for i in range(up_minorant_size()))
    exchange = sum(
        exp(up_trial_s(i) * strip**2)
        * ((abs(up_trial_re(i)) + abs(up_trial_im(i))) * dressed(1, up_trial_j(i), up_trial_k(i)))
        for i in range(up_trial_size()))
    return 4 * pi * dressed(1, 0, 0) + minorant * (
        2 * pi * (dressed(0, 0, 0) * dressed(0, 0, 0)) + 2 * exp(strip) * exchange)

# The errors from the finite step, and from the nodes that we leave out.
def up_midpoint_error(step: Real, strip: Real, decay: Real) -> Real:
    alias = exp(-(2 * pi * (strip / step)))
    tail = exp(-(decay * step))
    return (2 * up_integrand_bound(strip, 1) * alias / (1 - alias)
            + step * (up_integrand_bound(0, decay) * tail ** up_midpoint_nodes() / (1 - tail)))

up_quadrature = 4 * pi / (2 * pi) ** 3 * (
    up_midpoint_step() * sum(up_integrand(up_midpoint_step() * (1 / 2 + n))
                             for n in range(up_midpoint_nodes()))
    + up_midpoint_error(up_midpoint_step(), up_midpoint_strip(), up_midpoint_decay()))

# What it can cost to have replaced the response by its model, and W / |W| by W.
up_coupling = sqrt(2 * max(up_flat, up_cap))
up_misfit_cost = abs(up_misfit()) * (
    up_coupling * sqrt(4 / pi) + 2 * up_flat * sqrt(up_tau_square) + sqrt(up_trial_square))
up_defect_cost = sqrt(up_tau_coulomb) * (
    up_distance * (sqrt(4 / pi) + up_coupling * sqrt(up_tau_square))
    + up_defect / 3 * sqrt(up_trial_square))

# The potential energy per volume, less that of the free gas.
up_potential = (up_exchange() / 2 + up_flat * (up_variance() - up_tau_weight) + up_quadrature
                + up_trial_cost / 2 + up_misfit_cost + up_defect_cost)

# The energy per electron at the Fermi momentum k.
def up_energy(k: Real) -> Real:
    return (k**2 * (3 / 10 + 3 * pi**2 * up_kinetic)
            + k * (3 * pi**2 * (up_potential - 1 / (4 * pi**3))))


# ---------- Jellium/Math/Special/Functions.py
# Spherical Bessel and Legendre functions. Evaluate.lean proves that these are exact.
#
# The checker computes with balls, which are intervals. Formulas that are equal in Lean can give balls of very different
# widths, and the detours below only serve to keep them narrow.

# This is x, if |x| <= 1. But its ball is never much wider than that, however wide that of x.
def up_tight(x: Real) -> Real:
    angle = max(-1, min(1, arctan(x)))
    return sin(angle) / cos(angle)

# The term f(k) of the recurrence f(i + 2) = (c + i s) f(i + 1) - f(i), from f(0) = a and f(1) = b.
def up_recur(k: Nat, c: Real, s: Real, a: Real, b: Real) -> Real:
    return a if k == 0 else up_recur(k - 1, c + s, s, b, c * b - a)

# The value of up_recur, in strides of 16 steps. Each applies a matrix that is computed from exact starting values, so
# that balls stay small.
def up_leap(k: Nat, c: Real, s: Real, a: Real, b: Real) -> Real:
    def after(n: Nat) -> Real:
        return a * up_recur(n, c, s, 1, 0) + b * up_recur(n, c, s, 0, 1)
    return after(k) if k < 16 else up_leap(k - 16, c + 16 * s, s, after(16), after(17))

# The number `rest`, rewritten as `count` terms of the power series of j_n(r), and a remainder that is at most the next
# term. We start with `term`, which has the number k, and x is -r^2 / 2.
def up_bessel_series(count: Nat, k: Nat, n: Nat, x: Real, term: Real, rest: Real) -> Real:
    return term * up_tight(rest / term) if count == 0 else term + up_bessel_series(
        count - 1, k + 1, n, x, term * x / ((k + 1) * (2 * (n + k) + 3)), rest - term)

# j_n(r) for r > 0. The recurrence loses too many digits once n exceeds r, and the series restores them.
# The term with pi keeps round values of r away from the border.
def up_bessel(n: Nat, r: Real) -> Real:
    first = sin(r) / r
    second = (first - cos(r)) / r
    border = min(0.9 * n, 0.76 * n + 4) + pi / 1000
    value = (up_leap(n, 3 / r, 2 / r, first, second) if border < r and 17 * pi * r < n * n else
             up_recur(n, 3 / r, 2 / r, first, second))
    return value if border < r else up_bessel_series(
        n // 2 + 24, 0, n, -r * r / 2, (2 * r) ** n * factorial(n) / factorial(2 * n + 1), value)

# The Gegenbauer polynomial of degree k + count, from those of degrees k and k + 1.
def up_gegenbauer(count: Nat, k: Nat, m: Nat, t: Real, a: Real, b: Real) -> Real:
    return a if count == 0 else up_gegenbauer(
        count - 1, k + 1, m, t, b, ((2 * k + 2 * m + 3) * t * b - (k + 1) * a) / (k + 2 * m + 2))

def up_legendre(l: Nat, t: Real) -> Real:
    return up_gegenbauer(l, 0, 0, t, 1, t)

# The squared norm of a Gegenbauer polynomial, for the weight (1 - t^2)^m.
def up_gegenbauer_norm(m: Nat, k: Nat) -> Real:
    return 2 * (real(2) ** m * factorial(m)) ** 2 * factorial(k) / (
        (2 * k + 2 * m + 1) * factorial(2 * m + k))

# The associated Legendre function, normalised on [-1, 1].
def up_assoc_legendre(l: Nat, m: Nat, t: Real) -> Real:
    return sqrt(1 - t**2) ** m * up_gegenbauer(l - m, 0, m, t, 1, t) / sqrt(up_gegenbauer_norm(m, l - m))


# ---------- Jellium/Math/Approximation/Rules.py
# A family of quadrature rules on [-1, 1]. Rule q has up_rule_size(q) nodes. It must integrate the
# Chebyshev polynomials of less than twice that degree almost exactly, as Gauss's rule does.
def up_rules() -> Nat: ...
def up_rule_size(q: Nat) -> Nat: ...
def up_node_part(q: Nat, i: Nat, j: Nat) -> Real: ...
def up_weight_part(q: Nat, i: Nat, j: Nat) -> Real: ...

# One float is not precise enough.
def up_node(q: Nat, i: Nat) -> Real:
    return sum(up_node_part(q, i, j) for j in range(3))

def up_weight(q: Nat, i: Nat) -> Real:
    return sum(up_weight_part(q, i, j) for j in range(3))

# The error of rule q for the Chebyshev polynomial cos(k arccos x). Quadrature.lean deduces its
# error for any analytic function.
def up_moment_error(q: Nat, k: Nat) -> Real:
    return (2 / (1 - real(k) ** 2) if k % 2 == 0 else 0) - sum(
        up_weight(q, i) * cos(k * (pi / 2 - arcsin(up_node(q, i)))) for i in range(up_rule_size(q)))

assert all(
    0 < up_rule_size(q)
    and all(abs(up_node(q, i)) < 1 and 0 < up_weight(q, i) for i in range(up_rule_size(q)))
    and all(abs(up_moment_error(q, k)) <= 1e-32 for k in range(2 * up_rule_size(q)))
    for q in range(up_rules()))


# ---------- Jellium/Upper/OneSided/Grids.py
# The problems that Solve.py solves, their grids, and the errors of those grids, as in
# OneSided/Cubature.lean and OneSided/Solver.lean. Each rule of quadrature comes with a parameter
# eta, and we bound its integrand on the ellipse with the foci -1 and 1 and the semiaxes cosh(eta)
# and sinh(eta).

# We solve for dipoles up to the length up_near_reach(), in a ball of radius up_near_radius(). Their
# lengths are the nodes of one rule.
def up_near_reach() -> Real: ...
def up_near_radius() -> Real: ...
def up_near_rule() -> Nat: ...
def up_near_eta() -> Real: ...

# Problem k is the dipole at node k of that rule, except that the last is a single centre.
up_near_nodes = up_rule_size(up_near_rule())

# Half the length of the dipole.
@table(up_near_nodes + 1)
def up_solve_offset(k: Nat) -> Real:
    return (up_near_reach() / 4 + up_near_reach() / 4 * up_node(up_near_rule(), k)
            if k < up_near_nodes else 0)

# The strength of its second end.
def up_solve_second(k: Nat) -> Real:
    return 1 if k < up_near_nodes else 0

# The factor of the term i of the model. A single centre gets the terms that survive for long
# dipoles.
def up_solve_factor(k: Nat, i: Nat) -> Real:
    return (exp(-up_model_c(i) * (2 * up_solve_offset(k)) ** 2) if k < up_near_nodes
            else 1 if up_model_b(i) + up_model_c(i) <= 0 else 0)

# The Zernike orbitals of problem k have n < degrees and |m| <= order.
def up_solve_degrees(k: Nat) -> Nat: ...
def up_solve_order(k: Nat) -> Nat: ...

# Each shell s of its grid has a radial (axis 0) and an angular (axis 1) rule.
def up_grid_shells() -> Nat: ...
def up_grid_edge(k: Nat, s: Nat) -> Real: ...
def up_grid_rule(k: Nat, s: Nat, axis: Nat) -> Nat: ...
def up_grid_eta(k: Nat, s: Nat, axis: Nat) -> Real: ...

assert all(
    up_grid_edge(k, 0) == 0 and up_grid_edge(k, up_grid_shells()) == up_near_radius()
    and all(0 <= up_grid_edge(k, s) and up_grid_edge(k, s) < up_grid_edge(k, s + 1)
            for s in range(up_grid_shells()))
    and all(up_grid_rule(k, s, axis) < up_rules() and 0 < up_grid_eta(k, s, axis)
            for s in range(up_grid_shells()) for axis in range(2))
    for k in range(up_near_nodes + 1))

def up_cosh(x: Real) -> Real:
    return (exp(x) + exp(-x)) / 2

def up_sinh(x: Real) -> Real:
    return (exp(x) - exp(-x)) / 2

# The error of the rule q, for an integrand that is at most 1 on the ellipse.
def up_rule_error(q: Nat, eta: Real) -> Real:
    return 2 * (1e-32 + 4 * exp(-eta) ** (2 * up_rule_size(q))) / (1 - exp(-eta))

# J, as a function of the squared distance.
def up_phase(square: Real) -> Real:
    return sum(up_height(i) * exp(-up_steepness(i) * square) for i in range(up_phase_size()))

def up_hypot(x: Real, y: Real) -> Real:
    return sqrt(x * x + y * y)

def up_model_modulus(i: Nat) -> Real:
    return up_hypot(up_model_re(i), up_model_im(i))

# The number of nodes of a shell, half its thickness, and its radius for x in [-1, 1].
def up_grid_size(k: Nat, s: Nat, axis: Nat) -> Nat:
    return up_rule_size(up_grid_rule(k, s, axis))

def up_grid_half(k: Nat, s: Nat) -> Real:
    return (up_grid_edge(k, s + 1) - up_grid_edge(k, s)) / 2

def up_grid_radius(k: Nat, s: Nat, x: Real) -> Real:
    return up_grid_edge(k, s) + up_grid_half(k, s) + up_grid_half(k, s) * x

# How negative the squared distance to a centre can become on the ellipses.
def up_grid_depth(k: Nat, s: Nat) -> Real:
    offset = up_solve_offset(k)
    return max((up_grid_half(k, s) * up_sinh(up_grid_eta(k, s, 0))) ** 2
               - max(0, up_grid_radius(k, s, -up_cosh(up_grid_eta(k, s, 0))) - offset) ** 2,
               (offset * up_sinh(up_grid_eta(k, s, 1))) ** 2
               - max(0, up_grid_edge(k, s) - offset * up_cosh(up_grid_eta(k, s, 1))) ** 2)

# How large a pair of orbitals can become there.
def up_grid_growth(k: Nat, s: Nat) -> Real:
    return up_solve_degrees(k) * exp(2 * max(up_grid_half(k, s) * up_sinh(up_grid_eta(k, s, 0)),
                                             up_solve_degrees(k) * up_grid_eta(k, s, 1)))

# The error on a shell, for an integrand that is at most 1 there.
def up_grid_error(k: Nat, s: Nat) -> Real:
    return 2 * pi * up_grid_half(k, s) * up_grid_radius(k, s, exp(up_grid_eta(k, s, 0))) ** 2 * (
        2 * up_rule_error(up_grid_rule(k, s, 0), up_grid_eta(k, s, 0))
        + (2 + 1e-32) * up_rule_error(up_grid_rule(k, s, 1), up_grid_eta(k, s, 1)))

# A bound on the kick there.
def up_grid_kick(k: Nat, s: Nat) -> Real:
    return exp(2 * up_phase(-up_grid_depth(k, s)))

# The error of each matrix element of the kick, including what lies outside the ball.
def up_grid_entry_error(k: Nat) -> Real:
    return (sum(up_grid_error(k, s) * ((up_grid_kick(k, s) + 1) * max(1, up_grid_growth(k, s)))
                for s in range(up_grid_shells()))
            + 2 * up_phase((up_near_radius() - up_solve_offset(k)) ** 2)
            * (4 * pi * up_near_radius() ** 3))

# The error of the squared misfit, if the approximate inverse is 1 + Y, and the moduli of the
# entries of Y add up to y.
def up_grid_misfit_error(k: Nat, y: Real) -> Real:
    return sum(up_grid_error(k, s) * (
        up_grid_kick(k, s) * (up_density + y * up_grid_growth(k, s)) + up_density
        + sum(2 * up_model_modulus(i) * exp((up_model_a(i) + up_model_b(i)) * up_grid_depth(k, s))
              for i in range(up_model_size()))) ** 2 for s in range(up_grid_shells()))


# ---------- Jellium/Upper/OneSided/Solve.py
# The Fermi sea in the field of one dipole, whose kick is u. We find the matrix of u - 1 between
# Zernike orbitals, and an approximate inverse of the matrix T of u. From these we enclose the
# determinant, and bound the *misfit*, which is the distance between the response and its model.
# OneSided/Solver.lean derives the bounds, and OneSided/Tables.lean proves that this file computes
# them.

# Matrices are multiplied in fixed point, where a Nat up to 2 up_fixed_one stands for a number in
# [-1, 1]. The argument `part` selects a real (0) or imaginary (1) part.
up_fixed_one = 67108864

def up_fixed_value(a: Nat) -> Real:
    return a / up_fixed_one - 1

def up_fixed_search(digits: Nat, x: Real, low: Nat, step: Nat) -> Nat:
    return low if digits == 0 else up_fixed_search(
        digits - 1, x, low if x < low + step else low + step, step // 2)

# Nothing is proved about this rounding. Its errors are measured afterwards.
def up_fixed_round(x: Real) -> Nat:
    return up_fixed_search(27, (x + 1) * up_fixed_one + 0.499, 0, up_fixed_one)

def up_fixed_neg(a: Nat) -> Nat:
    return 2 * up_fixed_one - a

# This is (1 + the product) up_fixed_one^2.
def up_fixed_times(a: Nat, b: Nat) -> Nat:
    return a * b + 2 * up_fixed_one * up_fixed_one - up_fixed_one * (a + b)

# This is (2 + a part of (a + i b) (c + i d)) up_fixed_one^2.
def up_fixed_complex(part: Nat, a: Nat, b: Nat, c: Nat, d: Nat) -> Nat:
    return (up_fixed_times(a, c) + up_fixed_times(b, up_fixed_neg(d)) if part == 0
            else up_fixed_times(a, d) + up_fixed_times(b, c))

# This is a + b + the sum of `count` such products, rounded.
def up_fixed_total(a: Nat, b: Nat, products: Nat, count: Nat) -> Nat:
    return a + b + products // up_fixed_one - (2 * count + 1) * up_fixed_one

# The claims about problem k, as in IsSolved: bounds on the modulus of its determinant, and on its
# misfit.
def up_solve_lo(k: Nat) -> Real: ...
def up_solve_hi(k: Nat) -> Real: ...
def up_solve_fit(k: Nat) -> Real: ...

# The response is the transition density times the determinant, for which this stands in. A single
# centre is one end of a long dipole, whose determinant is nearly the squared modulus of its own.
def up_solve_scale(k: Nat) -> Real:
    return up_solve_lo(k) if k < up_near_nodes else up_solve_lo(k) ** 2

# The squared distance from the first (side 0) or second centre.
def up_solve_square(k: Nat, side: Nat, r: Real, c: Real) -> Real:
    z = up_solve_offset(k) if side == 0 else -up_solve_offset(k)
    return r**2 - 2 * z * (r * c) + z**2

# The coefficient of the term i of the model (side 0), or of its mirror image.
@table(up_near_nodes + 1, 2, up_model_size(), 2)
def up_solve_coeff(k: Nat, part: Nat, i: Nat, side: Nat) -> Real:
    return up_solve_factor(k, i) * (1 if side == 0 else up_solve_second(k)) * (
        up_model_re(i) if part == 0 else up_model_im(i) if side == 0 else -up_model_im(i))

# The squared misfit where the kick is 1 + u + i v, and the diagonal of the inverse is
# density + g + i h.
def up_solve_misfit(k: Nat, r: Real, c: Real, u: Real, v: Real, g: Real, h: Real) -> Real:
    @table(2)
    def square(side: Nat) -> Real:
        return up_solve_square(k, side, r, c)

    @table(2, up_exponents())
    def gaussian(side: Nat, e: Nat) -> Real:
        return exp(-up_exponent(e) * square(side))

    @table(up_model_size(), 2)
    def term(i: Nat, side: Nat) -> Real:
        return gaussian(side, up_model_first(i)) * gaussian(1 - side, up_model_second(i))

    def model(part: Nat) -> Real:
        return sum(up_solve_coeff(k, part, i, side) * term(i, side)
                   for i in range(up_model_size()) for side in range(2))

    return ((up_solve_scale(k) * (u * (up_density + g) + g - v * h) - model(0)) ** 2
            + (up_solve_scale(k) * (v * (up_density + g) + h + u * h) - model(1)) ** 2)

# Pairs of orbitals are polynomials in the cosine, so we need them only at a few knots.
def up_solve_knot(count: Nat, q: Nat) -> Real:
    return cos(pi * ((q + 1) / (count + 1)))

# The number of orbitals of order m and degree n. They have l = n - 2 p.
def up_solve_count(m: Nat, n: Nat) -> Nat:
    return (n + 2 - m) // 2

def up_grid_largest(k: Nat, shells: Nat, axis: Nat) -> Nat:
    return 0 if shells == 0 else max(up_grid_size(k, shells - 1, axis),
                                     up_grid_largest(k, shells - 1, axis))

# The least margin in the conditions of AxialProblem.Valid.isSolved. In the Hilbert-Schmidt norm, e
# bounds the error of the matrix, eta the residual of its inverse, and x the operator X = 1 - T* T.
def up_solve_margin(k: Nat, strength: Real, trace: Real, rounding: Real, size: Real, gap: Real,
                    residual: Real, misfit: Real) -> Real:
    leak = strength + 2 * up_density * up_grid_entry_error(k) + 2 * trace
    delta = max(rounding, 2 * up_density * up_grid_entry_error(k))
    e = sqrt(2 * leak) + delta
    eta = residual + (1 + (gap + e)) * e
    x = eta + (gap + e)
    lo = exp(-(strength + delta - size * (size - 2 * delta)
               + x**2 / 2 + x**2 * x / (3 * (1 - x))) / 2)
    hi = exp(-(strength - delta - ((size + delta) ** 2 + 2 * leak)
               + max(0, up_solve_lo(k) * (gap - e) - eta) ** 2 / 2) / 2)
    fit = eta * sqrt(up_density) + sqrt(misfit)
    return min(min(1 - x, lo - up_solve_lo(k)), min(up_solve_hi(k) - hi, up_solve_fit(k) - fit))

# The indices are: s, a, b for a point of the grid, q for a knot, m for a block, and (n, p), (o, t),
# (v, w) for orbitals. Tables are rectangular, and hold 0 where they aren't needed.
def up_solve(k: Nat) -> Real:
    degrees = up_solve_degrees(k)
    orders = up_solve_order(k) + 1
    knots = 2 * degrees
    most = up_solve_count(0, degrees - 1)
    shells = up_grid_shells()
    radii = up_grid_largest(k, shells, 0)
    angles = up_grid_largest(k, shells, 1)

    # The grid, and the orbitals on it.
    @table(shells, radii)
    def radius(s: Nat, a: Nat) -> Real:
        return up_grid_radius(k, s, up_node(up_grid_rule(k, s, 0), a))

    @table(shells, radii)
    def volume(s: Nat, a: Nat) -> Real:
        return 2 * pi * up_grid_half(k, s) * up_weight(up_grid_rule(k, s, 0), a) * radius(s, a) ** 2

    @table(shells, angles)
    def cosine(s: Nat, b: Nat) -> Real:
        return up_node(up_grid_rule(k, s, 1), b)

    @table(shells, angles)
    def weight(s: Nat, b: Nat) -> Real:
        return up_weight(up_grid_rule(k, s, 1), b)

    @table(knots)
    def knot(q: Nat) -> Real:
        return up_solve_knot(knots, q)

    @table(shells, angles, knots)
    def lagrange(s: Nat, b: Nat, q: Nat) -> Real:
        return prod(1 if j == q else (cosine(s, b) - knot(j)) / (knot(q) - knot(j))
                    for j in range(knots)) if b < up_grid_size(k, s, 1) else 0

    @table(shells, knots, angles)
    def share(s: Nat, q: Nat, b: Nat) -> Real:
        return weight(s, b) * lagrange(s, b, q)

    @table(degrees, shells, radii)
    def radial(n: Nat, s: Nat, a: Nat) -> Real:
        return (sqrt(2 * (2 * real(n) + 3) / pi) * up_bessel(n + 1, radius(s, a)) / radius(s, a)
                if a < up_grid_size(k, s, 0) else 0)

    @table(degrees, degrees, shells, radii)
    def radials(n: Nat, o: Nat, s: Nat, a: Nat) -> Real:
        return radial(n, s, a) * radial(o, s, a)

    @table(orders, degrees, knots)
    def harmonic(m: Nat, l: Nat, q: Nat) -> Real:
        return up_assoc_legendre(l, m, knot(q)) / sqrt(2 * pi)

    @table(orders, degrees, degrees, knots)
    def harmonics(m: Nat, l: Nat, j: Nat, q: Nat) -> Real:
        return harmonic(m, l, q) * harmonic(m, j, q)

    # The matrix of u - 1, summed over the angles, then the radii, then the knots.
    @table(shells, radii, angles)
    def angle(s: Nat, a: Nat, b: Nat) -> Real:
        return (up_phase(up_solve_square(k, 0, radius(s, a), cosine(s, b)))
                - up_solve_second(k) * up_phase(up_solve_square(k, 1, radius(s, a), cosine(s, b)))
                if a < up_grid_size(k, s, 0) and b < up_grid_size(k, s, 1) else 0)

    @table(2, shells, radii, angles)
    def kick(part: Nat, s: Nat, a: Nat, b: Nat) -> Real:
        return cos(angle(s, a, b)) - 1 if part == 0 else sin(angle(s, a, b))

    @table(2, knots, shells, radii)
    def coarse(part: Nat, q: Nat, s: Nat, a: Nat) -> Real:
        return (volume(s, a) * sum(share(s, q, b) * kick(part, s, a, b)
                                   for b in range(up_grid_size(k, s, 1)))
                if a < up_grid_size(k, s, 0) else 0)

    @table(2, degrees, degrees, knots)
    def moment(part: Nat, n: Nat, o: Nat, q: Nat) -> Real:
        return sum(radials(n, o, s, a) * coarse(part, q, s, a)
                   for s in range(shells) for a in range(up_grid_size(k, s, 0))) if o <= n else 0

    @table(orders, degrees, most, degrees, most, 2)
    def lower(m: Nat, n: Nat, p: Nat, o: Nat, t: Nat, part: Nat) -> Real:
        return (sum(harmonics(m, n - 2 * p, o - 2 * t, q) * moment(part, n, o, q)
                    for q in range(knots))
                if o <= n and p < up_solve_count(m, n) and t < up_solve_count(m, o) else 0)

    def matrix(m: Nat, n: Nat, p: Nat, o: Nat, t: Nat, part: Nat) -> Real:
        return lower(m, n, p, o, t, part) if o <= n else lower(m, o, t, n, p, part)

    # S is that matrix, rounded. With T = 1 + S and X = 1 - T* T, we take 1 + Y = (1 + X + X^2) T*.
    # S and Y are symmetric. Only the residual (1 + Y) T - 1 enters the proof.
    @table(orders)
    def size(m: Nat) -> Nat:
        return sum(up_solve_count(m, n) for n in range(degrees))

    @table(orders, degrees, most, degrees, most, 2)
    def rounded(m: Nat, n: Nat, p: Nat, o: Nat, t: Nat, part: Nat) -> Nat:
        return (up_fixed_round(lower(m, n, p, o, t, part))
                if o <= n and p < up_solve_count(m, n) and t < up_solve_count(m, o) else 0)

    @table(orders, degrees, most, degrees, most, 2)
    def direct(m: Nat, n: Nat, p: Nat, o: Nat, t: Nat, part: Nat) -> Nat:
        return min(2 * up_fixed_one,
                   rounded(m, n, p, o, t, part) if o <= n else rounded(m, o, t, n, p, part))

    def adjoint(m: Nat, n: Nat, p: Nat, o: Nat, t: Nat, part: Nat) -> Nat:
        return direct(m, n, p, o, t, 0) if part == 0 else up_fixed_neg(direct(m, n, p, o, t, 1))

    @table(orders, degrees, most, degrees, most, 2)
    def defect(m: Nat, n: Nat, p: Nat, o: Nat, t: Nat, part: Nat) -> Nat:
        return up_fixed_neg(up_fixed_total(adjoint(m, n, p, o, t, part),
                                           direct(m, n, p, o, t, part), sum(
            up_fixed_complex(part, adjoint(m, n, p, v, w, 0), adjoint(m, n, p, v, w, 1),
                             direct(m, o, t, v, w, 0), direct(m, o, t, v, w, 1))
            for v in range(degrees) for w in range(up_solve_count(m, v))), size(m))
        ) if p < up_solve_count(m, n) and t < up_solve_count(m, o) else 0

    @table(orders, degrees, most, degrees, most, 2)
    def series(m: Nat, n: Nat, p: Nat, o: Nat, t: Nat, part: Nat) -> Nat:
        return up_fixed_total(defect(m, n, p, o, t, part), up_fixed_one, sum(
            up_fixed_complex(part, defect(m, n, p, v, w, 0), defect(m, n, p, v, w, 1),
                             defect(m, o, t, v, w, 0), up_fixed_neg(defect(m, o, t, v, w, 1)))
            for v in range(degrees) for w in range(up_solve_count(m, v))), size(m)
        ) if p < up_solve_count(m, n) and t < up_solve_count(m, o) else 0

    @table(orders, degrees, most, degrees, most, 2)
    def guess(m: Nat, n: Nat, p: Nat, o: Nat, t: Nat, part: Nat) -> Nat:
        return up_fixed_total(series(m, n, p, o, t, part), adjoint(m, n, p, o, t, part), sum(
            up_fixed_complex(part, series(m, n, p, v, w, 0), series(m, n, p, v, w, 1),
                             adjoint(m, o, t, v, w, 0), adjoint(m, o, t, v, w, 1))
            for v in range(degrees) for w in range(up_solve_count(m, v))), size(m)
        ) if o <= n and p < up_solve_count(m, n) and t < up_solve_count(m, o) else 0

    @table(orders, degrees, most, degrees, most, 2)
    def inverse(m: Nat, n: Nat, p: Nat, o: Nat, t: Nat, part: Nat) -> Nat:
        return min(2 * up_fixed_one,
                   guess(m, n, p, o, t, part) if o <= n else guess(m, o, t, n, p, part))

    # The entries of five matrices: the rounding, S, Y - S*, the residual, and Y.
    def entry(kind: Nat, m: Nat, n: Nat, p: Nat, o: Nat, t: Nat, part: Nat) -> Real:
        s = up_fixed_value(direct(m, n, p, o, t, part))
        y = up_fixed_value(inverse(m, n, p, o, t, part))
        return (matrix(m, n, p, o, t, part) - s if kind == 0
                else s if kind == 1
                else y - up_fixed_value(adjoint(m, o, t, n, p, part)) if kind == 2
                else s + y + (sum(
                    up_fixed_complex(part, inverse(m, n, p, v, w, 0), inverse(m, n, p, v, w, 1),
                                     direct(m, v, w, o, t, 0), direct(m, v, w, o, t, 1))
                    for v in range(degrees) for w in range(up_solve_count(m, v))
                ) / real(up_fixed_one) ** 2 - 2 * real(size(m))) if kind == 3
                else y)

    # The sum of a power of the moduli of all entries, each increased by `extra`. The blocks m and
    # -m are equal.
    def total(kind: Nat, extra: Real, power: Nat) -> Real:
        return sum((min(m, 1) + 1) * sum(
            (extra + up_hypot(entry(kind, m, n, p, o, t, 0),
                              entry(kind, m, n, p, o, t, 1))) ** power
            for n in range(degrees) for p in range(up_solve_count(m, n))
            for o in range(degrees) for t in range(up_solve_count(m, o))) for m in range(orders))

    # The diagonal of Y, by the same three steps in reverse.
    @table(degrees, degrees, 2, orders, most, most)
    def folded(n: Nat, o: Nat, part: Nat, m: Nat, p: Nat, t: Nat) -> Real:
        return (up_fixed_value(inverse(m, n, p, o, t, part))
                + (up_fixed_value(inverse(m, o, t, n, p, part)) if o < n else 0)
                if o <= n and p < up_solve_count(m, n) and t < up_solve_count(m, o) else 0)

    @table(2, knots, degrees, degrees)
    def block(part: Nat, q: Nat, n: Nat, o: Nat) -> Real:
        return sum((min(m, 1) + 1) * sum(
            folded(n, o, part, m, p, t) * harmonics(m, n - 2 * p, o - 2 * t, q)
            for p in range(up_solve_count(m, n)) for t in range(up_solve_count(m, o)))
            for m in range(orders)) if o <= n else 0

    # The squared misfit, summed over the angles at one radius.
    def sphere(s: Nat, a: Nat) -> Real:
        @table(2, knots)
        def values(part: Nat, q: Nat) -> Real:
            return sum(radials(n, o, s, a) * block(part, q, n, o)
                       for n in range(degrees) for o in range(n + 1))

        def diagonal(part: Nat, b: Nat) -> Real:
            return sum(lagrange(s, b, q) * values(part, q) for q in range(knots))

        return sum(weight(s, b) * up_solve_misfit(k, radius(s, a), cosine(s, b), kick(0, s, a, b),
                                                  kick(1, s, a, b), diagonal(0, b), diagonal(1, b))
                   for b in range(up_grid_size(k, s, 1)))

    error = up_grid_entry_error(k)
    return up_solve_margin(
        k,
        -2 * up_density * sum(
            volume(s, a)
            * sum(weight(s, b) * kick(0, s, a, b) for b in range(up_grid_size(k, s, 1)))
            for s in range(shells) for a in range(up_grid_size(k, s, 0))),
        sum((min(m, 1) + 1) * sum(matrix(m, n, p, n, p, 0) + error
                                  for n in range(degrees) for p in range(up_solve_count(m, n)))
            for m in range(orders)),
        sqrt(total(0, error, 2)), sqrt(total(1, 0, 2)), sqrt(total(2, 0, 2)), sqrt(total(3, 0, 2)),
        sum(volume(s, a) * sphere(s, a)
            for s in range(shells) for a in range(up_grid_size(k, s, 0)))
        + up_grid_misfit_error(k, total(4, 0, 1)))

assert all(0 < up_solve_lo(k) and up_solve_lo(k) <= 1 and 0 < up_solve(k)
           for k in range(up_near_nodes + 1))


# ---------- Jellium/Upper/OneSided/Dipoles.py
# From the solved problems to all dipoles. We confirm the three bounds of Data.py, and
# OneSided/Bounds.lean proves this right. Dipoles beyond the *reach* are long, and P is the free
# density matrix.

# Tails and long dipoles, as in Decay.lean and Far.lean. This is the least distance from an end of a
# short dipole to the surface of the ball.
up_far_gap = up_near_radius() - up_near_reach() / 2

assert up_near_rule() < up_rules() and 0 < up_near_eta() and 0 < up_near_reach()
assert up_near_reach() <= up_far_gap and up_phase(0) < pi / 2
assert all(20 < up_steepness(i) * up_near_reach() ** 2 for i in range(up_phase_size()))
assert all(2 <= up_model_a(i) * up_far_gap**2 for i in range(up_model_size()))

# A bound on d^4 P(d)^2 beyond the radius r.
def up_far_kernel(r: Real) -> Real:
    return 9 * up_density**2 * (1 + 1 / r**2)

# Beyond the radius r, the convolution of P^2 with exp(-a d^2) is at most this, times (r / d)^4.
def up_far_spread(r: Real, a: Real) -> Real:
    return (up_far_kernel(2 / 5 * r) / r**4 * exp(4 / ((a - 10 / r**2) * r**2))
            * up_mass(a - 10 / r**2)
            + up_density * exp(-(9 / 25 * a) * r**2))

# A bound on the pair amplitude of a kick, if the modulus of its determinant is at least z.
def up_far_amplitude(z: Real) -> Real:
    return sqrt(-2 * log(z)) / z

# A bound on the misfit of a short dipole outside the ball.
up_far_outer = sqrt((2 * (
    up_density * up_phase(up_far_gap**2)
    + 3 * sum(up_height(i) * up_far_spread(up_far_gap, up_steepness(i))
              for i in range(up_phase_size()))
    + sum(up_model_modulus(i) * exp(-up_model_a(i) * up_far_gap**2) for i in range(up_model_size()))
)) ** 2 * (4 * pi * up_near_radius() ** 3 / 5))

# The norm at the reach of the term i of the model and its mirror image, unless they survive for
# long dipoles.
def up_far_fading(i: Nat) -> Real:
    a = up_model_a(i)
    b = up_model_b(i)
    return 0 if b + up_model_c(i) <= 0 else 2 * (
        up_model_modulus(i) * exp(-(a * b / (a + b) + up_model_c(i)) * up_near_reach() ** 2)
        * sqrt(up_mass(2 * (a + b))))

# How two Gaussians at the ends of the longest dipole meet: directly (kind 0), or through P^2.
def up_far_meet(kind: Nat, a: Real, b: Real) -> Real:
    return up_mass(a + b) * (exp(-(a * b / (a + b)) * up_near_reach() ** 2) if kind == 0
                             else up_far_spread(up_near_reach(), a * b / (a + b)))

# The same for two copies of J, and of J^2.
def up_far_first(kind: Nat) -> Real:
    return sum(up_height(i) * (up_height(j) * up_far_meet(kind, up_steepness(i), up_steepness(j)))
               for i in range(up_phase_size()) for j in range(up_phase_size()))

def up_far_second(kind: Nat) -> Real:
    return sum(up_height(i) * (up_height(j) * (up_height(k) * (up_height(l) * up_far_meet(
        kind, up_steepness(i) + up_steepness(j), up_steepness(k) + up_steepness(l)))))
        for i in range(up_phase_size()) for j in range(up_phase_size())
        for k in range(up_phase_size()) for l in range(up_phase_size()))

# The integral of the square of J.complexBound y.
def up_far_square(y: Real) -> Real:
    def height(i: Nat) -> Real:
        return up_height(i) * exp(up_steepness(i) * y**2)
    return sum(height(i) * (height(j) * up_mass(up_steepness(i) + up_steepness(j)))
               for i in range(up_phase_size()) for j in range(up_phase_size()))

# A lower bound on the modulus of the single centre's determinant. At the reach, the two ends of a
# dipole are coupled by up_far_link, which changes the logarithm of their determinant by at most
# up_far_det.
up_far_lo = up_solve_lo(up_near_nodes)
up_far_link = sqrt(up_far_second(1)) + sqrt(up_far_second(0) * up_density)
up_far_det = (up_far_first(0) * up_density + up_far_first(1)
              + up_far_link / up_far_lo**2 * (2 * sqrt(up_far_square(0) * up_density) + 1 / 10))
assert up_far_link / up_far_lo**2 <= 1 / 10 and up_far_det <= 1 / 10

# Beyond the reach, the misfit is at most up_far_steady + up_far_falling (reach / d)^2.
up_far_steady = 2 * (
    sqrt(up_solve_fit(up_near_nodes) ** 2 + up_far_outer**2)
    + (up_solve_hi(up_near_nodes) ** 2 - up_far_lo**2)
    * up_far_amplitude(up_far_lo) * sqrt(up_density)
) + sum(up_far_fading(i) for i in range(up_model_size()))
up_far_falling = 2 * ((1 + up_far_amplitude(up_far_lo)) * up_far_link
                      + 11 / 10 * up_far_det * up_far_amplitude(up_far_lo)) * sqrt(up_density)
# A bound on the variance of a long dipole's phase.
up_far_variance = abs(1 - max(0, up_far_lo**2 - 11 / 10 * up_far_det) ** 2)

# Bounds for complex lengths, as in Continuation.lean.
up_near_strip = up_near_reach() / 4 * up_sinh(up_near_eta())
up_near_phase = 2 * up_phase(-up_near_strip**2)
up_near_overlap = exp(2 * up_density * up_far_square(up_near_strip)
                      * (up_cosh(2 * up_near_phase) - 1) / up_near_phase**2)
up_near_response = up_near_overlap * (exp(up_near_phase) * (
    exp(up_density * (exp(up_near_phase) + 1 + 1 + up_density / 2)) + 1) + up_density)
up_near_model = sum(
    2 * up_model_modulus(i)
    * exp((up_model_a(i) + up_model_b(i) + 4 * up_model_c(i)) * up_near_strip**2)
    for i in range(up_model_size()))

# The integrals over all dipoles, as in Near.lean.
@table(up_near_nodes)
def up_near_weight(k: Nat) -> Real:
    return up_near_reach() / 2 * up_weight(up_near_rule(), k) * (
        36 * pi * up_density**2 * up_bessel(1, 2 * up_solve_offset(k)) ** 2)

up_near_error = (up_near_reach() / 2 * (36 * pi * up_density**2 * exp(2 * up_near_strip) ** 2)
                 * up_rule_error(up_near_rule(), up_near_eta()))
# The integral of P^2 over the long dipoles is what the short ones leave.
up_far_weight = up_density - sum(up_near_weight(k) for k in range(up_near_nodes)) + up_near_error

# A bound on the integral of P(d)^2 / |d|^n times the variance of the phase.
def up_near_variance(n: Nat) -> Real:
    return (sum(up_near_weight(k) * ((1 - up_solve_lo(k) ** 2) / (2 * up_solve_offset(k)) ** n)
                for k in range(up_near_nodes))
            + up_near_error * (1 + up_near_overlap**2)
            + up_far_variance / up_near_reach() ** n * up_far_weight)

# The misfit at a node, including the uncertainty of the determinant.
def up_near_fit(k: Nat) -> Real:
    return up_solve_fit(k) + (up_solve_hi(k) - up_solve_lo(k)) * (
        up_far_amplitude(up_solve_lo(k)) * sqrt(up_density))

# A bound on the integral of P(d)^2 times the squared misfit. Its terms are the short dipoles within
# the ball, the error of their rule, the short dipoles outside the ball, and the long ones.
up_near_misfit = (
    sum(up_near_weight(k) * up_near_fit(k) ** 2 for k in range(up_near_nodes))
    + up_near_error * ((up_near_response + up_near_model) ** 2
                       * (4 / 3 * pi * up_near_radius() ** 3))
    + up_far_outer**2 * up_density + 2 * up_far_steady**2 * up_far_weight
    + 2 * up_far_falling**2 * (4 * pi * up_far_kernel(up_near_reach()) / (5 * up_near_reach())))

assert up_near_misfit <= up_misfit() ** 2
assert up_near_variance(0) <= up_variance() and up_near_variance(1) <= up_exchange()


# ---------- Jellium/Upper/OneSided/Check.py
# The upper bound is the energy of the one-sided kick at the given density (OneSided/Main.lean).

up_fermi_momentum = exp(log(3 * pi**2 / cell_volume) / 3)

assert show(up_energy(up_fermi_momentum)) < upper_bound
```

The certificate's arrays, by value or by size: up_solve_degrees: 173; up_solve_order: 173; up_solve_lo: 173; up_solve_hi: 173; up_solve_fit: 173; up_grid_edge: 173 × 4; up_grid_rule: 173 × 3 × 2; up_grid_eta: 173 × 3 × 2; up_rules = 32; up_rule_size: 32; up_node_part: 32 × 264 × 3; up_weight_part: 32 × 264 × 3; up_grid_shells = 3; up_near_rule = 19; up_near_eta = 0.20159591776397934; up_near_reach = 24.0; up_near_radius = 88.76873405636667; up_misfit = 2.1320225714256773e-05; up_variance = 0.0012697314975735345; up_exchange = 0.0003892703386284493; up_beta = 1.2; up_degree = 19; up_poly_part: 19 × 2 × 2; up_minorant_size = 5; up_minorant_height = [57.1984103749362, 71.35178336441413, 86.15886208333318, 150.8840807559167, 274.6191196714133]; up_minorant_steepness = [0.0, 1.0, 3.5, 10.0, 30.0]; up_trial_size = 140; up_trial_degree = 5; up_trial_re: 140; up_trial_im: 140; up_trial_s: 140; up_trial_j: 140; up_trial_k: 140; up_phase_size = 3; up_height = [0.42535156085314035, 0.19897105616363928, 0.11409342557655286]; up_steepness = [0.4286694101508916, 0.14609203798392986, 0.045913682277318645]; up_exponents = 8; up_exponent: 8; up_model_size = 28; up_model_re: 28; up_model_im: 28; up_model_first = [1, 1, 2, 2, 2, 3, 3, 4, 4, 4, 4, 5, 5, 5, 5, 5, 5, 5, 5, 6, 6, 6, 6, 6, 7, 7, 7, 7]; up_model_second = [0, 0, 0, 0, 1, 0, 2, 0, 2, 2, 3, 0, 1, 2, 3, 3, 4, 4, 5, 0, 1, 2, 3, 5, 0, 3, 4, 6]; up_model_c: 28; up_midpoint_nodes = 690; up_midpoint_step = 0.02586493818671306; up_midpoint_strip = 0.8752359931869319; up_midpoint_decay = 7.392616711182296.

The calls to `show` printed:

```text
[-0.1635715519876661744052031 +/- 4.83e-26]
[-0.06130040070114638834117335 +/- 1.87e-12]
```

## Proof

Comments that start with `-->` or `/->` are Lean's own output: what is new in the first goal and its hypotheses before the next tactic, apart from very long entries. In them, … is a subterm that hasn't changed since that goal or hypothesis was last shown.

```lean
-- Left out here: 392 repetitive declarations (volume_real_ball_space, integral_comp_norm_space, integral_ball_comp_norm, …, norm_sub_le).
section Jellium.Math.Approximation.Ellipse
open MeasureTheory Finset Real
open Complex (I)
open scoped Shortcuts ComplexConjugate
namespace Jellium.Math
namespace Extends
variable {η M N : ℝ} {f g : ℝ → ℂ} {c : ℂ}

theorem const (h : ‖c‖ ≤ M) : Extends η (fun _ => c) M :=
  ⟨fun _ => c, differentiable_const c, fun _ => rfl, fun _ _ => h⟩

theorem real (a : ℝ) : Extends η (fun _ => a) |a| := const (Complex.norm_real a).le

/-- The ellipse around the interval with centre `a` and half-length `r` lies in a rectangle. -/
theorem of_rectangle {F : ℂ → ℂ} (hF : Differentiable ℂ F) (hf : ∀ x : ℝ, F x = f x) (hη : 0 ≤ η)
    (a : ℝ) {r : ℝ} (hr : 0 ≤ r)
    (hM : ∀ z : ℂ, |z.re - a| ≤ r * cosh η → |z.im| ≤ r * sinh η → ‖F z‖ ≤ M) :
    Extends η (fun x => f (a + r * x)) M := by
  refine ⟨fun z => F (a + r * z), by fun_prop, fun x => by simp [← hf], fun θ hθ => hM _ ?_ ?_⟩ <;>
    rw [Complex.cos_eq]
  --> θ : ℂ;  hθ : |θ.im| ≤ |η|
  --> ⊢ |(↑a + ↑r * (Complex.cos ↑θ.re * Complex.cosh ↑θ.im - Complex.sin ↑θ.re * Complex.sinh ↑θ.im * I)).re - a| ≤ r * cosh η
  · simpa [Complex.cos_ofReal_re, abs_of_nonneg hr, abs_of_pos (cosh_pos _)] using
      mul_le_mul_of_nonneg_left
        ((mul_le_of_le_one_left (cosh_pos _).le (abs_cos_le_one θ.re)).trans (cosh_le_cosh.2 hθ)) hr
  --> θ : ℂ;  hθ : |θ.im| ≤ |η|
  --> ⊢ |(↑a + ↑r * (Complex.cos ↑θ.re * Complex.cosh ↑θ.im - Complex.sin ↑θ.re * Complex.sinh ↑θ.im * I)).im| ≤ r * sinh η
  · simpa [Complex.sin_ofReal_re, Complex.sinh_ofReal_re, abs_of_nonneg hr, abs_of_nonneg hη] using
      mul_le_mul_of_nonneg_left ((mul_le_of_le_one_left (abs_nonneg _) (abs_sin_le_one θ.re)).trans
        ((abs_sinh _).trans_le (sinh_le_sinh.2 hθ))) hr

theorem continuous : Extends η f M → Continuous f :=
  fun ⟨_, hF, hf, _⟩ => (hF.continuous.comp Complex.continuous_ofReal).congr hf

theorem add : Extends η f M → Extends η g N → Extends η (fun x => f x + g x) (M + N) :=
  fun ⟨_, hF, hf, hM⟩ ⟨_, hG, hg, hN⟩ => ⟨_, hF.add hG, fun x => congr($(hf x) + $(hg x)),
    fun θ h => norm_add_le_of_le (hM θ h) (hN θ h)⟩

theorem sub : Extends η f M → Extends η g N → Extends η (fun x => f x - g x) (M + N) :=
  fun ⟨_, hF, hf, hM⟩ ⟨_, hG, hg, hN⟩ => ⟨_, hF.sub hG, fun x => congr($(hf x) - $(hg x)),
    fun θ h => norm_sub_le_of_le (hM θ h) (hN θ h)⟩

theorem mul : Extends η f M → Extends η g N → Extends η (fun x => f x * g x) (M * N) :=
  fun ⟨_, hF, hf, hM⟩ ⟨_, hG, hg, hN⟩ => ⟨_, hF.mul hG, fun x => congr($(hf x) * $(hg x)),
    fun θ h => norm_mul_le_of_le (hM θ h) (hN θ h)⟩

theorem sum {ι : Type*} {s : Finset ι} {f : ι → ℝ → ℂ} {M : ι → ℝ}
    (h : ∀ i ∈ s, Extends η (f i) (M i)) : Extends η (fun x => ∑ i ∈ s, f i x) (∑ i ∈ s, M i) := by
  choose! F hF hf hM using h
  --> F : ι → ℂ → ℂ;  hF : ∀ i ∈ s, Differentiable ℂ (F i);  hf : ∀ i ∈ s, ∀ (x : ℝ), F i ↑x = f i x
  --> hM : ∀ i ∈ s, ∀ (θ : ℂ), |θ.im| ≤ |η| → ‖F i (Complex.cos θ)‖ ≤ M i
  exact ⟨fun z => ∑ i ∈ s, F i z, .fun_sum hF, fun x => sum_congr rfl fun i hi => hf i hi x,
    fun θ h => norm_sum_le_of_le _ fun i hi => hM i hi θ h⟩

theorem exp_mul_I : Extends η f M → Extends η (fun x => Complex.exp (f x * I)) (exp M) :=
  fun ⟨F, hF, hf, hM⟩ => ⟨fun z => Complex.exp (F z * I), by fun_prop, by simp [hf],
    fun θ h => (Complex.norm_exp_le_exp_norm _).trans (by simpa using hM θ h)⟩

/-- `|f|²` extends as the product of `f` and its Schwarz reflection. -/
theorem norm_sq (h : Extends η f M) : Extends η (fun x => (‖f x‖ ^ 2 : ℝ)) (M ^ 2) := by
  have ⟨F, hF, hf, hM⟩ := h
  --> F : ℂ → ℂ;  hF : Differentiable ℂ F;  hf : ∀ (x : ℝ), F ↑x = f x
  --> hM : ∀ (θ : ℂ), |θ.im| ≤ |η| → ‖F (Complex.cos θ)‖ ≤ M
  simpa only [Complex.mul_conj', ← sq, Complex.ofReal_pow] using h.mul (g := fun x => conj (f x))
    (N := M) ⟨conj ∘ F ∘ conj, fun z => by simpa using (hF (conj z)).conj_conj, by simp [hf],
      fun θ h => by simpa [Complex.cos_conj] using hM (conj θ) (by simpa)⟩

end Extends

namespace IsRule

variable {n N : ℕ} {x w : ℕ → ℝ} {ε η M : ℝ} (h : IsRule n N x w ε)
include h

/-- The error for a function that is itself an integral. -/
theorem norm_integral_sub_le {X : Type*} [MeasurableSpace X] {μ : Measure X} [IsFiniteMeasure μ]
    {f : ℝ → X → ℂ} (hη : 0 < η) (hm : Measurable f.uncurry) (hf : ∀ᵐ y ∂μ, Extends η (f · y) M) :
    IntervalIntegrable (fun t => ∫ y, f t y ∂μ) volume (-1) 1 ∧
    ‖(∫ t in -1..1, ∫ y, f t y ∂μ) - ∑ i ∈ range n, w i * ∫ y, f (x i) y ∂μ‖ ≤
      M * ruleError N ε η * μ.real .univ := by
  have h₁ : (-1 : ℝ) ≤ 1 := by norm_num
  have hi : Integrable f.uncurry ((volume.restrict (.Ioc (-1) 1)).prod μ) := by
    refine .of_bound hm.aestronglyMeasurable M ?_
    --> ⊢ ∀ᵐ (x : ℝ × X) ∂(volume.restrict (Set.Ioc (-1) 1)).prod μ, ‖Function.uncurry f x‖ ≤ M
    filter_upwards [Measure.quasiMeasurePreserving_fst.ae (ae_restrict_mem measurableSet_Ioc),
        Measure.quasiMeasurePreserving_snd.ae hf] with p hp hf using
      hf.norm_le ⟨hp.1.le, hp.2⟩
  have hj (i) (hi : i ∈ range n) : Integrable (fun y => w i * f (x i) y) μ :=
    .const_mul (.of_bound
      hm.of_uncurry_left.aestronglyMeasurable M (hf.mono fun _ hf => hf.norm_le (h.node_mem hi))) _
  have := norm_integral_le_of_norm_le_const (hf.mono fun _ hf => h.norm_sub_le hη hf)
  --> this : ‖∫ (x_1 : X), (∫ (t : ℝ) in -1..1, f t x_1) - ∑ i ∈ range n, ↑(w i) * f (x i) x_1 ∂μ‖ ≤ M * ruleError N ε η * μ.real Set.univ
  simp only [intervalIntegral.integral_of_le h₁, ← integral_const_mul] at this ⊢
  --> this : ‖∫ (x_1 : X), ∫ (t : ℝ) in Set.Ioc (-1) 1, f t x_1 ∂volume - ∑ i ∈ range n, ↑(w i) * f (x i) x_1 ∂μ‖ ≤ …
  --> ⊢ … ∧ ‖∫ (t : ℝ) in Set.Ioc (-1) 1, ∫ (y : X), f t y ∂μ ∂volume - ∑ x_1 ∈ range n, ∫ (a : X), ↑(w x_1) * f (x x_1) a ∂μ‖ ≤ …
  rw [integral_sub (f := fun y => ∫ t in _, f t y) hi.integral_prod_right
      (integrable_finsetSum _ hj),
    integral_finsetSum _ hj, ← integral_integral_swap hi] at this
  --> this : ‖(∫ (x : ℝ) in Set.Ioc (-1) 1, ∫ (y : X), f x y ∂μ) - ∑ i ∈ range n, ∫ (a : X), ↑(w i) * f (x i) a ∂μ‖ ≤ …
  exact ⟨(intervalIntegrable_iff_integrableOn_Ioc_of_le h₁).2 hi.integral_prod_left, this⟩

/-- The error of the product of two rules. Only one variable at a time needs to be complex. -/
theorem norm_product_sub_le {n' N' : ℕ} {x' w' : ℕ → ℝ} {η' : ℝ} (h' : IsRule n' N' x' w' ε)
    {f : ℝ → ℝ → ℂ} (hη : 0 < η) (hη' : 0 < η') (hm : Measurable f.uncurry)
    (hf : ∀ t ∈ Set.Icc (-1) 1, Extends η (f · t) M ∧ Extends η' (f t) M) :
    ‖(∫ s in -1..1, ∫ t in -1..1, f s t) -
        ∑ i ∈ range n, w i * ∑ j ∈ range n', w' j * f (x i) (x' j)‖ ≤
      M * (2 * ruleError N ε η + (2 + ε) * ruleError N' ε η') := by
  have h₁ := (h.norm_integral_sub_le (μ := volume.restrict (.Ioc (-1) 1)) hη hm
    (ae_restrict_of_forall_mem measurableSet_Ioc fun t ht => (hf t ⟨ht.1.le, ht.2⟩).1)).2
  --> h₁ : ‖(∫ (t : ℝ) in -1..1, ∫ (y : ℝ) in Set.Ioc (-1) 1, f t y) - ∑ i ∈ range n, ↑(w i) * ∫ (y : ℝ) in Set.Ioc (-1) 1, f (x i) y‖ ≤ M * ruleError N ε η * (volume.restrict (Set.Ioc (-1) 1)).real Set.univ
  have h₂ := norm_sum_le_of_le (range n) fun i hi =>
    norm_mul_le_of_le (Complex.norm_of_nonneg (h.node i (mem_range.1 hi)).2.le).le
      (h'.norm_sub_le hη' (hf _ (h.node_mem hi)).2)
  --> h₂ : ‖∑ b ∈ range n, ↑(w b) * ((∫ (t : ℝ) in -1..1, f (x b) t) - ∑ i ∈ range n', ↑(w' i) * f (x b) (x' i))‖ ≤ ∑ b ∈ range n, w b * (M * ruleError N' ε η')
  have h₀ := (norm_nonneg _).trans (h'.norm_sub_le hη' (hf 0 (by simp)).2)
  --> h₀ : 0 ≤ M * ruleError N' ε η'
  simp only [mul_sub, sum_sub_distrib, ← sum_mul, measureReal_restrict_apply_univ,
    ← intervalIntegral.integral_of_le (show (-1 : ℝ) ≤ 1 by norm_num)] at h₁ h₂
  --> h₁ : ‖(∫ (t : ℝ) (y : ℝ) in -1..1, f t y) - ∑ x_1 ∈ range n, ↑(w x_1) * ∫ (y : ℝ) in -1..1, f (x x_1) y‖ ≤ M * ruleError N ε η * volume.real (Set.Ioc (-1) 1)
  --> h₂ : ‖(∑ x_1 ∈ range n, ↑(w x_1) * ∫ (t : ℝ) in -1..1, f (x x_1) t) - ∑ x_1 ∈ range n, ↑(w x_1) * ∑ i ∈ range n', ↑(w' i) * f (x x_1) (x' i)‖ ≤ (∑ i ∈ range n, w i) * (M * ruleError N' ε η')
  grw [h.sum_weight_le] at h₂
  --> h₂ : … ≤ (2 + ε) * (M * ruleError N' ε η')
  refine (norm_sub_le_norm_sub_add_norm_sub ..).trans ((add_le_add h₁ h₂).trans_eq ?_)
  --> ⊢ M * ruleError N ε η * volume.real (Set.Ioc (-1) 1) + (2 + ε) * (M * ruleError N' ε η') = …
  rw [volume_real_Ioc_of_le (by norm_num)]
  --> ⊢ M * ruleError N ε η * (1 - -1) + (2 + ε) * (M * ruleError N' ε η') = …
  ring

end IsRule

end Jellium.Math

end Jellium.Math.Approximation.Ellipse

section Jellium.Math.Approximation.Midpoint

/-!
# The midpoint rule for even entire functions

By Poisson's formula the error is a sum of values of the Fourier transform, which are exponentially
small if the function is bounded in a strip.

`StripBound` states such a bound, and its rules build one along with a formula. The result is
`StripBound.integral_le`.
-/

open MeasureTheory Filter Topology Real Set
open Complex (I)
open scoped Shortcuts ComplexConjugate FourierTransform

namespace Jellium.Math

/-- `f` is even, and extends to an entire function below `M exp (-σ |Re z|)` for `|Im z| ≤ Y`. -/
structure StripBound (Y σ M : ℝ) (f : ℝ → ℂ) : Prop where
  even : ∀ x, f (-x) = f x
  extension : ∃ g : ℂ → ℂ,
    Differentiable ℂ g ∧ (∀ x : ℝ, g x = f x) ∧ ∀ z : ℂ, |z.im| ≤ Y → ‖g z‖ ≤ M * exp (-σ * |z.re|)

variable {Y σ σ' M M' : ℝ} {f f' : ℝ → ℂ}

/-- Moving the line of integration. -/
theorem integral_add_mul_I {g : ℂ → ℂ} (hg : Differentiable ℂ g) (hσ : 0 < σ)
    (h : ∀ x y : ℝ, y ∈ uIcc 0 Y → ‖g (x + y * I)‖ ≤ M * exp (-σ * |x|)) :
    ∫ x : ℝ, g x = ∫ x : ℝ, g (x + Y * I) := by
  have hc := hg.continuous
  --> hc : Continuous g
  have h₁ (y hy) := intervalIntegral_tendsto_integral
    (((integral_exp_neg_mul_abs hσ).1.const_mul M).mono'
      (Continuous.aestronglyMeasurable (by fun_prop)) (.of_forall (h · y hy)))
    tendsto_neg_atTop_atBot tendsto_id
  --> h₁ : ∀ y ∈ uIcc 0 Y, Tendsto (fun i => ∫ (x : ℝ) in -i..id i, g (↑x + ↑y * I)) atTop (𝓝 (∫ (x : ℝ), g (↑x + ↑y * I) ∂volume))
  have h₂ {l : Filter ℝ} (hl : Tendsto (|·|) l atTop) :
      Tendsto (fun x : ℝ => ∫ y in 0..Y, g (x + y * I)) l (𝓝 0) :=
    squeeze_zero_norm (fun x =>
        intervalIntegral.norm_integral_le_of_norm_le_const fun y hy => h x y (uIoc_subset_uIcc hy))
      (by simpa using ((tendsto_exp_atBot.comp
        (hl.const_mul_atTop_of_neg (neg_neg_of_pos hσ))).const_mul M).mul_const |Y|)
  simpa [sub_eq_zero] using
    tendsto_nhds_unique ((((h₁ 0 left_mem_uIcc).sub (h₁ Y right_mem_uIcc)).add
        ((h₂ tendsto_abs_atTop_atTop).const_smul I)).sub
        (((h₂ tendsto_abs_atBot_atTop).comp tendsto_neg_atTop_atBot).const_smul I))
      (tendsto_const_nhds.congr fun R =>
        (Complex.integral_boundary_rect_eq_zero_of_differentiableOn g ⟨-R, 0⟩ ⟨R, Y⟩
          hg.differentiableOn).symm)

namespace StripBound

theorem const {c : ℂ} (h : ‖c‖ ≤ M) : StripBound Y 0 M fun _ => c :=
  ⟨fun _ => rfl, _, differentiable_const c, fun _ => rfl, fun _ _ => by simpa⟩

theorem zero : StripBound Y σ 0 fun _ => 0 :=
  ⟨fun _ => rfl, _, differentiable_const 0, fun _ => rfl, by simp⟩

/-- A Gaussian falls faster than any exponential. -/
theorem gaussian {s c : ℝ} (hs : 0 ≤ s) (h : ∀ x, s * Y ^ 2 - s * x ^ 2 ≤ c + -σ * x) :
    StripBound Y σ (exp c) fun x => exp (-s * x ^ 2) :=
  ⟨by simp, fun z => .exp (-s * z ^ 2), by fun_prop, by simp, fun z hz =>
    (norm_cexp_neg_mul_sq_le hs hz).trans <| by
      --> ⊢ rexp (s * Y ^ 2 - s * z.re ^ 2) ≤ rexp c * rexp (-σ * |z.re|)
      rw [← exp_add, exp_le_exp, ← sq_abs z.re]; /-> ⊢ s * Y ^ 2 - s * |z.re| ^ 2 ≤ c + -σ * |z.re| -/ exact h _⟩

/-- A square grows more slowly than an exponential. -/
theorem neg_sq : StripBound Y (-1) (2 * exp Y) fun x => -x ^ 2 :=
  ⟨by simp, fun z => -z ^ 2, by fun_prop, fun _ => rfl, fun z hz => by
    --> ⊢ ‖(fun z => -z ^ 2) z‖ ≤ 2 * rexp Y * rexp (- -1 * |z.re|)
    rw [norm_neg, norm_pow, neg_neg, one_mul, mul_assoc, ← exp_add]
    --> ⊢ ‖z‖ ^ 2 ≤ 2 * rexp (Y + |z.re|)
    linarith [quadratic_le_exp_of_nonneg (norm_nonneg z), norm_nonneg z,
      exp_le_exp.2 (show ‖z‖ ≤ Y + |z.re| by linarith [z.norm_le_abs_re_add_abs_im])]⟩

variable (h : StripBound Y σ M f)
include h

theorem mono (hσ : σ' ≤ σ) : StripBound Y σ' M f :=
  have ⟨g, hg, e, b⟩ := h.2
  ⟨h.1, g, hg, e, fun z hz => (b z hz).trans <| mul_le_mul_of_nonneg_left (by gcongr)
    (nonneg_of_mul_nonneg_left ((norm_nonneg _).trans (b z hz)) (exp_pos _))⟩

theorem add (h' : StripBound Y σ M' f') : StripBound Y σ (M + M') fun x => f x + f' x :=
  have ⟨⟨_, hg, e, b⟩, _, hg', e', b'⟩ := And.intro h.2 h'.2
  ⟨fun x => by rw [h.1, h'.1], _, hg.fun_add hg', fun x => by rw [e, e'],
    fun z hz => (norm_add_le_of_le (b z hz) (b' z hz)).trans (add_mul ..).ge⟩

theorem mul {τ : ℝ} (h' : StripBound Y σ' M' f') (hτ : σ + σ' = τ) :
    StripBound Y τ (M * M') fun x => f x * f' x :=
  have ⟨⟨_, hg, e, b⟩, _, hg', e', b'⟩ := And.intro h.2 h'.2
  ⟨fun x => by rw [h.1, h'.1], _, hg.fun_mul hg', fun x => by rw [e, e'], fun z hz =>
    (norm_mul_le_of_le (b z hz) (b' z hz)).trans_eq
      (by rw [mul_mul_mul_comm, ← exp_add, ← add_mul, ← neg_add, hτ])⟩

theorem const_mul {c : ℂ} (hc : ‖c‖ ≤ M') : StripBound Y σ (M' * M) fun x => c * f x :=
  (const hc).mul h (zero_add σ)

/-- Schwarz reflection. -/
theorem conjugate : StripBound Y σ M fun x => conj (f x) :=
  have ⟨g, hg, e, b⟩ := h.2
  ⟨fun x => by rw [h.1], conj ∘ g ∘ conj, fun z => differentiableAt_conj_conj_iff.2 (hg _),
    by simp [e], fun z hz => by simpa using b (conj z) (by simpa)⟩

omit h in
theorem sum {n : ℕ} {M : ℕ → ℝ} {f : ℕ → ℝ → ℂ} (h : ∀ i < n, StripBound Y σ (M i) (f i)) :
    StripBound Y σ (∑ i ∈ .range n, M i) fun x => ∑ i ∈ .range n, f i x := by
  induction n with
  --> h : ∀ i < 0, StripBound Y σ (M i) (f i)
  --> ⊢ StripBound Y σ (∑ i ∈ Finset.range 0, M i) fun x => ∑ i ∈ Finset.range 0, f i x
  | zero => exact zero
  | succ n ih =>
    --> ih : (∀ i < n, StripBound Y σ (M i) (f i)) → StripBound Y σ (∑ i ∈ Finset.range n, M i) fun x => ∑ i ∈ Finset.range n, f i x
    --> h : ∀ i < n + 1, StripBound Y σ (M i) (f i)
    --> ⊢ StripBound Y σ (∑ i ∈ Finset.range (n + 1), M i) fun x => ∑ i ∈ Finset.range (n + 1), f i x
    simpa only [Finset.sum_range_succ] using (ih fun i hi => h i (by omega)).add (h n (by omega))

theorem comp_mul {c : ℝ} (hc : 0 < c) : StripBound (Y / c) (σ * c) M fun x => f (c * x) :=
  have ⟨g, hg, e, b⟩ := h.2
  ⟨fun x => by rw [mul_neg, h.1], fun z => g (c * z), by fun_prop, by simp [← e], fun z hz => by
    --> ⊢ ‖(fun z => g (↑c * z)) z‖ ≤ M * rexp (-(σ * c) * |z.re|)
    simpa [abs_of_pos hc, mul_assoc] using
      b (c * z) (by simpa [abs_of_pos hc, le_div_iff₀' hc] using hz)⟩

theorem continuous : Continuous f :=
  have ⟨_, hg, e, _⟩ := h.2
  (hg.continuous.comp Complex.continuous_ofReal).congr e

theorem norm_le (hY : 0 ≤ Y) (x : ℝ) : ‖f x‖ ≤ M * exp (-σ * |x|) :=
  have ⟨_, _, e, b⟩ := h.2
  e x ▸ b x (by simpa)

theorem integrable (hY : 0 ≤ Y) (hσ : 0 < σ) : Integrable f :=
  ((integral_exp_neg_mul_abs hσ).1.const_mul M).mono' h.continuous.aestronglyMeasurable
    (.of_forall (h.norm_le hY))

/-- Moving the contour to the edge of the strip shows that the transform decays exponentially. -/
theorem norm_fourier_le (hY : 0 ≤ Y) (hσ : 0 < σ) (n : ℕ) :
    ‖𝓕 f (-n)‖ ≤ exp (-(2 * π * Y)) ^ n * (M * (2 / σ)) := by
  obtain ⟨g, hg, e, b⟩ := h.2
  --> g : ℂ → ℂ;  hg : Differentiable ℂ g;  e : ∀ (x : ℝ), g ↑x = f x
  --> b : ∀ (z : ℂ), |z.im| ≤ Y → ‖g z‖ ≤ M * rexp (-σ * |z.re|)
  let G (z : ℂ) := Complex.exp (n * (2 * π * z * I)) * g z
  have hG (x y : ℝ) (hy : y ∈ Icc 0 Y) :
      ‖G (x + y * I)‖ ≤ exp (-(2 * π * y)) ^ n * (M * exp (-σ * |x|)) :=
    norm_mul_le_of_le (by simp [Complex.exp_nat_mul, Complex.norm_exp])
      (by simpa using b (x + y * I) (by simpa [abs_of_nonneg hy.1] using hy.2))
  have hF : 𝓕 f (-n) = ∫ x : ℝ, G x := by
    push_cast [fourier_real_eq_integral_exp_smul, G, e, smul_eq_mul]
    --> ⊢ ∫ (v : ℝ), Complex.exp (-2 * ↑π * ↑v * -↑n * I) * f v = ∫ (x : ℝ), Complex.exp (↑n * (2 * ↑π * ↑x * I)) * f x
    exact integral_congr_ae (.of_forall fun x => by ring_nf)
  obtain ⟨hi, hv⟩ := integral_exp_neg_mul_abs hσ
  --> hi : Integrable (fun x => rexp (-σ * |x|)) volume;  hv : ∫ (x : ℝ), rexp (-σ * |x|) = 2 / σ
  rw [hF, integral_add_mul_I (Y := Y) (M := M) (by fun_prop) hσ fun x y hy => ?_, ← hv,
    ← integral_const_mul, ← integral_const_mul]
  --> ⊢ ‖∫ (x : ℝ), G (↑x + ↑Y * I)‖ ≤ ∫ (a : ℝ), rexp (-(2 * π * Y)) ^ n * (M * rexp (-σ * |a|))
  · exact norm_integral_le_of_norm_le ((hi.const_mul _).const_mul _)
      (.of_forall (hG · Y ⟨hY, le_rfl⟩))
  --> x y : ℝ;  hy : y ∈ uIcc 0 Y  ⊢ ‖G (↑x + ↑y * I)‖ ≤ M * rexp (-σ * |x|)
  rw [uIcc_of_le hY] at hy
  --> hy : y ∈ Icc 0 Y
  exact (hG x y hy).trans (mul_le_of_le_one_left ((norm_nonneg _).trans (h.norm_le hY x))
    (pow_le_one₀ (exp_pos _).le (exp_le_one_iff.2 (neg_nonpos.2 (mul_nonneg two_pi_pos.le hy.1)))))

/-- The midpoint rule with unit steps. The first error is the aliasing, and the second comes from
stopping after `N` nodes. -/
theorem integral_le_sum (hY : 0 < Y) (hσ : 0 < σ) (h' : StripBound 0 σ' M' f) (hσ' : 0 < σ')
    (N : ℕ) :
    ∫ x in Ioi 0, (f x).re ≤ ∑ n ∈ .range N, (f (1 / 2 + n)).re +
      (2 * M * exp (-(2 * π * Y)) / (1 - exp (-(2 * π * Y))) / σ +
        M' * exp (-σ') ^ N / (1 - exp (-σ'))) := by
  have geo {a C : ℝ} {u : ℕ → ℂ} (ha : 0 < a) (hu : ∀ n, ‖u n‖ ≤ exp (-a) ^ n * C) (N : ℕ) :
      ∃ s, HasSum u s ∧ |(∑ n ∈ .range N, u n).re - s.re| ≤ C * exp (-a) ^ N / (1 - exp (-a)) :=
    have hr := exp_lt_one_iff.2 (neg_neg_of_pos ha)
    have hs :=
      (((summable_geometric_of_lt_one (exp_pos _).le hr).mul_right C).of_norm_bounded hu).hasSum
    ⟨_, hs, (Complex.abs_re_le_norm (_ - _)).trans
      (norm_sub_le_of_geometric_bound_of_hasSum hr (fun n => (hu n).trans_eq (mul_comm ..)) hs N)⟩
  have ha := mul_pos two_pi_pos hY
  --> ha : 0 < 2 * π * Y
  have b₁ := h.norm_fourier_le hY.le hσ
  --> b₁ : ∀ (n : ℕ), ‖𝓕 f (-↑n)‖ ≤ rexp (-(2 * π * Y)) ^ n * (M * (2 / σ))
  have b₂ := b₁
  --> b₂ : ∀ (n : ℕ), ‖𝓕 f (-↑n)‖ ≤ rexp (-(2 * π * Y)) ^ n * (M * (2 / σ))
  have hev (w : ℝ) : 𝓕 f (-w) = 𝓕 f w := by
    rw [← fourierInv_eq_fourier_neg, fourierInv_eq_fourier_comp_neg, funext h.1]
  simp only [hev] at b₂
  -- Poisson's formula, for the nodes at half-integers.
  --> b₂ : ∀ (n : ℕ), ‖𝓕 f ↑n‖ ≤ rexp (-(2 * π * Y)) ^ n * (M * (2 / σ))
  have hP := tsum_eq_tsum_fourier_of_rpow_decay_of_summable h.continuous one_lt_two
    ((Asymptotics.IsBigO.of_bound M (.of_forall fun x => by simpa using h.norm_le hY.le x)).trans
      ((isLittleO_exp_neg_mul_rpow_atTop hσ (-2)).isBigO.comp_tendsto
        (tendsto_norm_cocompact_atTop (E := ℝ))))
    (.of_nat_of_neg (geo ha b₂ 0).choose_spec.1.summable
      (by simpa using (geo ha b₁ 0).choose_spec.1.summable)) (1 / 2)
  --> hP : ∑' (n : ℤ), f (1 / 2 + ↑n) = ∑' (n : ℤ), 𝓕 f ↑n * (fourier n) ↑(1 / 2)
  let u (n : ℤ) := 𝓕 f n * fourier n ((1 / 2 : ℝ) : UnitAddCircle)
  have hu (n) : ‖u n‖ = ‖𝓕 f n‖ := by rw [norm_mul, fourier_apply, Circle.norm_coe, mul_one]
  obtain ⟨s₁, h₁, e₁⟩ :=
    geo (u := fun n => u (-n)) ha (fun n => by rw [hu, Int.cast_neg]; exact b₁ n) 1
  --> s₁ : ℂ;  h₁ : HasSum (fun n => u (-↑n)) s₁
  --> e₁ : |(∑ n ∈ Finset.range 1, u (-↑n)).re - s₁.re| ≤ M * (2 / σ) * rexp (-(2 * π * Y)) ^ 1 / (1 - rexp (-(2 * π * Y)))
  obtain ⟨s₂, h₂, e₂⟩ := geo (u := fun n => u n) ha (fun n => (hu n).trans_le (b₂ n)) 1
  --> s₂ : ℂ;  h₂ : HasSum (fun n => u ↑n) s₂
  --> e₂ : |(∑ n ∈ Finset.range 1, u ↑n).re - s₂.re| ≤ M * (2 / σ) * rexp (-(2 * π * Y)) ^ 1 / (1 - rexp (-(2 * π * Y)))
  obtain ⟨s, h₃, e₃⟩ := geo (u := fun n => f (1 / 2 + n)) (C := M') hσ'
    (fun n => (h'.norm_le le_rfl _).trans <| by
      --> n : ℕ  ⊢ M' * rexp (-σ' * |1 / 2 + ↑n|) ≤ rexp (-σ') ^ n * M'
      rw [mul_comm, ← exp_nat_mul, abs_of_pos (by positivity)]
      --> ⊢ rexp (-σ' * (1 / 2 + ↑n)) * M' ≤ rexp (↑n * -σ') * M'
      exact mul_le_mul_of_nonneg_right (exp_le_exp.2 (by linarith))
        (by simpa using (norm_nonneg _).trans (h'.norm_le le_rfl 0))) N
  --> s : ℂ;  h₃ : HasSum (fun n => f (1 / 2 + ↑n)) s
  --> e₃ : |(∑ n ∈ Finset.range N, f (1 / 2 + ↑n)).re - s.re| ≤ M' * rexp (-σ') ^ N / (1 - rexp (-σ'))
  rw [(h₂.of_nat_of_neg h₁).tsum_eq,
    (HasSum.of_nat_of_neg_add_one (f := fun n : ℤ => f (1 / 2 + n)) h₃
      (h₃.congr_fun fun n => (h.1 _).symm.trans (congrArg f (by push_cast; ring)))).tsum_eq] at hP
  -- The frequency zero gives the integral. The others, and the far nodes, are geometric tails.
  --> hP : s + s = s₂ + s₁ - u 0
  have h₀ : (u 0).re = 2 * ∫ x in Ioi 0, (f x).re := by
    have (x : ℝ) : f |x| = f x := abs_by_cases (f · = f x) rfl (h.1 x)
    simpa [← integral_comp_abs, this, u, fourier_real_eq] using
      (integral_re (h.integrable hY.le hσ)).symm
  replace hP := congrArg Complex.re hP
  --> hP : (s + s).re = (s₂ + s₁ - u 0).re
  simp only [Finset.sum_range_one, Nat.cast_zero, neg_zero, Complex.add_re, Complex.sub_re, h₀,
    Complex.re_sum, abs_le] at hP e₁ e₂ e₃
  --> hP : s.re + s.re = s₂.re + s₁.re - 2 * ∫ (x : ℝ) in Ioi 0, (f x).re
  --> e₁ : -(… / (1 - rexp (-(2 * π * Y)))) ≤ (2 * ∫ (x : ℝ) in Ioi 0, (f x).re) - s₁.re ∧ (2 * ∫ (x : ℝ) in Ioi 0, (f x).re) - s₁.re ≤ M * (2 / σ) * rexp (-(2 * π * Y)) ^ 1 / (1 - rexp (-(2 * π * Y)))
  --> e₂ : -(… / (1 - rexp (-(2 * π * Y)))) ≤ (2 * ∫ (x : ℝ) in Ioi 0, (f x).re) - s₂.re ∧ (2 * ∫ (x : ℝ) in Ioi 0, (f x).re) - s₂.re ≤ M * (2 / σ) * rexp (-(2 * π * Y)) ^ 1 / (1 - rexp (-(2 * π * Y)))
  --> e₃ : -(M' * rexp (-σ') ^ N / (1 - rexp (-σ'))) ≤ ∑ i ∈ Finset.range N, (f (1 / 2 + ↑i)).re - s.re ∧ ∑ i ∈ Finset.range N, (f (1 / 2 + ↑i)).re - s.re ≤ …
  linear_combination (e₁.2 + e₂.2 - hP) / 2 + e₃.1

/-- **The midpoint rule** with `N` steps of length `c`. The bound `h` in the strip pays for the
finite step, and the bound `h'` on the real line for the nodes that we leave out. -/
theorem integral_le (hY : 0 < Y) (hσ : 0 < σ) (h' : StripBound 0 σ' M' f) (hσ' : 0 < σ')
    {c : ℝ} (hc : 0 < c) (N : ℕ) :
    ∫ x in Ioi 0, (f x).re ≤ c * ∑ n ∈ .range N, (f (c * (1 / 2 + n))).re +
      (2 * M * exp (-(2 * π * (Y / c))) / (1 - exp (-(2 * π * (Y / c)))) / σ +
        c * (M' * exp (-(σ' * c)) ^ N / (1 - exp (-(σ' * c))))) := by
  have := (h.comp_mul hc).integral_le_sum (div_pos hY hc) (mul_pos hσ hc)
    (zero_div c ▸ h'.comp_mul hc) (mul_pos hσ' hc) N
  --> this : ∫ (x : ℝ) in Ioi 0, (f (c * x)).re ≤ ∑ n ∈ Finset.range N, (f (c * (1 / 2 + ↑n))).re + (2 * M * rexp (-(2 * π * (Y / c))) / (1 - rexp (-(2 * π * (Y / c)))) / (σ * c) + M' * rexp (-(σ' * c)) ^ N / (1 - rexp (-(σ' * c))))
  rwa [integral_comp_mul_left_Ioi (fun x => (f x).re) 0 hc, mul_zero, smul_eq_mul,
    inv_mul_le_iff₀ hc, mul_add, mul_add, ← div_div _ σ, mul_div_cancel₀ _ hc.ne'] at this

-- Left out here: 887 repetitive declarations (schwarz_pow, frobenius_sq, frobenius_sq_eq_trace, …, hasDiag_amplitude).
end StripBound
end Jellium.Math
end Jellium.Math.Approximation.Midpoint
section Jellium.Upper.OneSided.Distant
open MeasureTheory Jellium.Math
open scoped Shortcuts ComplexConjugate ComplexInnerProductSpace
namespace Jellium.Kick

/-- A bound on the amplitude of a kick whose determinant has modulus at least `z`. -/
noncomputable def amplitudeBound (z : ℝ) : ℝ := √(-2 * Real.log z) / z

variable {kF z a μ ω τ : ℝ} {u v : Space → ℂ} {g : Space → ℝ}

namespace IsWeakKick

variable (hu : IsWeakKick kF u)
include hu

/-- Cramer's rule. -/
theorem minorDet_eq (x y : Orbital) :
    minorDet (toeplitz kF u) (fun _ : Fin 1 => x) (fun _ => y) =
      seaDet kF u * ⟪x, seaInverse kF u y⟫ := by
  simpa only [← mul_apply_eq_comp, hu.mul_inverse, one_apply_eq_self, Matrix.det_unique,
      Matrix.of_apply, hu.seaDet_eq] using
    (hu.hasDet kF).minorDet_apply (fun _ : Fin 1 => x) fun _ => seaInverse kF u y

/-- The transition density in terms of the moments. -/
theorem seaDet_mul_transitionDensity (t : Space) :
    seaDet kF u * transitionDensity kF u t =
      u t * seaMoment kF u ![t] ![t] - fermiKernel kF 0 * seaDet kF u := by
  rw [hu.seaMoment_eq_minorDet kF]
  --> ⊢ … = (u t * minorDet (toeplitz kF u) (fun j => fermiVec kF (![t] j)) fun j => fermiVec kF (![t] j)) - ↑(fermiKernel kF 0) * seaDet kF u
  simp only [Matrix.cons_val_fin_one, hu.minorDet_eq, transitionDensity]
  --> ⊢ seaDet kF u * (u t * ⟪fermiVec kF t, (seaInverse kF u) (fermiVec kF t)⟫ - ↑(fermiKernel kF 0)) = u t * (seaDet kF u * ⟪fermiVec kF t, (seaInverse kF u) (fermiVec kF t)⟫) - ↑(fermiKernel kF 0) * seaDet kF u
  ring

/-- No singular value of a contraction is less than the product of them all. -/
theorem norm_inverse_le (h₀ : 0 < z) (hz : z ≤ ‖seaDet kF u‖) : ‖seaInverse kF u‖ ≤ z⁻¹ := by
  refine ContinuousLinearMap.opNorm_le_of_re_inner_le (inv_pos.2 h₀).le fun y x hy hx => ?_
  --> y x : Orbital;  hy : ‖y‖ = 1;  hx : ‖x‖ = 1  ⊢ RCLike.re ⟪(seaInverse kF u) y, x⟫ ≤ z⁻¹
  have := (hu.hasDet kF).norm_minorDet_le (hu.norm_toeplitz_apply_le kF) (fun _ : Fin 1 => x)
    fun _ => y
  --> this : ‖minorDet (toeplitz kF u) (fun x_1 => x) fun x => y‖ ≤ ∏ j, ‖x‖ * ‖y‖
  grw [hu.minorDet_eq, norm_mul, ← hz, norm_inner_symm, ← le_inv_mul_iff₀ h₀] at this
  --> this : ‖⟪(seaInverse kF u) y, x⟫‖ ≤ z⁻¹ * ∏ j, ‖x‖ * ‖y‖
  exact (RCLike.re_le_norm _).trans (by simpa [hx, hy] using this)

/-- A kick with a large overlap with the sea has a small pair amplitude. -/
theorem hsLe_amplitude (h₀ : 0 < z) (hz : z ≤ ‖seaDet kF u‖) :
    HSLe (amplitude kF u) (amplitudeBound z) := by
  refine ((hu.isHS kF).hsLe_sqrt ?_).mul_right (hu.norm_inverse_le h₀ hz)
  --> ⊢ hsNorm (excitation kF u) ^ 2 ≤ -2 * Real.log z
  obtain ⟨δ, hδ, -, h⟩ := hu.exists_log_norm_seaDet kF le_rfl hu.norm_lt
  --> δ : ℝ;  hδ : 0 ≤ δ
  --> h : ‖seaDet kF u‖ = Real.exp (-(hsNorm (excitation kF u) ^ 2 + hsNorm (star (excitation kF u) * excitation kF u) ^ 2 / 2 + δ) / 2)
  linarith [(Real.log_le_iff_le_exp h₀).2 (hz.trans_eq h),
    sq_nonneg (hsNorm (star (excitation kF u) * excitation kF u))]

/-- An approximate inverse `Y` gives an approximate transition density. -/
theorem normLe_of_residual {Y : Orbital →L[ℂ] Orbital} (h : HSLe (1 - Y * toeplitz kF u) a)
    (h₀ : 0 < z) (hz : z ≤ ‖seaDet kF u‖) :
    NormLe volume (fun t =>
        transitionDensity kF u t - (u t * ⟪fermiVec kF t, Y (fermiVec kF t)⟫ - fermiKernel kF 0))
      (a * z⁻¹ * √(fermiKernel kF 0)) := by
  have := h.mul_right (hu.norm_inverse_le h₀ hz)
  --> this : HSLe ((1 - Y * toeplitz kF u) * seaInverse kF u) (a * z⁻¹)
  rw [one_sub_mul, mul_assoc, hu.mul_inverse, mul_one] at this
  --> this : HSLe (seaInverse kF u - Y) (a * z⁻¹)
  refine ((hasDiag_sandwich hu.memLp _).normLe
    (((this.contract_left (norm_fermiProj_le (kF := kF))).contract_left
      (norm_mulOp_le hu.memLp fun x => (hu.norm_eq x).le)).congr
      (mul_assoc ..).symm)).congr fun t => ?_
  --> t : Space  ⊢ u t * ⟪fermiVec kF t, (seaInverse kF u - Y) (fermiVec kF t)⟫ = …
  rw [transitionDensity, sub_apply, inner_sub_right]
  --> ⊢ u t * (⟪fermiVec kF t, (seaInverse kF u) (fermiVec kF t)⟫ - ⟪fermiVec kF t, Y (fermiVec kF t)⟫) = u t * ⟪fermiVec kF t, (seaInverse kF u) (fermiVec kF t)⟫ - ↑(fermiKernel kF 0) - …
  ring

/-- Outside the kick the transition density decays like `P²`, as `T⁻¹ = 1 - A + A T⁻¹ A`. -/
theorem norm_mul_transitionDensity_le (hg : Integrable g) (h : ∀ s, ‖u s - 1‖ ≤ g s) (t : Space) :
    ‖seaDet kF u * transitionDensity kF u t‖ ≤ fermiKernel kF 0 * g t + 3 * convFermiSq kF g t := by
  set e := fermiVec kF t
  have hsq {w : Space → ℂ} (hw : MemLp w ⊤) (hwu : ∀ s, ‖w s‖ = ‖u s - 1‖) :
      ‖fermiProj kF (mulOp w e)‖ ^ 2 ≤ 2 * convFermiSq kF g t := by
    grw [(fermiProj kF).le_of_opNorm_le norm_fermiProj_le, one_mul, norm_mulOp_fermiVec_sq hw]
    --> ⊢ ∫ (s : Space), ‖w s‖ ^ 2 * fermiKernel kF (s - t) ^ 2 ≤ 2 * convFermiSq kF g t
    refine (le_abs_self _).trans
      ((norm_integral_le_convFermiSq (𝕜 := ℝ) (hg.const_mul 2) (fun s => ?_) t).trans_eq
        (by simp only [convFermiSq, mul_assoc, integral_const_mul]))
    --> s : Space  ⊢ ‖‖w s‖ ^ 2‖ ≤ 2 * g s
    grw [norm_pow, norm_norm, hwu, sq, ← h s]
    --> ⊢ ‖u s - 1‖ * ‖u s - 1‖ ≤ 2 * ‖u s - 1‖
    gcongr
    --> ⊢ ‖u s - 1‖ ≤ 2
    exact (norm_sub_le _ _).trans_eq (by norm_num [hu.norm_eq])
  -- Expand the inverse to second order.
  have hR : seaInverse kF u =
      1 - (toeplitz kF u - 1) + (toeplitz kF u - 1) * seaInverse kF u * (toeplitz kF u - 1) := by
    rw [sub_one_mul, hu.mul_inverse, one_sub_mul, mul_sub_one, hu.inverse_mul]
    --> ⊢ seaInverse kF u = 1 - (toeplitz kF u - 1) + (toeplitz kF u - 1 - (1 - seaInverse kF u))
    abel
  set x := fermiProj kF (mulOp (fun s => conj (u s - 1)) e)
  set y := fermiProj kF (mulOp (u · - 1) e)
  have hx (w) : ⟪x, w⟫ = ⟪e, mulOp (u · - 1) (fermiProj kF w)⟫ := by
    rw [← inner_star_apply, ← inner_star_apply, ← star_mulOp hu.memLp_sub_one, star_star,
      star_fermiProj]
  have key := congr(⟪e, $hR e⟫)
  --> key : ⟪e, (seaInverse kF u) e⟫ = ⟪e, (1 - (toeplitz kF u - 1) + (toeplitz kF u - 1) * seaInverse kF u * (toeplitz kF u - 1)) e⟫
  simp only [hu.toeplitz_eq_one_add, add_sub_cancel_left, add_apply, sub_apply, one_apply_eq_self,
    mul_apply_eq_comp, inner_add_right, inner_sub_right, e, fermiProj_fermiVec, inner_fermiVec,
    inner_fermiVec_fermiProj, sub_self, inner_fermiVec_mulOp kF t t hu.memLp_sub_one, ← sq] at key
  -- The last term is a minor, which Hadamard's inequality bounds by its two vectors.
  --> key : ⟪fermiVec kF t, (seaInverse kF u) (fermiVec kF t)⟫ = (↑(fermiKernel kF 0) - ∫ (z : Space), (u z - 1) * ↑(fermiKernel kF (z - t)) ^ 2) + ⟪fermiVec kF t, (mulOp fun x => u x - 1) ((fermiProj kF) ((seaInverse kF u) ((fermiProj kF) ((mulOp fun x => u x - 1) (fermiVec kF t)))))⟫
  have h₁ := (hu.hasDet kF).norm_minorDet_le (hu.norm_toeplitz_apply_le kF) (fun _ : Fin 1 => x)
    fun _ => y
  --> h₁ : ‖minorDet (toeplitz kF u) (fun x_1 => x) fun x => y‖ ≤ ∏ j, ‖x‖ * ‖y‖
  rw [hu.minorDet_eq, hx, Fin.prod_univ_one] at h₁
  --> h₁ : ‖seaDet kF u * ⟪e, (mulOp fun x => u x - 1) ((fermiProj kF) ((seaInverse kF u) y))⟫‖ ≤ ‖x‖ * ‖y‖
  have h₂ := norm_add_le_of_le
    (norm_mul_le_of_le (hu.norm_seaDet_le_one (kF := kF)) (norm_sub_le_of_le
      (norm_mul_le_of_le (Complex.norm_of_nonneg (fermiKernel_zero_nonneg (kF := kF))).le (h t))
      (norm_mul_le_of_le (hu.norm_eq t).le (norm_integral_le_convFermiSq (kF := kF) hg h t))))
    (norm_mul_le_of_le (hu.norm_eq t).le h₁)
  --> h₂ : ‖seaDet kF u * (↑(fermiKernel kF 0) * (u t - 1) - u t * ∫ (s : Space), (u s - 1) * ↑(fermiKernel kF (s - t)) ^ 2) + u t * (seaDet kF u * ⟪e, (mulOp fun x => u x - 1) ((fermiProj kF) ((seaInverse kF u) y))⟫)‖ ≤ 1 * (fermiKernel kF 0 * g t + 1 * convFermiSq kF g t) + 1 * (‖x‖ * ‖y‖)
  refine (h₂.trans_eq' (congrArg _ ?_)).trans ?_
  --> ⊢ seaDet kF u * (↑(fermiKernel kF 0) * (u t - 1) - u t * ∫ (s : Space), (u s - 1) * ↑(fermiKernel kF (s - t)) ^ 2) + u t * (seaDet kF u * ⟪e, (mulOp fun x => u x - 1) ((fermiProj kF) ((seaInverse kF u) y))⟫) = …
  · simp only [transitionDensity, key, Complex.coe_algebraMap, y, e]
    ring
  --> ⊢ 1 * (fermiKernel kF 0 * g t + 1 * convFermiSq kF g t) + 1 * (‖x‖ * ‖y‖) ≤ …
  · linarith [hsq hu.memLp_sub_one fun _ => rfl, sq_nonneg (‖x‖ - ‖y‖),
      hsq (memLp_conj hu.memLp_sub_one) fun _ => Complex.norm_conj _]

/-- The amplitude begins with a factor `u - 1`, so it is small on orbitals far from the kick. -/
theorem hsLe_amplitude_mul {B : Orbital →L[ℂ] Orbital} (ha : ‖amplitude kF u‖ ≤ a)
    (h : HSLe (mulOp (u · - 1) * fermiProj kF * B) μ) :
    HSLe (amplitude kF u * (fermiProj kF * B * fermiProj kF)) ((1 + a * 1) * μ) := by
  have key := hu.amplitude_mul
  --> key : amplitude kF u * toeplitz kF u = excitation kF u
  rw [hu.toeplitz_eq_one_add, mul_one_add, ← excitation_sub_one kF hu.memLp, excitation,
    ← eq_sub_iff_add_eq, mul_assoc, ← mul_assoc (amplitude kF u), ← sub_mul] at key
  --> key : amplitude kF u = (1 - fermiProj kF - amplitude kF u * fermiProj kF) * ((mulOp fun x => u x - 1) * fermiProj kF)
  have hP := norm_fermiProj_le (kF := kF)
  --> hP : ‖fermiProj kF‖ ≤ 1
  refine ((h.contract_right hP).mul_left
    (norm_sub_le_of_le (norm_one_sub_fermiProj_le (kF := kF)) (norm_mul_le_of_le ha hP))).congr ?_
  --> ⊢ (1 - fermiProj kF - amplitude kF u * fermiProj kF) * ((mulOp fun x => u x - 1) * fermiProj kF * B * fermiProj kF) = amplitude kF u * (fermiProj kF * B * fermiProj kF)
  conv_rhs => rw [key]
  --> ⊢ … = (1 - fermiProj kF - amplitude kF u * fermiProj kF) * ((mulOp fun x => u x - 1) * fermiProj kF) * (fermiProj kF * B * fermiProj kF)
  simp only [mul_assoc, ← mul_assoc (fermiProj kF) (fermiProj kF), fermiProj_mul_self]

end IsWeakKick

/-- Two kicks, each with determinant at least `z` and size at most `a`, that barely interact. -/
structure AreDistant (kF : ℝ) (u v : Space → ℂ) (z a μ ω τ : ℝ) : Prop where
  left : IsWeakKick kF u
  right : IsWeakKick kF v
  both : IsWeakKick kF fun x => u x * v x
  det : 0 < z ∧ z ≤ ‖seaDet kF u‖ ∧ z ≤ ‖seaDet kF v‖
  size : HSLe (mulOp (u · - 1) * fermiProj kF) a ∧ HSLe (mulOp (v · - 1) * fermiProj kF) a
  /-- The sea carries little from one kick to the other. -/
  link : HSLe (mulOp (u · - 1) * fermiProj kF * mulOp (v · - 1)) μ ∧
    HSLe (mulOp (v · - 1) * fermiProj kF * mulOp (u · - 1)) μ
  /-- The kicks barely overlap. -/
  contact : HSLe (mulOp (u · - 1) * mulOp (v · - 1) * fermiProj kF) ω
  /-- As one-body operators, `u` and `v` have a small covariance in the sea. -/
  covariance : ‖hsInner (excitation kF fun x => conj (u x)) (excitation kF v)‖ ≤ τ

namespace AreDistant

variable (h : AreDistant kF u v z a μ ω τ)
include h

theorem mulOp_eq :
    mulOp (fun x => u x * v x - 1) =
      mulOp (u · - 1) + mulOp (v · - 1) + mulOp (u · - 1) * mulOp (v · - 1) := by
  have hu := h.left.memLp_sub_one
  --> hu : MemLp (fun x => u x - 1) ⊤ volume
  have hv := h.right.memLp_sub_one
  --> hv : MemLp (fun x => v x - 1) ⊤ volume
  rw [← mulOp_mul hu hv, ← mulOp_add hu hv,
    ← mulOp_add (g := fun _ => _ + _) (hu.add hv) (hu.fun_mul hv)]
  --> ⊢ (mulOp fun x => u x * v x - 1) = mulOp fun x => u x - 1 + (v x - 1) + (u x - 1) * (v x - 1)
  exact congrArg _ (funext fun x => by ring)

/-- **The transition densities of distant kicks add.** -/
theorem normLe_transitionDensity :
    NormLe volume (fun t => seaDet kF (fun x => u x * v x) *
        (transitionDensity kF (fun x => u x * v x) t - transitionDensity kF u t -
          transitionDensity kF v t))
      (2 * (1 + amplitudeBound z) * (μ + ω) * √(fermiKernel kF 0)) := by
  have hu := (h.left.hsLe_amplitude h.det.1 h.det.2.1).norm_le
  --> hu : ‖amplitude kF u‖ ≤ amplitudeBound z
  have hv := (h.right.hsLe_amplitude h.det.1 h.det.2.2).norm_le
  -- The sum of the two amplitudes nearly solves the equation for the amplitude of the product.
  --> hv : ‖amplitude kF v‖ ≤ amplitudeBound z
  have key : HSLe ((amplitude kF (fun x => u x * v x) - amplitude kF u - amplitude kF v) *
        toeplitz kF fun x => u x * v x)
      (2 * (1 + amplitudeBound z) * (μ + ω)) := by
    refine (((((h.contact.contract_left (norm_one_sub_fermiProj_le (kF := kF))).sub
      ((h.contact.contract_left (norm_fermiProj_le (kF := kF))).mul_left
        (norm_add_le_of_le hu hv))).sub (h.left.hsLe_amplitude_mul hu h.link.1)).sub
      (h.right.hsLe_amplitude_mul hv h.link.2)).mono (by linarith [h.contact.nonneg])).congr ?_
    --> ⊢ (1 - fermiProj kF) * (((mulOp fun x => u x - 1) * mulOp fun x => v x - 1) * fermiProj kF) - (amplitude kF u + amplitude kF v) * (fermiProj kF * (((mulOp fun x => u x - 1) * mulOp fun x => v x - 1) * fermiProj kF)) - amplitude kF u * ((fermiProj kF * mulOp fun x => v x - 1) * fermiProj kF) - amplitude kF v * ((fermiProj kF * mulOp fun x => u x - 1) * fermiProj kF) = … * toeplitz kF fun x => u x * v x
    have e {u} (hu : IsWeakKick kF u) :=
      hu.amplitude_mul.trans (excitation_sub_one kF hu.memLp).symm
    --> e : ∀ {u : Space → ℂ}, IsWeakKick kF u → amplitude kF u * toeplitz kF u = excitation kF fun x => u x - 1
    linear_combination (norm := skip) e h.left + e h.right - e h.both
    --> ⊢ … + (((excitation kF fun x => u x - 1) + excitation kF fun x => v x - 1) + (amplitude kF fun x => u x * v x) * toeplitz kF fun x => u x * v x) - ((… * toeplitz kF fun x => u x * v x) + (amplitude kF u * toeplitz kF u + amplitude kF v * toeplitz kF v + excitation kF fun x => u x * v x - 1)) = 0
    simp only [excitation, h.left.toeplitz_eq_one_add, h.right.toeplitz_eq_one_add,
      h.both.toeplitz_eq_one_add, h.mulOp_eq, mul_add, add_mul, sub_mul, mul_assoc]
    abel
  have h₀ := h.both.norm_seaDet_pos
  --> h₀ : 0 < ‖seaDet kF fun x => u x * v x‖
  have := key.mul_right (h.both.norm_inverse_le h₀ le_rfl)
  --> this : HSLe ((((amplitude kF fun x => u x * v x) - amplitude kF u - amplitude kF v) * toeplitz kF fun x => u x * v x) * seaInverse kF fun x => u x * v x) (2 * (1 + amplitudeBound z) * (μ + ω) * ‖seaDet kF fun x => u x * v x‖⁻¹)
  rw [mul_assoc, h.both.mul_inverse, mul_one] at this
  --> this : HSLe ((amplitude kF fun x => u x * v x) - amplitude kF u - amplitude kF v) (2 * (1 + amplitudeBound z) * (μ + ω) * ‖seaDet kF fun x => u x * v x‖⁻¹)
  exact ((((h.both.hasDiag_amplitude.sub h.left.hasDiag_amplitude).sub
    h.right.hasDiag_amplitude).normLe this).const_mul le_rfl).mono (le_of_eq (by field))

/-- **The determinants of distant kicks multiply.** -/
theorem norm_seaDet_sub_le {ε : ℝ} (hε : τ + (μ + ω) / z ^ 2 * (2 * a + 1 / 10) ≤ ε)
    (h₁ : (μ + ω) / z ^ 2 ≤ 1 / 10) (h₂ : ε ≤ 1 / 10) :
    ‖seaDet kF (fun x => u x * v x) - seaDet kF u * seaDet kF v‖ ≤ 11 / 10 * ε := by
  obtain ⟨hM, -, hdet⟩ := h.left.seaDet_mul kF h.right.1 h.left.mul_inverse h.right.inverse_mul
  --> hM : IsTraceClass (seaInverse kF u * star (excitation kF fun x => (starRingEnd ℂ) (u x)) * (excitation kF v * seaInverse kF v))
  --> hdet : (seaDet kF fun x => u x * v x) = seaDet kF u * fredholmDet (1 + seaInverse kF u * star (excitation kF fun x => (starRingEnd ℂ) (u x)) * (excitation kF v * seaInverse kF v)) * seaDet kF v
  have hN₀ := (h.left.conjugate.isHS kF).star.isTraceClass_mul (h.right.isHS kF)
  --> hN₀ : IsTraceClass (star (excitation kF fun x => (starRingEnd ℂ) (u x)) * excitation kF v)
  have hτ := h.covariance
  --> hτ : ‖hsInner (excitation kF fun x => (starRingEnd ℂ) (u x)) (excitation kF v)‖ ≤ τ
  have hT := eq_sub_of_add_eq' (toeplitz_mul kF h.left.memLp h.right.memLp).symm
  --> hT : star (excitation kF fun x => (starRingEnd ℂ) (u x)) * excitation kF v = (toeplitz kF fun x => u x * v x) - toeplitz kF u * toeplitz kF v
  rw [← mul_assoc, mul_assoc (seaInverse kF u)] at hM hdet
  --> hM : IsTraceClass (seaInverse kF u * (… * excitation kF v) * seaInverse kF v)
  --> hdet : (seaDet kF fun x => u x * v x) = seaDet kF u * fredholmDet (1 + seaInverse kF u * (… * excitation kF v) * seaInverse kF v) * seaDet kF v
  rw [hsInner] at hτ
  --> hτ : ‖trace (star (excitation kF fun x => (starRingEnd ℂ) (u x)) * excitation kF v)‖ ≤ τ
  generalize star _ * excitation kF v = N at hM hdet hN₀ hτ hT
  -- The kicks interact through one small operator `N`, whose trace is their covariance.
  --> N : Orbital →L[ℂ] Orbital;  hM : IsTraceClass (seaInverse kF u * N * seaInverse kF v)
  --> hdet : (seaDet kF fun x => u x * v x) = seaDet kF u * fredholmDet (1 + seaInverse kF u * N * seaInverse kF v) * seaDet kF v
  --> hN₀ : IsTraceClass N;  hτ : ‖trace N‖ ≤ τ
  --> hT : N = (toeplitz kF fun x => u x * v x) - toeplitz kF u * toeplitz kF v
  have hP := norm_fermiProj_le (kF := kF)
  --> hP : ‖fermiProj kF‖ ≤ 1
  have hR := h.left.norm_inverse_le h.det.1 h.det.2.1
  --> hR : ‖seaInverse kF u‖ ≤ z⁻¹
  have hS := h.right.norm_inverse_le h.det.1 h.det.2.2
  --> hS : ‖seaInverse kF v‖ ≤ z⁻¹
  have hN : HSLe N (ω + μ) := by
    refine ((h.contact.sub (h.link.1.contract_right hP)).contract_left hP).congr ?_
    --> ⊢ fermiProj kF * (((mulOp fun x => u x - 1) * mulOp fun x => v x - 1) * fermiProj kF - ((mulOp fun x => u x - 1) * fermiProj kF * mulOp fun x => v x - 1) * fermiProj kF) = N
    simp only [hT, h.left.toeplitz_eq_one_add, h.right.toeplitz_eq_one_add,
      h.both.toeplitz_eq_one_add, h.mulOp_eq, mul_add, add_mul, mul_sub, mul_assoc, one_mul,
      mul_one, ← mul_assoc (fermiProj kF) (fermiProj kF), fermiProj_mul_self]
    abel
  -- The two inverses beside `N` are close to 1, so they change its trace only a little.
  have hB : HSLe (1 - toeplitz kF v * toeplitz kF u) (a + a) := by
    refine ((h.size.2.contract_left hP).add ((h.size.1.contract_left hP).contract_left
      (h.right.norm_toeplitz_le (kF := kF)))).neg.congr ?_
    --> ⊢ -(fermiProj kF * ((mulOp fun x => v x - 1) * fermiProj kF) + toeplitz kF v * (fermiProj kF * ((mulOp fun x => u x - 1) * fermiProj kF))) = 1 - toeplitz kF v * toeplitz kF u
    simp only [h.left.toeplitz_eq_one_add, h.right.toeplitz_eq_one_add, mul_one_add, mul_assoc]
    --> ⊢ -(… + (1 + fermiProj kF * ((mulOp fun x => v x - 1) * fermiProj kF)) * …) = 1 - (1 + fermiProj kF * ((mulOp fun x => v x - 1) * fermiProj kF) + (1 + fermiProj kF * ((mulOp fun x => v x - 1) * fermiProj kF)) * (fermiProj kF * ((mulOp fun x => u x - 1) * fermiProj kF)))
    abel
  replace hB := (hB.mul_left hS).mul_right hR
  --> hB : HSLe (seaInverse kF v * (1 - toeplitz kF v * toeplitz kF u) * seaInverse kF u) (z⁻¹ * (a + a) * z⁻¹)
  rw [mul_one_sub, ← mul_assoc, h.right.inverse_mul, one_mul, sub_mul, h.left.mul_inverse] at hB
  --> hB : HSLe (seaInverse kF v * seaInverse kF u - 1) (z⁻¹ * (a + a) * z⁻¹)
  have hm := ((hN.mul_left hR).mul_right hS).mono (b := (μ + ω) / z ^ 2) (le_of_eq (by ring))
  --> hm : HSLe (seaInverse kF u * N * seaInverse kF v) ((μ + ω) / z ^ 2)
  obtain ⟨δ, hδ, hδ', -⟩ := hM.exists_log_fredholmDet (hm.norm_le.trans h₁) (by norm_num)
  --> δ : ℂ
  --> hδ : fredholmDet (1 + seaInverse kF u * N * seaInverse kF v) = Complex.exp (trace (seaInverse kF u * N * seaInverse kF v) - δ)
  --> hδ' : ‖δ‖ ≤ hsNorm (seaInverse kF u * N * seaInverse kF v) ^ 2 / (2 * (1 - 1 / 10))
  have htr := (hN.1.norm_trace_mul_le hB.1).trans
    (mul_le_mul hN.le hB.le (hsNorm_nonneg _) hN.nonneg)
  --> htr : ‖trace (N * (seaInverse kF v * seaInverse kF u - 1))‖ ≤ (ω + μ) * (z⁻¹ * (a + a) * z⁻¹)
  have hcyc : trace (seaInverse kF u * N * seaInverse kF v) =
      trace N + trace (N * (seaInverse kF v * seaInverse kF u - 1)) := by
    have hi := hN₀.mul_right (seaInverse kF v)
    --> hi : IsTraceClass (N * seaInverse kF v)
    have hA := (h.left.hasDet kF).sub_one.isHS.mul_left (seaInverse kF u)
    --> hA : IsHS (seaInverse kF u * (toeplitz kF u - 1))
    have := hA.trace_mul_comm hi.isHS
    --> this : trace (seaInverse kF u * (toeplitz kF u - 1) * (N * seaInverse kF v)) = trace (N * seaInverse kF v * (seaInverse kF u * (toeplitz kF u - 1)))
    rw [mul_sub_one, h.left.inverse_mul, one_sub_mul, mul_one_sub, hi.trace_sub (hi.mul_left _),
      hi.trace_sub (hi.mul_right _), sub_right_inj] at this
    --> this : trace (seaInverse kF u * (N * seaInverse kF v)) = trace (N * seaInverse kF v * seaInverse kF u)
    rw [mul_sub_one, (hN₀.mul_right _).trace_sub hN₀, add_sub_cancel, mul_assoc, this, mul_assoc]
  -- So the logarithm of the ratio of the determinants is at most `ε`.
  have hx : ‖trace (seaInverse kF u * N * seaInverse kF v) - δ‖ ≤ ε := by
    grw [hcyc, norm_sub_le, norm_add_le, hτ, htr, hδ', hm.sq_le]
    --> ⊢ τ + (ω + μ) * (z⁻¹ * (a + a) * z⁻¹) + ((μ + ω) / z ^ 2) ^ 2 / (2 * (1 - 1 / 10)) ≤ ε
    linear_combination hε + mul_le_mul_of_nonneg_left h₁ hm.nonneg +
      4 / 9 * sq_nonneg ((μ + ω) / z ^ 2)
  generalize _ - δ = x at hδ hx
  --> x : ℂ;  hδ : fredholmDet (1 + seaInverse kF u * N * seaInverse kF v) = Complex.exp x;  hx : ‖x‖ ≤ ε
  have := norm_add_le_of_le (Complex.norm_exp_sub_one_sub_id_le (x := x) (by linarith)) hx
  --> this : ‖Complex.exp x - 1 - x + x‖ ≤ ‖x‖ ^ 2 + ε
  grw [hdet, hδ, mul_right_comm, ← mul_sub_one, norm_mul, norm_mul, h.left.norm_seaDet_le_one,
    h.right.norm_seaDet_le_one, ← sub_add_cancel (_ - 1) x, this]
  --> ⊢ 1 * 1 * (‖x‖ ^ 2 + ε) ≤ 11 / 10 * ε
  linarith [mul_le_mul_of_nonneg_left (hx.trans h₂) (norm_nonneg x)]

end AreDistant

end Jellium.Kick

end Jellium.Upper.OneSided.Distant

section Jellium.Upper.OneSided.Response

/-!
# The two functions that determine the energy of the one-sided kick

If `J` acts only between opposite spins, then a dipole of one spin multiplies the sea of the other
by the phase `Φ = ∏ⱼ dipoleKick J d tⱼ`. We need the mean of `Φ`, and its covariance with the
density of that sea. Both are two-centre problems for a single electron. The Fermi momentum is 1.

We write `P` for the density matrix of one free spin, and `ν = P 0` for its density.

## The folder

The trial state has the pair phase `J` between opposite spins, after which a multiplier `V` in
momentum moves only the up spins. The statement `ResponseBounds` divides the proof in two. One half
deduces the energy from it:

* **The inequality.** `Spectral` bounds the Coulomb energy of any random density matrix, with the
  help of `Symbol`. `Covariance` and `Inequality` apply that to our state.
* **Its value**, given a model of the response. `Unimodular` constructs the multiplier, and `Ball`,
  `Atoms`, `Integrand` and `Kinetic` do the integrals. `Errors` pays for the approximations, and
  `Total` adds up.

The other half proves it:

* **One dipole.** `Galerkin` and `Cubature` are the tools of the `Solver`, and `Tables` shows that
  the numerics run it.
* **All dipoles.** `Continuation` and `Near` integrate over the short ones, from finitely many.
  `Distant`, `Decay` and `Far` reduce the long ones to a single centre. `Bounds` concludes.
-/

open MeasureTheory Finset Real Jellium.Kick
open scoped ComplexConjugate

namespace Jellium.OneSided

/-- The covariance of `∏ⱼ u tⱼ` with the density of the Fermi sea at `t`. -/
noncomputable def seaResponse (u : Space → ℂ) (t : Space) : ℂ :=
  u t * seaMoment 1 u ![t] ![t] - fermiKernel 1 0 * seaDet 1 u

variable {u : Space → ℂ}

/-- The response moves with the kick, under any rigid motion. -/
theorem _root_.Jellium.Kick.IsKick.seaResponse_motion (hu : IsKick u) (U : Space ≃ₗᵢ[ℝ] Space)
    (a t : Space) : seaResponse (fun z => u (a + U z)) t = seaResponse u (a + U t) := by
  rw [seaResponse, hu.seaMoment_motion, hu.seaDet_motion]
  --> ⊢ (u (a + U t) * seaMoment 1 u (fun j => a + U (![t] j)) fun j => a + U (![t] j)) - ↑(fermiKernel 1 0) * seaDet 1 u = seaResponse u (a + U t)
  simp only [seaResponse, Matrix.cons_fin_one]

/-- The mean of the phase of the dipole `d`. -/
noncomputable def overlap (J : Space → ℝ) (d : Space) : ℂ := seaDet 1 (dipoleKick J (centred d))

/-- The covariance of the phase of the dipole `d` with the density at `t`. -/
noncomputable def response (J : Space → ℝ) (d t : Space) : ℂ :=
  seaResponse (dipoleKick J (centred d)) t

/-- A sum of concentric Gaussians with nonnegative heights. -/
structure GaussianSum where
  size : ℕ
  (height steepness : ℕ → ℝ)
  valid : ∀ i < size, 0 ≤ height i ∧ 0 < steepness i

/-- The values of a sum of Gaussians. -/
noncomputable def GaussianSum.eval (J : GaussianSum) (r : Space) : ℝ :=
  ∑ i ∈ range J.size, J.height i * exp (-J.steepness i * ‖r‖ ^ 2)

/-- A Gaussian in the three sides of the triangle that the dipole `d` forms with `t`. -/
noncomputable def triangleGaussian (a b c : ℝ) (d t : Space) : ℝ :=
  exp (-a * ‖t - (centred d).1‖ ^ 2) * exp (-b * ‖t - (centred d).2‖ ^ 2) * exp (-c * ‖d‖ ^ 2)

/-- A sum of `triangleGaussian`s and their mirror images, which is to approximate `response`. -/
structure GaussianModel where
  size : ℕ
  coeff : ℕ → ℂ
  (a b c : ℕ → ℝ)
  valid : ∀ i < size, 0 < a i ∧ 0 ≤ b i ∧ 0 ≤ c i

/-- The values of a model. Reversing the dipole conjugates them. -/
noncomputable def GaussianModel.eval (M : GaussianModel) (d t : Space) : ℂ :=
  ∑ i ∈ range M.size, (M.coeff i * triangleGaussian (M.a i) (M.b i) (M.c i) d t +
    conj (M.coeff i) * triangleGaussian (M.b i) (M.a i) (M.c i) d t)

/-- All that the energy needs to know about the two-centre problem: `model` is within `ε` of the
response, and `I₀` and `I₁` bound two moments of the variance of the phase. -/
structure ResponseBounds (J : Space → ℝ) (model : Space → Space → ℂ) (ε I₀ I₁ : ℝ) : Prop where
  /-- The compression of every dipole's kick to the sea is invertible. -/
  isUnit : ∀ d, IsUnit (toeplitz 1 (dipoleKick J d))
  misfit : ∫⁻ d, ∫⁻ t, .ofReal (fermiKernel 1 d ^ 2 * ‖response J d t - model d t‖ ^ 2) ≤
    .ofReal (ε ^ 2)
  /-- The variance of the phase is `1 - ‖overlap‖ ^ 2`, since its modulus is 1. -/
  variance : ∫ d, fermiKernel 1 d ^ 2 * (1 - ‖overlap J d‖ ^ 2) ≤ I₀
  exchange : ∫ d, fermiKernel 1 d ^ 2 * (1 - ‖overlap J d‖ ^ 2) / ‖d‖ ≤ I₁

end Jellium.OneSided

end Jellium.Upper.OneSided.Response

section Jellium.Upper.OneSided.Decay

/-!
# Tails

Correlations in the Fermi sea decay like `P² ~ r⁻⁴`, and so does the convolution of `P²` with a sum
of Gaussians. We need this with an almost sharp constant, since it decides how long a dipole must be
before its ends can be treated separately.

The main statements are `decays_convFermiSq_gaussian` and `GaussianSum.FallsBy.areDistant`.
-/

open MeasureTheory Finset Real Jellium.Math Jellium.Kick
open scoped Shortcuts RealInnerProductSpace ComplexConjugate

namespace Jellium.OneSided

/-- Beyond the radius `R`, the function `f` is at most `C (R / r)⁴`. -/
structure Decays (R C : ℝ) (f : Space → ℝ) : Prop where
  nonneg : 0 ≤ C
  le : ∀ t, R ≤ ‖t‖ → f t ≤ C * (R / ‖t‖) ^ 4

variable {R C C' a ζ : ℝ} {f g : Space → ℝ}

/-- The integral of an inverse power outside a ball. -/
theorem integral_power_tail (hR : 0 < R) {n : ℕ} (hn : (3 : ℝ) < n) :
    IntegrableOn (fun t : Space => (R / ‖t‖) ^ n) (Metric.ball 0 R)ᶜ ∧
    ∫ t : Space in (Metric.ball 0 R)ᶜ, (R / ‖t‖) ^ n = 4 * π * R ^ 3 / (n - 3) := by
  have h₃ := sub_pos.2 hn
  --> h₃ : 0 < ↑n - 3
  refine (and_iff_right_of_imp fun h => .of_integral_ne_zero (h.trans_ne (by positivity))).2 ?_
  --> ⊢ ∫ (t : Space) in (Metric.ball 0 R)ᶜ, (R / ‖t‖) ^ n = 4 * π * R ^ 3 / (↑n - 3)
  have := integral_comp_norm_space ((Set.Ici R).indicator fun r => (R / r) ^ n)
  --> this : ∫ (x : Space), (Set.Ici R).indicator (fun r => (R / r) ^ n) ‖x‖ = 4 * π * ∫ (r : ℝ) in Set.Ioi 0, r ^ 2 * (Set.Ici R).indicator (fun r => (R / r) ^ n) r
  simp only [← Set.indicator_mul_right _ fun r : ℝ => r ^ 2] at this
  --> this : … = 4 * π * ∫ (r : ℝ) in Set.Ioi 0, (Set.Ici R).indicator (fun j => j ^ 2 * (R / j) ^ n) r
  rw [setIntegral_indicator measurableSet_Ici, Set.inter_eq_right.2 (Set.Ici_subset_Ioi.2 hR),
    integral_Ici_eq_integral_Ioi,
    setIntegral_congr_fun (g := fun r => R ^ n * r ^ (2 - n : ℝ)) measurableSet_Ioi fun r hr => by
      --> this : … = 4 * π * ∫ (t : ℝ) in Set.Ioi R, t ^ 2 * (R / t) ^ n;  r : ℝ;  hr : r ∈ Set.Ioi R
      --> ⊢ r ^ 2 * (R / r) ^ n = (fun r => R ^ n * r ^ (2 - ↑n)) r
      simp only [rpow_sub_natCast (hR.trans hr).ne', rpow_two]; /-> ⊢ r ^ 2 * (R / r) ^ n = R ^ n * (r ^ 2 / r ^ n) -/ ring,
    integral_const_mul, integral_Ioi_rpow_of_lt (by linarith) hR, rpow_add_one hR.ne',
    rpow_sub_natCast hR.ne', rpow_two, show (2 - n + 1 : ℝ) = -(n - 3) by ring] at this
  --> this : … = 4 * π * (R ^ n * (-(R ^ 2 / R ^ n * R) / -(↑n - 3)))
  rw [← integral_indicator measurableSet_ball.compl]
  --> ⊢ ∫ (x : Space), (Metric.ball 0 R)ᶜ.indicator (fun t => (R / ‖t‖) ^ n) x = 4 * π * R ^ 3 / (↑n - 3)
  exact .trans (by simp [Set.indicator]) (this.trans (by field))

namespace Decays

theorem of_le (h : Decays R C g) (hf : ∀ t, f t ≤ g t) : Decays R C f :=
  ⟨h.1, fun t ht => (hf t).trans (h.le t ht)⟩

theorem add (h : Decays R C f) (h' : Decays R C' g) : Decays R (C + C') fun t => f t + g t :=
  ⟨add_nonneg h.1 h'.1, fun t ht => by linarith [h.le t ht, h'.le t ht]⟩

theorem const_mul (h : Decays R C f) (ha : 0 ≤ a) : Decays R (a * C) fun t => a * f t :=
  ⟨mul_nonneg ha h.1, fun t ht => by grw [h.le t ht, mul_assoc]⟩

theorem sum {n : ℕ} {f : ℕ → Space → ℝ} {C : ℕ → ℝ} (h : ∀ i < n, Decays R (C i) (f i)) :
    Decays R (∑ i ∈ range n, C i) fun t => ∑ i ∈ range n, f i t :=
  ⟨sum_nonneg fun i hi => (h i (mem_range.1 hi)).1, fun t ht =>
    (sum_le_sum fun i hi => (h i (mem_range.1 hi)).le t ht).trans_eq (sum_mul ..).symm⟩

/-- A tail about a centre within `ζ` of the origin is a tail about the origin. -/
theorem comp_sub {x : Space} (h : Decays (R - ζ) C f) (hR : ζ < R) (hx : ‖x‖ ≤ ζ) :
    Decays R C fun t => f (t - x) := by
  refine ⟨h.1, fun t ht => ?_⟩
  --> t : Space;  ht : R ≤ ‖t‖  ⊢ f (t - x) ≤ C * (R / ‖t‖) ^ 4
  have h₀ := (norm_nonneg x).trans hx
  --> h₀ : 0 ≤ ζ
  have h₁ : ‖t‖ - ζ ≤ ‖t - x‖ := by linarith [norm_sub_norm_le t x]
  refine (h.le _ (by linarith)).trans (mul_le_mul_of_nonneg_left
      (pow_le_pow_left₀
        (div_nonneg (by linarith) (norm_nonneg _)) ((div_le_div_iff₀ ?_ ?_).2 ?_) 4) h.1) <;>
    linarith [mul_le_mul_of_nonneg_left h₁ (h₀.trans hR.le), mul_le_mul_of_nonneg_left ht h₀]

theorem ae_le (h : Decays R C f) :
    ∀ᵐ t ∂volume.restrict (Metric.ball 0 R)ᶜ, f t ≤ C * (R / ‖t‖) ^ 4 :=
  ae_restrict_of_forall_mem measurableSet_ball.compl fun t ht => h.le t (by simpa using ht)

/-- The integral of a tail that falls like `r⁻⁴`. -/
theorem norm_integral_le {F : Space → ℂ} (h : Decays R C (‖F ·‖)) (hR : 0 < R) :
    ‖∫ t in (Metric.ball 0 R)ᶜ, F t‖ ≤ C * (4 * π * R ^ 3) := by
  obtain ⟨hi, he⟩ := integral_power_tail hR (n := 4) (by norm_num)
  --> hi : IntegrableOn (fun t => (R / ‖t‖) ^ 4) (Metric.ball 0 R)ᶜ volume
  --> he : ∫ (t : Space) in (Metric.ball 0 R)ᶜ, (R / ‖t‖) ^ 4 = 4 * π * R ^ 3 / (↑4 - 3)
  exact (norm_integral_le_of_norm_le (hi.const_mul C) h.ae_le).trans_eq
    (by rw [integral_const_mul, he]; /-> ⊢ C * (4 * π * R ^ 3 / (↑4 - 3)) = C * (4 * π * R ^ 3) -/ ring)

/-- The `L²` norm of a tail that falls like `r⁻⁴`. -/
theorem normLe {F : Space → ℂ} (h : Decays R C (‖F ·‖)) (hR : 0 < R) (hF : Continuous F) :
    NormLe (volume.restrict (Metric.ball 0 R)ᶜ) F √(C ^ 2 * (4 * π * R ^ 3 / 5)) := by
  obtain ⟨hi, he⟩ := integral_power_tail hR (n := 8) (by norm_num)
  --> hi : IntegrableOn (fun t => (R / ‖t‖) ^ 8) (Metric.ball 0 R)ᶜ volume
  --> he : ∫ (t : Space) in (Metric.ball 0 R)ᶜ, (R / ‖t‖) ^ 8 = 4 * π * R ^ 3 / (↑8 - 3)
  exact .of_sq_le hF.aestronglyMeasurable (hi.const_mul (C ^ 2))
    (h.ae_le.mono fun t ht => (pow_le_pow_left₀ (norm_nonneg _) ht 2).trans_eq (by ring))
    (by rw [integral_const_mul, he]; /-> ⊢ C ^ 2 * (4 * π * R ^ 3 / (↑8 - 3)) ≤ C ^ 2 * (4 * π * R ^ 3 / 5) -/ norm_num)

end Decays

/-- Far enough out, a Gaussian falls faster than `r⁻⁴`. -/
theorem decays_gaussian (hR : 0 < R) (ha : 2 ≤ a * R ^ 2) :
    Decays R (exp (-a * R ^ 2)) (gaussian a) := by
  refine ⟨(exp_pos _).le, fun t ht => ?_⟩
  --> t : Space;  ht : R ≤ ‖t‖  ⊢ gaussian a t ≤ rexp (-a * R ^ 2) * (R / ‖t‖) ^ 4
  obtain ⟨x, hx, e⟩ : ∃ x ≥ 1, ‖t‖ = R * x := ⟨‖t‖ / R, (one_le_div hR).2 ht, by field⟩
  have : x ^ 4 ≤ exp (x ^ 2 - 1) ^ 2 := (pow_mul x 2 2).trans_le
    (pow_le_pow_left₀ (sq_nonneg x) (by linarith [add_one_le_exp (x ^ 2 - 1)]) 2)
  grw [gaussian, e, div_mul_cancel_left₀ hR.ne', inv_pow, le_mul_inv_iff₀ (by positivity), this,
    sq (exp _), ← exp_add, ← exp_add, exp_le_exp]
  --> ⊢ -a * (R * x) ^ 2 + (x ^ 2 - 1 + (x ^ 2 - 1)) ≤ -a * R ^ 2
  linarith [mul_le_mul_of_nonneg_left ha (sub_nonneg.2 (one_le_pow₀ (n := 2) hx))]

/-! ### The free density matrix -/

/-- The density matrix of the sea is proportional to `j₁(r) / r`. -/
theorem fermiKernel_eq_besselRed (r : Space) :
    fermiKernel 1 r = 3 * fermiKernel 1 0 * besselRed 1 ‖r‖ := by
  rcases eq_or_ne r 0 with rfl | hr
  --> ⊢ fermiKernel 1 0 = 3 * fermiKernel 1 0 * besselRed 1 ‖0‖
  · simp only [norm_zero, besselRed_zero, besselLead, Nat.factorial]
    --> ⊢ fermiKernel 1 0 = 3 * fermiKernel 1 0 * (2 ^ 1 * ↑(Nat.succ 0 * 1) / ↑(Nat.succ 2 * (Nat.succ 1 * (Nat.succ 0 * 1))))
    ring
  --> hr : r ≠ 0
  have := norm_ne_zero_iff.2 hr
  --> this : ‖r‖ ≠ 0
  rw [fermiKernel, freeDensityMatrix_eq one_pos hr, Complex.ofReal_re, fermiKernel_zero zero_le_one,
    one_mul, sphericalBesselOne, ← mul_bessel_zero, ← mul_sub, ← mul_bessel_one, bessel]
  --> ⊢ 1 ^ 2 * (‖r‖ * (‖r‖ * (‖r‖ ^ 1 * besselRed 1 ‖r‖)) / ‖r‖ ^ 2) / (2 * π ^ 2 * ‖r‖) = 3 * (1 ^ 3 / (6 * π ^ 2)) * besselRed 1 ‖r‖
  field

/-- The greatest value of `r⁴ P(r)²` beyond the radius `R` is at most this. -/
noncomputable def kernelTail (R : ℝ) : ℝ := 9 * fermiKernel 1 0 ^ 2 * (1 + 1 / R ^ 2)

theorem kernelTail_nonneg (R : ℝ) : 0 ≤ kernelTail R := by unfold kernelTail; /-> ⊢ 0 ≤ 9 * fermiKernel 1 0 ^ 2 * (1 + 1 / R ^ 2) -/ positivity

/-- The envelope of the Friedel oscillations. -/
theorem fermiKernel_sq_le {r : Space} (hR : 0 < R) (hr : R ≤ ‖r‖) :
    fermiKernel 1 r ^ 2 ≤ kernelTail R / ‖r‖ ^ 4 := by
  have h₀ := hR.trans_le hr
  --> h₀ : 0 < ‖r‖
  have : (sin ‖r‖ - ‖r‖ * cos ‖r‖) ^ 2 ≤ 1 + ‖r‖ ^ 2 := by
    linear_combination sq_nonneg (cos ‖r‖ + ‖r‖ * sin ‖r‖) + (1 + ‖r‖ ^ 2) * sin_sq_add_cos_sq ‖r‖
  rw [← mul_bessel_zero, ← mul_sub, ← mul_bessel_one, bessel] at this
  --> this : (‖r‖ * (‖r‖ * (‖r‖ ^ 1 * besselRed 1 ‖r‖))) ^ 2 ≤ 1 + ‖r‖ ^ 2
  refine le_trans ?_ (show kernelTail ‖r‖ / ‖r‖ ^ 4 ≤ _ by unfold kernelTail; /-> ⊢ 9 * fermiKernel 1 0 ^ 2 * (1 + 1 / ‖r‖ ^ 2) / ‖r‖ ^ 4 ≤ 9 * fermiKernel 1 0 ^ 2 * (1 + 1 / R ^ 2) / ‖r‖ ^ 4 -/ gcongr)
  --> ⊢ fermiKernel 1 r ^ 2 ≤ kernelTail ‖r‖ / ‖r‖ ^ 4
  rw [fermiKernel_eq_besselRed, kernelTail]
  --> ⊢ (3 * fermiKernel 1 0 * besselRed 1 ‖r‖) ^ 2 ≤ 9 * fermiKernel 1 0 ^ 2 * (1 + 1 / ‖r‖ ^ 2) / ‖r‖ ^ 4
  convert! mul_le_mul_of_nonneg_left this
    (show 0 ≤ 9 * fermiKernel 1 0 ^ 2 / ‖r‖ ^ 6 by positivity) using 1 <;> field

/-- Beyond the radius `R`, the convolution of `P²` with `exp (-a r²)` is at most this, times
`(R / r)⁴`. -/
noncomputable def spreadTail (R a : ℝ) : ℝ :=
  kernelTail (2 / 5 * R) / R ^ 4 * exp (4 / ((a - 10 / R ^ 2) * R ^ 2)) *
      gaussianMass (a - 10 / R ^ 2) +
    fermiKernel 1 0 * exp (-(9 / 25 * a) * R ^ 2)

/-- **The tail of the convolution of `P²` with a Gaussian.** At the point `t`, and for
`|s| < 0.6 |t|`, the factor `|s - t|⁻⁴` only tilts and widens the Gaussian in `s`. -/
theorem decays_convFermiSq_gaussian (hR : 0 < R) (ha : 10 < a * R ^ 2) :
    Decays R (spreadTail R a) (convFermiSq 1 (gaussian a)) := by
  have ha₀ : 0 < a := pos_of_mul_pos_left (by linarith) (sq_nonneg R)
  have hb : 0 < a - 10 / R ^ 2 := sub_pos.2 ((div_lt_iff₀ (by positivity)).2 ha)
  have hK := kernelTail_nonneg (2 / 5 * R)
  --> hK : 0 ≤ kernelTail (2 / 5 * R)
  have hm := gaussianMass_pos hb
  --> hm : 0 < gaussianMass (a - 10 / R ^ 2)
  have hout := (decays_gaussian (a := 9 / 25 * a) hR (by linarith)).const_mul
    (fermiKernel_zero_nonneg (kF := 1))
  --> hout : Decays R (fermiKernel 1 0 * rexp (-(9 / 25 * a) * R ^ 2)) fun t => fermiKernel 1 0 * gaussian (9 / 25 * a) t
  refine ⟨add_nonneg (by positivity) hout.1, fun t ht => ?_⟩
  --> t : Space;  ht : R ≤ ‖t‖  ⊢ convFermiSq 1 (gaussian a) t ≤ spreadTail R a * (R / ‖t‖) ^ 4
  have hT := hR.trans_le ht
  --> hT : 0 < ‖t‖
  rw [spreadTail]
  --> ⊢ convFermiSq 1 (gaussian a) t ≤ (kernelTail (2 / 5 * R) / R ^ 4 * rexp (4 / ((a - 10 / R ^ 2) * R ^ 2)) * gaussianMass (a - 10 / R ^ 2) + fermiKernel 1 0 * rexp (-(9 / 25 * a) * R ^ 2)) * (R / ‖t‖) ^ 4
  generalize hab : a - 10 / R ^ 2 = b at hb hm
  -- Bound the integrand by a shifted Gaussian for small `s`, and by the Gaussian's tail times `P²`
  -- for large `s`.
  --> b : ℝ;  hab : a - 10 / R ^ 2 = b;  hb : 0 < b;  hm : 0 < gaussianMass b
  --> ⊢ convFermiSq 1 (gaussian a) t ≤ (kernelTail (2 / 5 * R) / R ^ 4 * rexp (4 / (b * R ^ 2)) * gaussianMass b + …) * (R / ‖t‖) ^ 4
  have i₁ := ((integrable_gaussian hb).comp_sub_right ((2 / (b * ‖t‖ ^ 2)) • t)).const_mul
    (kernelTail (2 / 5 * R) / ‖t‖ ^ 4 * exp (4 / (b * ‖t‖ ^ 2)))
  --> i₁ : Integrable (fun x => kernelTail (2 / 5 * R) / ‖t‖ ^ 4 * rexp (4 / (b * ‖t‖ ^ 2)) * gaussian b (x - (2 / (b * ‖t‖ ^ 2)) • t)) volume
  have i₂ := ((integrable_fermiKernel_sq 1).comp_sub_right t).const_mul (gaussian (9 / 25 * a) t)
  --> i₂ : Integrable (fun x => gaussian (9 / 25 * a) t * fermiKernel 1 (x - t) ^ 2) volume
  refine (integral_mono (integrable_spread (integrable_gaussian ha₀) t) (i₁.fun_add i₂)
    fun s => ?_).trans ?_
  --> s : Space
  --> ⊢ gaussian a s * fermiKernel 1 (s - t) ^ 2 ≤ kernelTail (2 / 5 * R) / ‖t‖ ^ 4 * rexp (4 / (b * ‖t‖ ^ 2)) * gaussian b (s - (2 / (b * ‖t‖ ^ 2)) • t) + gaussian (9 / 25 * a) t * fermiKernel 1 (s - t) ^ 2
  · dsimp only [gaussian]
    --> ⊢ rexp (-a * ‖s‖ ^ 2) * fermiKernel 1 (s - t) ^ 2 ≤ … * rexp (-b * ‖s - (2 / (b * ‖t‖ ^ 2)) • t‖ ^ 2) + rexp (-(9 / 25 * a) * ‖t‖ ^ 2) * fermiKernel 1 (s - t) ^ 2
    rcases le_total (3 / 5 * ‖t‖) ‖s‖ with hs | hs
    --> hs : 3 / 5 * ‖t‖ ≤ ‖s‖
    · refine le_add_of_nonneg_of_le
        (by positivity) (mul_le_mul_of_nonneg_right (exp_le_exp.2 ?_) (sq_nonneg _))
      --> ⊢ -a * ‖s‖ ^ 2 ≤ -(9 / 25 * a) * ‖t‖ ^ 2
      linarith [mul_le_mul_of_nonneg_left (pow_le_pow_left₀ (by positivity) hs 2) ha₀.le]
    --> hs : ‖s‖ ≤ 3 / 5 * ‖t‖
    refine le_add_of_le_of_nonneg ?_ (by positivity)
    -- Only the component of `s` along `t` matters, and `1 / (1 - x) ≤ exp (x + 5 x² / 2)`.
    --> ⊢ rexp (-a * ‖s‖ ^ 2) * fermiKernel 1 (s - t) ^ 2 ≤ kernelTail (2 / 5 * R) / ‖t‖ ^ 4 * rexp (4 / (b * ‖t‖ ^ 2)) * rexp (-b * ‖s - (2 / (b * ‖t‖ ^ 2)) • t‖ ^ 2)
    obtain ⟨x, hx⟩ : ∃ x, ⟪s, t⟫ = x * ‖t‖ * ‖t‖ := ⟨⟪s, t⟫ / ‖t‖ ^ 2, by field⟩
    have h₁ : |x| * ‖t‖ ≤ ‖s‖ := by simpa [hx, hT] using abs_real_inner_le_norm s t
    have h₂ : x ≤ 3 / 5 := (le_abs_self x).trans (le_of_mul_le_mul_right (h₁.trans hs) hT)
    have h₃ : (1 - x) * ‖t‖ ≤ ‖s - t‖ := by
      have := real_inner_le_norm (t - s) t
      --> this : ⟪t - s, t⟫ ≤ ‖t - s‖ * ‖t‖
      rw [inner_sub_left, hx, real_inner_self_eq_norm_sq, norm_sub_rev] at this
      --> this : ‖t‖ ^ 2 - x * ‖t‖ * ‖t‖ ≤ ‖s - t‖ * ‖t‖
      exact le_of_mul_le_mul_right (by linarith) hT
    have h₄ : ‖t‖ / exp (x + 5 / 2 * x ^ 2) ≤ ‖s - t‖ := by
      have : 0 ≤ 1 - x := by linarith
      grw [← h₃, div_le_iff₀ (exp_pos _), ← add_one_le_exp]
      --> ⊢ ‖t‖ ≤ (1 - x) * ‖t‖ * (x + 5 / 2 * x ^ 2 + 1)
      linarith [mul_le_mul_of_nonneg_left h₂ (mul_nonneg hT.le (sq_nonneg x))]
    have h₅ : x ^ 2 ≤ (‖s‖ / R) ^ 2 := by
      rw [← sq_abs]
      --> ⊢ |x| ^ 2 ≤ (‖s‖ / R) ^ 2
      exact pow_le_pow_left₀ (abs_nonneg x) ((le_div_iff₀ hR).2 (by grw [ht, h₁])) 2
    grw [fermiKernel_sq_le (R := 2 / 5 * R) (by positivity)
      (by linarith [mul_le_mul_of_nonneg_right h₂ hT.le]), ← h₄, h₅]
    -- Complete the square.
    --> ⊢ rexp (-a * ‖s‖ ^ 2) * (kernelTail (2 / 5 * R) / (‖t‖ / rexp (x + 5 / 2 * (‖s‖ / R) ^ 2)) ^ 4) ≤ …
    rw [div_pow, ← div_mul, mul_left_comm, mul_assoc, ← exp_nat_mul, ← exp_add, ← exp_add,
      norm_sub_sq_real, inner_smul_right, hx, norm_smul_of_nonneg (by positivity),
      eq_add_of_sub_eq hab]
    --> ⊢ kernelTail (2 / 5 * R) / ‖t‖ ^ 4 * rexp (-(b + 10 / R ^ 2) * ‖s‖ ^ 2 + ↑4 * (x + 5 / 2 * (‖s‖ / R) ^ 2)) ≤ kernelTail (2 / 5 * R) / ‖t‖ ^ 4 * rexp (4 / (b * ‖t‖ ^ 2) + -b * (‖s‖ ^ 2 - 2 * (2 / (b * ‖t‖ ^ 2) * (x * ‖t‖ * ‖t‖)) + (2 / (b * ‖t‖ ^ 2) * ‖t‖) ^ 2))
    exact le_of_eq (by congr 2; /-> ⊢ -(b + 10 / R ^ 2) * ‖s‖ ^ 2 + ↑4 * (x + 5 / 2 * (‖s‖ / R) ^ 2) = 4 / (b * ‖t‖ ^ 2) + … -/ field)
  --> ⊢ ∫ (x : Space), kernelTail (2 / 5 * R) / ‖t‖ ^ 4 * rexp (4 / (b * ‖t‖ ^ 2)) * gaussian b (x - (2 / (b * ‖t‖ ^ 2)) • t) + gaussian (9 / 25 * a) t * fermiKernel 1 (x - t) ^ 2 ≤ …
  · rw [integral_add i₁ i₂, integral_const_mul, integral_const_mul, integral_fermiKernel_sq,
      integral_sub_right_eq_self (gaussian b), integral_gaussian_eq_mass hb, add_mul]
    --> ⊢ … * gaussianMass b + gaussian (9 / 25 * a) t * fermiKernel 1 0 ≤ … * (R / ‖t‖) ^ 4 + … * (R / ‖t‖) ^ 4
    refine add_le_add ?_ ((mul_comm ..).trans_le (hout.le t ht))
    --> ⊢ kernelTail (2 / 5 * R) / ‖t‖ ^ 4 * rexp (4 / (b * ‖t‖ ^ 2)) * gaussianMass b ≤ kernelTail (2 / 5 * R) / R ^ 4 * rexp (4 / (b * R ^ 2)) * gaussianMass b * (R / ‖t‖) ^ 4
    grw [show 4 / (b * ‖t‖ ^ 2) ≤ 4 / (b * R ^ 2) by gcongr]
    --> ⊢ kernelTail (2 / 5 * R) / ‖t‖ ^ 4 * rexp (4 / (b * R ^ 2)) * gaussianMass b ≤ …
    exact le_of_eq (by field)

theorem convFermiSq_comp_sub (g : Space → ℝ) (x t : Space) :
    convFermiSq 1 (fun s => g (s - x)) t = convFermiSq 1 g (t - x) := by
  simp only [convFermiSq, ← integral_sub_right_eq_self (fun s => g s * _) x,
    sub_sub_sub_cancel_right]

namespace GaussianSum

variable (G : GaussianSum)

/-! ### Sums of Gaussians -/

/-- A linear functional of `G`, from its values `F a` on the Gaussians `exp (-a r²)`. -/
noncomputable def total (F : ℝ → ℝ) : ℝ := ∑ i ∈ range G.size, G.height i * F (G.steepness i)

/-- All the Gaussians fall by more than `exp (-c)` within the radius `R`. -/
def FallsBy (c R : ℝ) : Prop := ∀ i < G.size, c < G.steepness i * R ^ 2

theorem eval_eq_total (r : Space) : G.eval r = G.total (gaussian · r) := rfl

theorem total_mono {F F' : ℝ → ℝ} (h : ∀ a > 0, F a ≤ F' a) : G.total F ≤ G.total F' :=
  sum_le_sum fun i hi =>
    have ⟨h₁, h₂⟩ := G.valid i (mem_range.1 hi)
    mul_le_mul_of_nonneg_left (h _ h₂) h₁

theorem total_mul (F : ℝ → ℝ) (c : ℝ) : G.total F * c = G.total fun a => F a * c := by
  simp only [total, sum_mul, mul_assoc]

theorem eval_mem (r : Space) : G.eval r ∈ Set.Icc 0 (G.total fun _ => 1) :=
  ⟨(G.total_mono fun a _ => (gaussian_pos a r).le).trans_eq' (by simp [total]),
    G.total_mono fun _ ha => gaussian_le_one ha.le r⟩

/-- Integrating a sum of Gaussians term by term. -/
theorem integral_total {F : ℝ → Space → ℝ} {I : ℝ → ℝ}
    (h : ∀ a > 0, Integrable (F a) ∧ ∫ t, F a t = I a) :
    Integrable (fun t => G.total (F · t)) ∧ ∫ t, G.total (F · t) = G.total I := by
  choose hi he using fun i hi => h _ (G.valid i (mem_range.1 hi)).2
  --> hi : ∀ i ∈ range G.size, Integrable (F (G.steepness i)) volume
  --> he : ∀ i ∈ range G.size, ∫ (t : Space), F (G.steepness i) t = I (G.steepness i)
  replace hi (i h) := (hi i h).const_mul (G.height i)
  --> hi : ∀ i ∈ range G.size, Integrable (fun x => G.height i * F (G.steepness i) x) volume
  exact ⟨integrable_finsetSum _ hi,
    (integral_finsetSum _ hi).trans (sum_congr rfl fun i h => by rw [integral_const_mul, he i h])⟩

theorem integral_eval_sub (x : Space) :
    Integrable (fun t => G.eval (t - x)) ∧ ∫ t, G.eval (t - x) = G.total gaussianMass :=
  G.integral_total fun a ha => ⟨(integrable_gaussian ha).comp_sub_right x,
    (integral_sub_right_eq_self (gaussian a) x).trans (integral_gaussian_eq_mass ha)⟩

/-- Each pair of Gaussians `a`, `b` gives one of height `φ a b` and steepness `ψ a b`. -/
noncomputable def pairs (φ ψ : ℝ → ℝ → ℝ) (h : ∀ a > 0, ∀ b > 0, 0 ≤ φ a b ∧ 0 < ψ a b) :
    GaussianSum where
  size := G.size * G.size
  height k := G.height (k / G.size) *
    (G.height (k % G.size) * φ (G.steepness (k / G.size)) (G.steepness (k % G.size)))
  steepness k := ψ (G.steepness (k / G.size)) (G.steepness (k % G.size))
  valid k hk :=
    have ⟨h₁, ha⟩ := G.valid _ (Fin.divNat ⟨k, hk⟩).2
    have ⟨h₂, hb⟩ := G.valid _ (Fin.modNat ⟨k, hk⟩).2
    (h _ ha _ hb).imp_left fun h => mul_nonneg h₁ (mul_nonneg h₂ h)

/-- A functional of `pairs` is a double sum. -/
theorem total_pairs {φ ψ h} (F : ℝ → ℝ) :
    (G.pairs φ ψ h).total F = G.total fun a => G.total fun b => φ a b * F (ψ a b) := by
  simp only [total, pairs]
  --> ⊢ ∑ i ∈ range (G.size * G.size), G.height (i / G.size) * (G.height (i % G.size) * φ (G.steepness (i / G.size)) (G.steepness (i % G.size))) * F (ψ (G.steepness (i / G.size)) (G.steepness (i % G.size))) = ∑ x ∈ range G.size, G.height x * ∑ x_1 ∈ range G.size, G.height x_1 * (φ (G.steepness x) (G.steepness x_1) * F (ψ (G.steepness x) (G.steepness x_1)))
  simp only [sum_range, mul_sum, mul_assoc, ← Fintype.sum_prod_type']
  --> ⊢ ∑ i, G.height (↑i / G.size) * (G.height (↑i % G.size) * (φ (G.steepness (↑i / G.size)) (G.steepness (↑i % G.size)) * F (ψ (G.steepness (↑i / G.size)) (G.steepness (↑i % G.size))))) = ∑ x, G.height ↑x.1 * (G.height ↑x.2 * (φ (G.steepness ↑x.1) (G.steepness ↑x.2) * F (ψ (G.steepness ↑x.1) (G.steepness ↑x.2))))
  exact Fintype.sum_equiv finProdFinEquiv.symm _ _ fun _ => rfl

/-- The square of `G`. -/
noncomputable def square : GaussianSum :=
  G.pairs (fun _ _ => 1) (· + ·) fun _ ha _ hb => ⟨zero_le_one, add_pos ha hb⟩

/-- The convolution of `G` with itself. -/
noncomputable def correlation : GaussianSum :=
  G.pairs (fun a b => gaussianMass (a + b)) (fun a b => a * b / (a + b)) fun _ ha _ hb =>
    ⟨(gaussianMass_pos (add_pos ha hb)).le, by positivity⟩

theorem eval_mul_eval (x y : Space) :
    G.eval x * G.eval y = G.total fun a => G.total fun b => gaussian a x * gaussian b y := by
  simp only [eval_eq_total, total_mul, mul_comm (gaussian _ x)]

theorem eval_square (r : Space) : G.square.eval r = G.eval r ^ 2 := by
  rw [sq, eval_mul_eval]
  --> ⊢ G.square.eval r = G.total fun a => G.total fun b => gaussian a r * gaussian b r
  simp only [eval_eq_total, square, total_pairs, one_mul, gaussian_add]

/-- The overlap of two translates of `G`. -/
theorem integral_eval_mul (x y : Space) :
    Integrable (fun t => G.eval (t - x) * G.eval (t - y)) ∧
    ∫ t, G.eval (t - x) * G.eval (t - y) = G.correlation.eval (x - y) := by
  simp only [eval_mul_eval]
  --> ⊢ Integrable (fun t => G.total fun a => G.total fun b => gaussian a (t - x) * gaussian b (t - y)) volume ∧ (∫ (t : Space), G.total fun a => G.total fun b => gaussian a (t - x) * gaussian b (t - y)) = G.correlation.eval (x - y)
  rw [eval_eq_total, correlation, total_pairs]
  --> ⊢ … ∧ … = G.total fun a => G.total fun b => gaussianMass (a + b) * gaussian (a * b / (a + b)) (x - y)
  refine G.integral_total fun a ha => G.integral_total fun b hb =>
    (and_iff_right_of_imp fun h => .of_integral_ne_zero
      (h.trans_ne (mul_pos (gaussianMass_pos (add_pos ha hb)) (gaussian_pos ..)).ne')).2 ?_
  --> a : ℝ;  ha : a > 0;  b : ℝ;  hb : b > 0  ⊢ ∫ (t : Space), … = …
  rw [← integral_add_right_eq_self _ x, mul_comm, ← integral_gaussian_mul_gaussian (add_pos ha hb)]
  --> ⊢ ∫ (x_1 : Space), gaussian a (x_1 + x - x) * gaussian b (x_1 + x - y) ∂volume = ∫ (x_1 : Space), gaussian a x_1 * gaussian b (x_1 + (x - y))
  simp only [add_sub_assoc, sub_self, add_zero]

variable {G}

/-- The tails of a sum of Gaussians, and of its convolution with `P²`. -/
theorem FallsBy.decays (h : G.FallsBy 10 R) (hR : 0 < R) :
    Decays R (G.total fun a => exp (-a * R ^ 2)) G.eval ∧
    Decays R (G.total (spreadTail R)) (convFermiSq 1 G.eval) := by
  refine ⟨.sum fun i hi => (decays_gaussian hR (by linarith [h i hi])).const_mul (G.valid i hi).1,
    (Decays.sum fun i hi =>
      (decays_convFermiSq_gaussian hR (h i hi)).const_mul (G.valid i hi).1).of_le fun t => ?_⟩
  --> t : Space
  --> ⊢ convFermiSq 1 G.eval t ≤ ∑ i ∈ range G.size, G.height i * convFermiSq 1 (gaussian (G.steepness i)) t
  simp only [convFermiSq, eval_eq_total, total_mul]
  --> ⊢ (∫ (s : Space), G.total fun a => gaussian a s * fermiKernel 1 (s - t) ^ 2) ≤ ∑ i ∈ range G.size, G.height i * ∫ (s : Space), gaussian (G.steepness i) s * fermiKernel 1 (s - t) ^ 2
  exact (G.integral_total fun a ha => ⟨integrable_spread (integrable_gaussian ha) t, rfl⟩).2.le

theorem FallsBy.square (h : G.FallsBy 20 R) : G.square.FallsBy 20 R := fun k hk =>
  ((add_lt_add (h _ (Fin.divNat ⟨k, hk⟩).2) (h _ (Fin.modNat ⟨k, hk⟩).2)).trans_eq
    (add_mul ..).symm).trans' (by norm_num)

theorem FallsBy.correlation (h : G.FallsBy 20 R) : G.correlation.FallsBy 10 R := fun k hk => by
  --> ⊢ 10 < G.correlation.steepness k * R ^ 2
  have hi : k / G.size < G.size := (Fin.divNat ⟨k, hk⟩).2
  have hj : k % G.size < G.size := (Fin.modNat ⟨k, hk⟩).2
  refine ((lt_div_iff₀ (add_pos (G.valid _ hi).2 (G.valid _ hj).2)).2 ?_).trans_eq
    (div_mul_eq_mul_div ..).symm
  --> ⊢ 10 * (G.steepness (k / G.size) + G.steepness (k % G.size)) < G.steepness (k / G.size) * G.steepness (k % G.size) * R ^ 2
  linarith [mul_lt_mul_of_pos_left (h _ hi) (G.valid _ hj).2,
    mul_lt_mul_of_pos_left (h _ hj) (G.valid _ hi).2]

/-- Two functions below distant copies of `G` meet weakly, both directly and through `P²`. -/
theorem FallsBy.coupling {𝕜 : Type*} [RCLike 𝕜] {f g : Space → 𝕜} {x y : Space}
    (h : G.FallsBy 20 R) (hR : 0 < R) (hxy : R ≤ ‖x - y‖) (hf : ∀ t, ‖f t‖ ≤ G.eval (t - x))
    (hg : ∀ t, ‖g t‖ ≤ G.eval (t - y)) :
    ‖∫ t, g t * f t‖ ≤ (G.correlation.total fun a => exp (-a * R ^ 2)) * (R / ‖x - y‖) ^ 4 ∧
    ‖∫ t, f t * ∫ s, g s * (fermiKernel 1 (s - t) : 𝕜) ^ 2‖ ≤
      G.correlation.total (spreadTail R) * (R / ‖x - y‖) ^ 4 := by
  obtain ⟨h₁, h₂⟩ := h.correlation.decays hR
  --> h₁ : Decays R (G.correlation.total fun a => rexp (-a * R ^ 2)) G.correlation.eval
  --> h₂ : Decays R (G.correlation.total (spreadTail R)) (convFermiSq 1 G.correlation.eval)
  grw [← h₁.le _ hxy, ← h₂.le _ hxy, ← (G.integral_eval_mul x y).2]
  --> ⊢ ‖∫ (t : Space), g t * f t‖ ≤ ∫ (t : Space), G.eval (t - x) * G.eval (t - y) ∧ … ≤ convFermiSq 1 G.correlation.eval (x - y)
  refine ⟨norm_integral_le_of_norm_le (G.integral_eval_mul x y).1
    (.of_forall fun t => mul_comm (f t) _ ▸ norm_mul_le_of_le (hf t) (hg t)), ?_⟩
  --> ⊢ ‖∫ (t : Space), f t * ∫ (s : Space), g s * ↑(fermiKernel 1 (s - t)) ^ 2‖ ≤ convFermiSq 1 G.correlation.eval (x - y)
  have hi := ((G.integral_eval_sub x).1.mul_prod (integrable_fermiKernel_sq 1)).mul_bdd
    (g := fun p => G.eval (p.1 - (y - p.2))) (by unfold eval; /-> ⊢ AEStronglyMeasurable (fun p => ∑ i ∈ range G.size, G.height i * rexp (-G.steepness i * ‖p.1 - (y - p.2)‖ ^ 2)) (volume.prod volume) -/ fun_prop)
    (.of_forall fun _ => (norm_of_nonneg (G.eval_mem _).1).trans_le (G.eval_mem _).2)
  --> hi : Integrable (fun x_1 => G.eval (x_1.1 - x) * fermiKernel 1 x_1.2 ^ 2 * G.eval (x_1.1 - (y - x_1.2))) (volume.prod volume)
  refine (norm_integral_le_of_norm_le hi.integral_prod_left (.of_forall fun t =>
    (norm_mul_le_of_le
      (hf t) (norm_integral_le_convFermiSq (G.integral_eval_sub y).1 hg t)).trans_eq ?_)).trans_eq
    ((integral_integral_swap hi).trans ?_)
  --> t : Space
  --> ⊢ G.eval (t - x) * convFermiSq 1 (fun t => G.eval (t - y)) t = ∫ (y_1 : Space), G.eval ((t, y_1).1 - x) * fermiKernel 1 (t, y_1).2 ^ 2 * G.eval ((t, y_1).1 - (y - (t, y_1).2))
  · rw [convFermiSq, ← integral_add_left_eq_self _ t, ← integral_const_mul]
    --> ⊢ ∫ (a : Space), G.eval (t - x) * (G.eval (t + a - y) * fermiKernel 1 (t + a - t) ^ 2) ∂volume = …
    simp only [add_sub_cancel_left, sub_sub_eq_add_sub, mul_assoc, mul_comm (_ ^ 2)]
  --> ⊢ ∫ (y_1 : Space) (x_1 : Space), G.eval ((x_1, y_1).1 - x) * fermiKernel 1 (x_1, y_1).2 ^ 2 * G.eval ((x_1, y_1).1 - (y - (x_1, y_1).2)) = …
  · simp only [mul_right_comm _ (_ ^ 2), integral_mul_const, (G.integral_eval_mul _ _).2,
      convFermiSq]
    --> ⊢ ∫ (y_1 : Space), G.correlation.eval (x - (y - y_1)) * fermiKernel 1 y_1 ^ 2 = ∫ (s : Space), G.correlation.eval s * fermiKernel 1 (s - (x - y)) ^ 2
    rw [eq_comm, ← integral_add_left_eq_self _ (x - y)]
    --> ⊢ ∫ (x_1 : Space), G.correlation.eval (x - y + x_1) * fermiKernel 1 (x - y + x_1 - (x - y)) ^ 2 ∂volume = …
    simp only [add_sub_cancel_left, ← sub_add x]

/-- The five bounds of `AreDistant`, for kicks below copies of `G` at least `R` apart. -/
theorem FallsBy.areDistant {u v : Space → ℂ} {x y : Space} {z : ℝ} (h : G.FallsBy 20 R) (hR : 0 < R)
    (hxy : R ≤ ‖x - y‖) (hu : IsWeakKick 1 u) (hv : IsWeakKick 1 v)
    (huv : IsWeakKick 1 fun t => u t * v t) (hz : 0 < z ∧ z ≤ ‖seaDet 1 u‖ ∧ z ≤ ‖seaDet 1 v‖)
    (hx : ∀ t, ‖u t - 1‖ ≤ G.eval (t - x)) (hy : ∀ t, ‖v t - 1‖ ≤ G.eval (t - y)) :
    let contact (G : GaussianSum) :=
      (G.correlation.total fun a => exp (-a * R ^ 2)) * fermiKernel 1 0
    AreDistant 1 u v z √(G.square.total gaussianMass * fermiKernel 1 0)
      (√(G.square.correlation.total (spreadTail R)) * (R / ‖x - y‖) ^ 2)
      (√(contact G.square) * (R / ‖x - y‖) ^ 2)
      ((contact G + G.correlation.total (spreadTail R)) * (R / ‖x - y‖) ^ 2) := by
  intro contact
  --> contact : GaussianSum → ℝ
  --> ⊢ AreDistant 1 u v z (√(G.square.total gaussianMass * fermiKernel 1 0)) (√(G.square.correlation.total (spreadTail R)) * (R / ‖x - y‖) ^ 2) (√(contact G.square) * (R / ‖x - y‖) ^ 2) ((contact G + G.correlation.total (spreadTail R)) * (R / ‖x - y‖) ^ 2)
  have hν := fermiKernel_zero_nonneg (kF := 1)
  --> hν : 0 ≤ fermiKernel 1 0
  have hsq {u : Space → ℂ} {x} (h : ∀ t, ‖u t - 1‖ ≤ G.eval (t - x)) (t) :
      ‖‖u t - 1‖ ^ 2‖ ≤ G.square.eval (t - x) := by grw [eval_square, norm_pow, norm_norm, h t]
  have hs {u} (hu : IsKick u) := isHS_mulOp_fermiProj 1 hu.memLp_sub_one hu.2
  -- Each Hilbert–Schmidt norm is an integral of the kicks against `P(0)` or `P²`.
  --> hs : ∀ {u : Space → ℂ}, IsKick u → IsHS ((mulOp fun x => u x - 1) * fermiProj 1)
  have size {u x} (hu : IsKick u) (h : ∀ t, ‖u t - 1‖ ≤ G.eval (t - x)) :=
    (hs hu).hsLe_sqrt ((hsNorm_mulOp_fermiProj_sq 1 hu.memLp_sub_one hu.2).trans_le
      (mul_le_mul_of_nonneg_right
        ((le_norm_self _).trans ((norm_integral_le_of_norm_le (G.square.integral_eval_sub x).1
          (.of_forall (hsq h))).trans_eq (G.square.integral_eval_sub x).2)) hν))
  --> size : ∀ {u : Space → ℂ} {x : Space}, IsKick u → (∀ (t : Space), ‖u t - 1‖ ≤ G.eval (t - x)) → HSLe ((mulOp fun x => u x - 1) * fermiProj 1) √(G.square.total gaussianMass * fermiKernel 1 0)
  have root (C) : √C * (R / ‖x - y‖) ^ 2 = √(C * (R / ‖x - y‖) ^ 4) := by
    rw [sqrt_mul' _ (by positivity), pow_mul _ 2 2, sqrt_sq (sq_nonneg _)]
  have hyx := norm_sub_rev x y ▸ hxy
  -- The two kicks meet by contact or through `P²`, and both fall at least like `r⁻⁴`.
  --> hyx : R ≤ ‖y - x‖
  obtain ⟨c₁, c₂⟩ := h.square.coupling hR hyx (hsq hy) (hsq hx)
  --> c₁ : ‖∫ (t : Space), ‖u t - 1‖ ^ 2 * ‖v t - 1‖ ^ 2‖ ≤ (G.square.correlation.total fun a => rexp (-a * R ^ 2)) * (R / ‖y - x‖) ^ 4
  --> c₂ : ‖∫ (t : Space), ‖v t - 1‖ ^ 2 * ∫ (s : Space), ‖u s - 1‖ ^ 2 * ↑(fermiKernel 1 (s - t)) ^ 2‖ ≤ G.square.correlation.total (spreadTail R) * (R / ‖y - x‖) ^ 4
  obtain ⟨c₃, c₄⟩ := h.coupling hR hyx hy hx
  --> c₃ : ‖∫ (t : Space), (u t - 1) * (v t - 1)‖ ≤ (G.correlation.total fun a => rexp (-a * R ^ 2)) * (R / ‖y - x‖) ^ 4
  --> c₄ : ‖∫ (t : Space), (v t - 1) * ∫ (s : Space), (u s - 1) * ↑(fermiKernel 1 (s - t)) ^ 2‖ ≤ G.correlation.total (spreadTail R) * (R / ‖y - x‖) ^ 4
  rw [norm_sub_rev y] at c₁ c₂ c₃ c₄
  --> c₁ : … ≤ … * (R / ‖x - y‖) ^ 4;  c₂ : … ≤ … * (R / ‖x - y‖) ^ 4
  --> c₃ : ‖∫ (t : Space), (u t - 1) * (v t - 1)‖ ≤ (G.correlation.total fun a => rexp (-a * R ^ 2)) * (R / ‖x - y‖) ^ 4
  --> c₄ : … ≤ G.correlation.total (spreadTail R) * (R / ‖x - y‖) ^ 4
  rw [root, root]
  --> ⊢ AreDistant 1 u v z … (√(G.square.correlation.total (spreadTail R) * (R / ‖x - y‖) ^ 4)) (√(contact G.square * (R / ‖x - y‖) ^ 4)) …
  have link {u v C} (hu : IsKick u) (hv : IsKick v) (h : ‖_‖ ≤ C) :=
    ((hs hu).mul_right _).hsLe_sqrt
      ((hsNorm_sandwich_sq hu.memLp_sub_one hu.2 hv.memLp_sub_one).trans_le
        ((le_norm_self _).trans h))
  --> link : ∀ {u v : Space → ℂ} {C : ℝ}, IsKick u → IsKick v → ‖∫ (t : Space), ‖u t - 1‖ ^ 2 * ∫ (s : Space), ‖v s - 1‖ ^ 2 * fermiKernel 1 (s - t) ^ 2‖ ≤ C → HSLe ((mulOp fun x => u x - 1) * fermiProj 1 * mulOp fun x => v x - 1) √C
  have hu' := hu.memLp_sub_one
  --> hu' : MemLp (fun x => u x - 1) ⊤ volume
  have hv' := hv.memLp_sub_one
  -- Now collect the bounds.
  --> hv' : MemLp (fun x => v x - 1) ⊤ volume
  refine ⟨hu, hv, huv, hz, ⟨size hu.1 hx, size hv.1 hy⟩,
    ⟨link hu.1 hv.1 (h.square.coupling hR hxy (hsq hx) (hsq hy)).2, link hv.1 hu.1 c₂⟩,
    IsHS.hsLe_sqrt (by rw [mul_assoc]; exact (hs hv.1).mul_left _) ?_, ?_⟩
  --> ⊢ hsNorm (((mulOp fun x => u x - 1) * mulOp fun x => v x - 1) * fermiProj 1) ^ 2 ≤ contact G.square * (R / ‖x - y‖) ^ 4
  · rw [← mulOp_mul hu' hv',
      hsNorm_mulOp_fermiProj_sq 1 (hu'.fun_mul hv') (hv.1.2.mul_of_top_right hu'), mul_right_comm]
    --> ⊢ (∫ (x : Space), ‖(u x - 1) * (v x - 1)‖ ^ 2) * fermiKernel 1 0 ≤ (G.square.correlation.total fun a => rexp (-a * R ^ 2)) * (R / ‖x - y‖) ^ 4 * fermiKernel 1 0
    simp only [norm_mul, mul_pow]
    --> ⊢ (∫ (x : Space), ‖u x - 1‖ ^ 2 * ‖v x - 1‖ ^ 2) * fermiKernel 1 0 ≤ …
    exact mul_le_mul_of_nonneg_right ((le_norm_self _).trans c₁) hν
  --> ⊢ ‖hsInner (excitation 1 fun x => (starRingEnd ℂ) (u x)) (excitation 1 v)‖ ≤ … * (R / ‖x - y‖) ^ 2
  · rw [← excitation_sub_one 1 hu.conjugate.memLp, ← excitation_sub_one 1 hv.memLp,
      hsInner_excitation 1 hu.conjugate.memLp_sub_one hu.conjugate.2 hv' hv.1.2]
    --> ⊢ ‖(∫ (x : Space), (starRingEnd ℂ) ((starRingEnd ℂ) (u x) - 1) * (v x - 1)) * ↑(fermiKernel 1 0) - ∫ (x : Space), (v x - 1) * ∫ (y : Space), (starRingEnd ℂ) ((starRingEnd ℂ) (u y) - 1) * ↑(fermiKernel 1 (y - x)) ^ 2‖ ≤ …
    simp only [map_sub, map_one, Complex.conj_conj]
    --> ⊢ ‖(∫ (x : Space), (u x - 1) * (v x - 1)) * ↑(fermiKernel 1 0) - ∫ (x : Space), (v x - 1) * ∫ (y : Space), (u y - 1) * ↑(fermiKernel 1 (y - x)) ^ 2‖ ≤ …
    obtain ⟨⟨h₁, -⟩, h₂, -⟩ := h.correlation.decays hR
    --> h₁ : 0 ≤ G.correlation.total fun a => rexp (-a * R ^ 2);  h₂ : 0 ≤ G.correlation.total (spreadTail R)
    refine (norm_sub_le_of_le (norm_mul_le_of_le c₃ (Complex.norm_of_nonneg hν).le) c₄).trans ?_
    --> ⊢ (G.correlation.total fun a => rexp (-a * R ^ 2)) * (R / ‖x - y‖) ^ 4 * fermiKernel 1 0 + G.correlation.total (spreadTail R) * (R / ‖x - y‖) ^ 4 ≤ …
    rw [mul_right_comm, ← add_mul]
    --> ⊢ (… * fermiKernel 1 0 + G.correlation.total (spreadTail R)) * (R / ‖x - y‖) ^ 4 ≤ …
    exact mul_le_mul_of_nonneg_left
      (pow_le_pow_of_le_one (by positivity) (div_le_one_of_le₀ hxy (norm_nonneg _)) (by norm_num))
      (by positivity)

end GaussianSum

end Jellium.OneSided

end Jellium.Upper.OneSided.Decay

section Jellium.Upper.OneSided.Far

/-!
# Long dipoles

The two ends of a long dipole barely interact. So a model that fits the response to a single centre
fits that to every long dipole, with an error of order `d⁻²`. We also bound the response far from a
dipole. What remains for the computer is a compact range of `d` and `t`.

A *single centre* is a dipole whose second end has the strength 0. The main statements are
`GaussianSum.IsWeak.far` and `GaussianModel.normLe_outer`.
-/

open MeasureTheory Finset Real Jellium.Math Jellium.Kick
open scoped Shortcuts ComplexConjugate

namespace Jellium.OneSided

variable {u : Space → ℂ} {α β R ζ : ℝ} {γ : ℕ → ℝ}

/-- The response is the determinant times the transition density. -/
theorem _root_.Jellium.Kick.IsWeakKick.seaResponse_eq (hu : IsWeakKick 1 u) (t : Space) :
    seaResponse u t = seaDet 1 u * transitionDensity 1 u t :=
  (hu.seaDet_mul_transitionDensity t).symm

@[fun_prop]
theorem continuous_transitionDensity (hu : Continuous u) : Continuous (transitionDensity 1 u) :=
  have he := continuous_fermiVec 1
  (hu.mul (he.inner ((seaInverse 1 u).continuous.comp he))).sub continuous_const

namespace GaussianSum

variable (J : GaussianSum)

/-- The kick of a dipole whose ends have the strengths `α` and `β`. -/
noncomputable def kick (α β : ℝ) (d : Dipole) (t : Space) : ℂ :=
  cis (α * J.eval (t - d.1) - β * J.eval (t - d.2))

/-- The phase never reaches `π / 2`. -/
def IsWeak : Prop := (J.total fun _ => 1) < π / 2

theorem dipoleKick_eq (d : Dipole) : dipoleKick J.eval d = J.kick 1 1 d :=
  funext fun t => by rw [kick, one_mul, one_mul, dipoleKick]

@[fun_prop]
theorem continuous_kick (α β : ℝ) (d : Dipole) : Continuous (J.kick α β d) := by
  unfold kick eval cis
  --> ⊢ Continuous fun t => Complex.exp (↑(α * ∑ i ∈ range J.size, J.height i * rexp (-J.steepness i * ‖t - d.1‖ ^ 2) - β * ∑ i ∈ range J.size, J.height i * rexp (-J.steepness i * ‖t - d.2‖ ^ 2)) * Complex.I)
  fun_prop

theorem norm_kick_sub_one_le (hα : 0 ≤ α) (hβ : 0 ≤ β) (d : Dipole) (t : Space) :
    ‖J.kick α β d t - 1‖ ≤ α * J.eval (t - d.1) + β * J.eval (t - d.2) := by
  grw [kick, norm_cis_sub_one_le, abs_sub, abs_of_nonneg (mul_nonneg hα (J.eval_mem _).1),
    abs_of_nonneg (mul_nonneg hβ (J.eval_mem _).1)]

theorem norm_kick_sub_one_le_add (hβ : β ∈ Set.Icc 0 1) (d : Dipole) (t : Space) :
    ‖J.kick 1 β d t - 1‖ ≤ J.eval (t - d.1) + J.eval (t - d.2) := by
  grw [J.norm_kick_sub_one_le zero_le_one hβ.1, one_mul,
    mul_le_of_le_one_left (J.eval_mem _).1 hβ.2]

variable {J}

/-- A phase below `π / 2` takes no orbital entirely out of the sea. -/
theorem IsWeak.kick (hJ : J.IsWeak) (d : Dipole) (hα : α ∈ Set.Icc 0 1 := by simp)
    (hβ : β ∈ Set.Icc 0 1 := by simp) : IsWeakKick 1 (J.kick α β d) :=
  isWeakKick_cis
    (((J.integral_eval_sub _).1.const_mul α).sub ((J.integral_eval_sub _).1.const_mul β))
    (fun _ => abs_sub_le_of_nonneg_of_le (mul_nonneg hα.1 (J.eval_mem _).1)
      ((mul_le_of_le_one_left (J.eval_mem _).1 hα.2).trans (J.eval_mem _).2)
      (mul_nonneg hβ.1 (J.eval_mem _).1)
      ((mul_le_of_le_one_left (J.eval_mem _).1 hβ.2).trans (J.eval_mem _).2)) hJ

theorem IsWeak.dipole (hJ : J.IsWeak) (d : Dipole) : IsWeakKick 1 (dipoleKick J.eval d) :=
  J.dipoleKick_eq d ▸ hJ.kick d

/-- The overlap is real by symmetry, and positive by continuity. -/
theorem IsWeak.overlap_eq_norm (hJ : J.IsWeak) (d : Space) :
    overlap J.eval d = ‖overlap J.eval d‖ :=
  seaDet_cis_eq_norm 1 ((J.integral_eval_sub _).1.sub' (J.integral_eval_sub _).1) (a := 0)
    (fun t => by simp only [centred, zero_sub, eval, norm_neg, neg_sub, ← neg_add',
      sub_neg_eq_add t, ← sub_eq_add_neg, norm_sub_rev t]) fun s hs => by
        --> ⊢ ‖excitation 1 fun x => cis (s * (J.eval (x - (centred d).1) - J.eval (x - (centred d).2)))‖ < 1
        simp only [mul_sub]
        --> ⊢ ‖excitation 1 fun x => cis (s * J.eval (x - (centred d).1) - s * J.eval (x - (centred d).2))‖ < 1
        exact (sq_lt_one_iff₀ (norm_nonneg _)).1 (hJ.kick (centred d) hs hs).norm_lt

end GaussianSum

namespace GaussianModel

variable (M : GaussianModel) (J : GaussianSum)

/-! ### The model -/

/-- The model with the factors `γ` on its terms, and `β` on their mirror images. -/
noncomputable def weighted (γ : ℕ → ℝ) (β : ℝ) (d : Dipole) (t : Space) : ℂ :=
  ∑ i ∈ range M.size, γ i * (M.coeff i * (gaussian (M.a i) (t - d.1) * gaussian (M.b i) (t - d.2)) +
    β * conj (M.coeff i) * (gaussian (M.a i) (t - d.2) * gaussian (M.b i) (t - d.1)))

/-- The factors that select the terms which survive for long dipoles. -/
noncomputable def survives (i : ℕ) : ℝ := if M.b i + M.c i ≤ 0 then 1 else 0

theorem eval_eq_weighted (d t : Space) :
    M.eval d t = M.weighted (fun i => gaussian (M.c i) d) 1 (centred d) t :=
  sum_congr rfl fun i _ => by simp only [triangleGaussian, gaussian]; push_cast; ring

@[fun_prop]
theorem continuous_weighted (γ : ℕ → ℝ) (β : ℝ) (d : Dipole) : Continuous (M.weighted γ β d) := by
  unfold weighted gaussian
  --> ⊢ Continuous fun t => ∑ i ∈ range M.size, ↑(γ i) * (M.coeff i * (↑(rexp (-M.a i * ‖t - d.1‖ ^ 2)) * ↑(rexp (-M.b i * ‖t - d.2‖ ^ 2))) + ↑β * (starRingEnd ℂ) (M.coeff i) * (↑(rexp (-M.a i * ‖t - d.2‖ ^ 2)) * ↑(rexp (-M.b i * ‖t - d.1‖ ^ 2))))
  fun_prop

/-- A bound on the misfit outside the radius `R`, if both centres are within `ζ` of the origin. -/
noncomputable def outerError (R ζ : ℝ) : ℝ :=
  √((2 * (fermiKernel 1 0 * (J.total fun a => exp (-a * (R - ζ) ^ 2)) +
    3 * J.total (spreadTail (R - ζ)) +
    ∑ i ∈ range M.size, ‖M.coeff i‖ * exp (-M.a i * (R - ζ) ^ 2))) ^ 2 * (4 * π * R ^ 3 / 5))

/-- The norm, at the length `R`, of the terms that don't survive. -/
noncomputable def fadingError (R : ℝ) : ℝ :=
  ∑ i ∈ range M.size,
    if M.b i + M.c i ≤ 0 then 0 else
      2 * (‖M.coeff i‖ * exp (-(M.a i * M.b i / (M.a i + M.b i) + M.c i) * R ^ 2) *
        √(gaussianMass (2 * (M.a i + M.b i))))

variable {J}

/-- Far from the dipole, both the transition density and its model are small. -/
theorem normLe_outer {κ : ℂ} {d : Dipole} (hJ : J.IsWeak) (hR : ζ < R) (hJR : J.FallsBy 10 (R - ζ))
    (hM : ∀ i < M.size, 2 ≤ M.a i * (R - ζ) ^ 2) (hβ : β ∈ Set.Icc 0 1)
    (hγ : ∀ i < M.size, |γ i| ≤ 1) (h₁ : ‖d.1‖ ≤ ζ) (h₂ : ‖d.2‖ ≤ ζ)
    (hκ : ‖κ‖ ≤ ‖seaDet 1 (J.kick 1 β d)‖) :
    NormLe (volume.restrict (Metric.ball 0 R)ᶜ)
      (fun t => κ * transitionDensity 1 (J.kick 1 β d) t - M.weighted γ β d t)
      (M.outerError J R ζ) := by
  obtain ⟨d₁, d₂⟩ := hJR.decays (sub_pos.2 hR)
  --> d₁ : Decays (R - ζ) (J.total fun a => rexp (-a * (R - ζ) ^ 2)) J.eval
  --> d₂ : Decays (R - ζ) (J.total (spreadTail (R - ζ))) (convFermiSq 1 J.eval)
  have h := ((d₁.const_mul (fermiKernel_zero_nonneg (kF := 1))).add
    (d₂.const_mul zero_le_three)).add (.sum fun i hi =>
      (decays_gaussian (sub_pos.2 hR) (hM i hi)).const_mul (norm_nonneg (M.coeff i)))
  --> h : Decays (R - ζ) ((fermiKernel 1 0 * J.total fun a => rexp (-a * (R - ζ) ^ 2)) + 3 * J.total (spreadTail (R - ζ)) + ∑ i ∈ range M.size, ‖M.coeff i‖ * rexp (-M.a i * (R - ζ) ^ 2)) fun t => fermiKernel 1 0 * J.eval t + 3 * convFermiSq 1 J.eval t + ∑ i ∈ range M.size, ‖M.coeff i‖ * gaussian (M.a i) t
  rw [outerError, two_mul]
  --> ⊢ NormLe … … √(((fermiKernel 1 0 * J.total fun a => rexp (-a * (R - ζ) ^ 2)) + 3 * J.total (spreadTail (R - ζ)) + ∑ i ∈ range M.size, ‖M.coeff i‖ * rexp (-M.a i * (R - ζ) ^ 2) + ((fermiKernel 1 0 * J.total fun a => rexp (-a * (R - ζ) ^ 2)) + 3 * J.total (spreadTail (R - ζ)) + ∑ i ∈ range M.size, ‖M.coeff i‖ * rexp (-M.a i * (R - ζ) ^ 2))) ^ 2 * (4 * π * R ^ 3 / 5))
  refine (((h.comp_sub hR h₁).add (h.comp_sub hR h₂)).of_le fun t => ?_).normLe
    (by linarith [norm_nonneg d.1]) (by fun_prop)
  --> t : Space
  --> ⊢ ‖…‖ ≤ fermiKernel 1 0 * J.eval (t - d.1) + 3 * convFermiSq 1 J.eval (t - d.1) + ∑ i ∈ range M.size, ‖M.coeff i‖ * gaussian (M.a i) (t - d.1) + (fermiKernel 1 0 * J.eval (t - d.2) + 3 * convFermiSq 1 J.eval (t - d.2) + ∑ i ∈ range M.size, ‖M.coeff i‖ * gaussian (M.a i) (t - d.2))
  have hi (x) := (J.integral_eval_sub x).1
  --> hi : ∀ (x : Space), Integrable (fun t => J.eval (t - x)) volume
  have hρ := (hJ.kick d (hβ := hβ) (α := 1)).norm_mul_transitionDensity_le
    ((hi d.1).fun_add (hi d.2)) (J.norm_kick_sub_one_le_add hβ d) t
  --> hρ : ‖seaDet 1 (J.kick 1 β d) * transitionDensity 1 (J.kick 1 β d) t‖ ≤ fermiKernel 1 0 * (J.eval (t - d.1) + J.eval (t - d.2)) + 3 * convFermiSq 1 (fun i => J.eval (i - d.1) + J.eval (i - d.2)) t
  simp only [convFermiSq, add_mul,
    integral_add (integrable_spread (hi _) t) (integrable_spread (hi _) t)] at hρ
  --> hρ : … ≤ … + 3 * ((∫ (a : Space), J.eval (a - d.1) * fermiKernel 1 (a - t) ^ 2) + ∫ (a : Space), J.eval (a - d.2) * fermiKernel 1 (a - t) ^ 2)
  grw [← convFermiSq, ← convFermiSq, convFermiSq_comp_sub, convFermiSq_comp_sub, norm_mul,
    ← hκ, ← norm_mul] at hρ
  --> hρ : ‖κ * …‖ ≤ … + 3 * (convFermiSq 1 J.eval (t - d.1) + convFermiSq 1 J.eval (t - d.2))
  have hm : ‖M.weighted γ β d t‖ ≤ ∑ i ∈ range M.size,
      (‖M.coeff i‖ * gaussian (M.a i) (t - d.1) + ‖M.coeff i‖ * gaussian (M.a i) (t - d.2)) :=
    norm_sum_le_of_le _ fun i hi => by
      --> i : ℕ;  hi : i ∈ range M.size
      --> ⊢ ‖↑(γ i) * (M.coeff i * (↑(gaussian (M.a i) (t - d.1)) * ↑(gaussian (M.b i) (t - d.2))) + ↑β * (starRingEnd ℂ) (M.coeff i) * (↑(gaussian (M.a i) (t - d.2)) * ↑(gaussian (M.b i) (t - d.1))))‖ ≤ … + …
      rw [mem_range] at hi
      --> hi : i < M.size
      have hb (x) := (norm_gaussian _ x).trans_le (gaussian_le_one (M.valid i hi).2.1 x)
      --> hb : ∀ (x : Space), ‖↑(gaussian (M.b i) x)‖ ≤ 1
      grw [norm_mul, norm_add_le, Complex.norm_real, norm_eq_abs, hγ i hi]
      --> ⊢ 1 * (‖…‖ + ‖…‖) ≤ …
      simp only [norm_mul]
      --> ⊢ 1 * (‖M.coeff i‖ * (‖↑(gaussian (M.a i) (t - d.1))‖ * ‖↑(gaussian (M.b i) (t - d.2))‖) + ‖↑β‖ * ‖(starRingEnd ℂ) (M.coeff i)‖ * (‖↑(gaussian (M.a i) (t - d.2))‖ * ‖↑(gaussian (M.b i) (t - d.1))‖)) ≤ …
      grw [hb, hb, (Complex.norm_of_nonneg hβ.1).trans_le hβ.2]
      --> ⊢ 1 * (‖M.coeff i‖ * (‖↑(gaussian (M.a i) (t - d.1))‖ * 1) + 1 * ‖(starRingEnd ℂ) (M.coeff i)‖ * (‖↑(gaussian (M.a i) (t - d.2))‖ * 1)) ≤ …
      simp only [norm_gaussian, one_mul, mul_one, Complex.norm_conj, le_rfl]
  exact (norm_sub_le_of_le hρ hm).trans_eq (by rw [sum_add_distrib]; /-> ⊢ fermiKernel 1 0 * (J.eval (t - d.1) + J.eval (t - d.2)) + 3 * (convFermiSq 1 J.eval (t - d.1) + convFermiSq 1 J.eval (t - d.2)) + (∑ x ∈ range M.size, ‖M.coeff x‖ * gaussian (M.a x) (t - d.1) + ∑ x ∈ range M.size, ‖M.coeff x‖ * gaussian (M.a x) (t - d.2)) = … -/ ring)

/-- For a long dipole the model is nearly a sum over the two ends, since its other terms fade. -/
theorem normLe_fading {x y : Space} (hR : 0 < R) (h : R ≤ ‖x - y‖) :
    NormLe volume (fun t => M.weighted (fun i => gaussian (M.c i) (x - y)) 1 (x, y) t -
        (M.weighted M.survives 0 0 (t - x) + conj (M.weighted M.survives 0 0 (t - y))))
      (M.fadingError R) := by
  simp only [weighted, map_sum, ← sum_add_distrib, ← sum_sub_distrib, survives]
  refine .sum fun i hi => ?_
  --> i : ℕ;  hi : i ∈ range M.size  ⊢ (long)
  obtain ⟨ha, hb, hc⟩ := M.valid i (mem_range.1 hi)
  --> ha : 0 < M.a i;  hb : 0 ≤ M.b i;  hc : 0 ≤ M.c i  ⊢ (long)
  split_ifs with h₀
  --> h₀ : M.b i + M.c i ≤ 0  ⊢ (long)
  · obtain ⟨hb, hc⟩ : M.b i = 0 ∧ M.c i = 0 := by constructor <;> linarith
    exact .congr (f := 0) ⟨.zero, by simp⟩ (by simp [hb, hc, gaussian_zero])
  --> h₀ : ¬M.b i + M.c i ≤ 0  ⊢ (long)
  generalize M.a i = a, M.b i = b, M.c i = c at *
  --> a b c : ℝ;  ha : 0 < a;  hb : 0 ≤ b;  hc : 0 ≤ c;  h₀ : ¬b + c ≤ 0  ⊢ (long)
  have hs : 0 < 2 * (a + b) := by positivity
  -- A product of Gaussians at the two ends is one Gaussian, with a factor that decays with the
  -- length.
  have key (C : ℂ) (x y : Space) (h : R ≤ ‖x - y‖) : NormLe volume
      (fun t => C * gaussian c (x - y) * (gaussian a (t - x) * gaussian b (t - y) : ℝ))
      (‖C‖ * exp (-(a * b / (a + b) + c) * R ^ 2) * √(gaussianMass (2 * (a + b)))) := by
    refine (((NormLe.of_sq_le (f := (gaussian (a + b) ·))
      (by unfold gaussian; fun_prop) (integrable_gaussian hs)
      (.of_forall fun t => by rw [norm_gaussian, sq, ← gaussian_add, two_mul])
      (integral_gaussian_eq_mass hs).le).comp_sub (x - (b / (a + b)) • (x - y))).const_mul
      (c := C * gaussian (a * b / (a + b) + c) (x - y)) ?_).congr fun t => ?_
    --> ⊢ ‖C * ↑(gaussian (a * b / (a + b) + c) (x - y))‖ ≤ ‖C‖ * rexp (-(a * b / (a + b) + c) * R ^ 2)
    · grw [norm_mul, norm_gaussian, gaussian, neg_mul, neg_mul, h]
    --> t : Space
    --> ⊢ C * ↑(gaussian (a * b / (a + b) + c) (x - y)) * ↑(gaussian (a + b) (t - (x - (b / (a + b)) • (x - y)))) = …
    · rw [← sub_add_sub_cancel t x y, gaussian_mul_gaussian (by positivity), gaussian_add,
        sub_add t]
      --> ⊢ C * ↑(gaussian (a * b / (a + b)) (x - y) * gaussian c (x - y)) * … = C * ↑(gaussian c (x - y)) * ↑(gaussian (a * b / (a + b)) (x - y) * gaussian (a + b) (t - (x - (b / (a + b)) • (x - y))))
      push_cast
      --> ⊢ C * (↑(gaussian (a * b / (a + b)) (x - y)) * ↑(gaussian c (x - y))) * … = C * ↑(gaussian c (x - y)) * (↑(gaussian (a * b / (a + b)) (x - y)) * ↑(gaussian (a + b) (t - (x - (b / (a + b)) • (x - y)))))
      ring
  refine (((key (M.coeff i) x y h).add (key (conj (M.coeff i)) y x (norm_sub_rev x y ▸ h))).mono
    (by rw [Complex.norm_conj, ← two_mul])).congr fun t => ?_
  --> t : Space  ⊢ (long)
  simp only [← neg_sub x y, gaussian_neg, Complex.ofReal_zero, zero_mul, map_zero,
    Complex.ofReal_mul, Complex.ofReal_one]
  --> ⊢ M.coeff i * ↑(gaussian c (x - y)) * (↑(gaussian a (t - x)) * ↑(gaussian b (t - y))) + (starRingEnd ℂ) (M.coeff i) * ↑(gaussian c (x - y)) * (↑(gaussian a (t - y)) * ↑(gaussian b (t - x))) = ↑(gaussian c (x - y)) * (M.coeff i * (↑(gaussian a (t - x)) * ↑(gaussian b (t - y))) + 1 * (starRingEnd ℂ) (M.coeff i) * (↑(gaussian a (t - y)) * ↑(gaussian b (t - x)))) - (0 + 0)
  ring

end GaussianModel

namespace GaussianSum

variable (J : GaussianSum) (R z : ℝ)

/-! ### The two ends -/

/-- The direct overlap of two copies of `J` at the distance `R`. -/
noncomputable def contact : ℝ := (J.correlation.total fun a => exp (-a * R ^ 2)) * fermiKernel 1 0

/-- The coupling between the ends of a dipole of length `R`, in the Hilbert-Schmidt norm. -/
noncomputable def link : ℝ := √(J.square.correlation.total (spreadTail R)) + √(J.square.contact R)

/-- The effect of the `link` on the determinant, if each end alone gives at least `z`. -/
noncomputable def detLink : ℝ :=
  J.contact R + J.correlation.total (spreadTail R) +
    J.link R / z ^ 2 * (2 * √(J.square.total gaussianMass * fermiKernel 1 0) + 1 / 10)

variable {J R z}

/-- **Long dipoles from a single centre**, whose determinant has a modulus between `z` and `z'`, and
whose misfit is at most `e`. -/
theorem IsWeak.far (hJ : J.IsWeak) (M : GaussianModel) {z' e : ℝ} {d : Space} (hR : 0 < R)
    (hJR : J.FallsBy 20 R) (h₀ : 0 < z) (hz : ‖seaDet 1 (J.kick 1 0 0)‖ ∈ Set.Icc z z')
    (he : NormLe volume
      (fun t => (z ^ 2 : ℝ) * transitionDensity 1 (J.kick 1 0 0) t - M.weighted M.survives 0 0 t) e)
    (h₁ : J.link R / z ^ 2 ≤ 1 / 10) (h₂ : J.detLink R z ≤ 1 / 10) (hd : R ≤ ‖d‖) :
    z ^ 2 - 11 / 10 * J.detLink R z ≤ ‖overlap J.eval d‖ ∧
    NormLe volume (fun t => response J.eval d t - M.eval d t)
      (2 * (e + (z' ^ 2 - z ^ 2) * amplitudeBound z * √(fermiKernel 1 0)) + M.fadingError R +
        2 * ((1 + amplitudeBound z) * J.link R + 11 / 10 * J.detLink R z * amplitudeBound z) *
          √(fermiKernel 1 0) * (R / ‖d‖) ^ 2) := by
  have hxy : (centred d).1 - (centred d).2 = d := by simp only [centred]; /-> ⊢ 2⁻¹ • d - -(2⁻¹ • d) = d -/ module
  have hy₀ : 0 < (R / ‖d‖) ^ 2 := pow_pos (div_pos hR (hR.trans_le hd)) 2
  have hy : (R / ‖d‖) ^ 2 ≤ 1 := pow_le_one₀ (by positivity) (div_le_one_of_le₀ hd (norm_nonneg d))
  simp only [overlap, response, M.eval_eq_weighted]
  --> ⊢ z ^ 2 - 11 / 10 * J.detLink R z ≤ ‖seaDet 1 (dipoleKick J.eval (centred d))‖ ∧ NormLe volume (fun t => seaResponse (dipoleKick J.eval (centred d)) t - M.weighted (fun i => gaussian (M.c i) d) 1 (centred d) t) …
  generalize centred d = p at hxy
  --> p : Dipole;  hxy : p.1 - p.2 = d
  --> ⊢ z ^ 2 - 11 / 10 * J.detLink R z ≤ ‖seaDet 1 (dipoleKick J.eval p)‖ ∧ NormLe volume (fun t => seaResponse (dipoleKick J.eval p) t - M.weighted (fun i => gaussian (M.c i) d) 1 p t) …
  subst hxy
  --> hd : R ≤ ‖p.1 - p.2‖;  hy₀ : 0 < (R / ‖p.1 - p.2‖) ^ 2;  hy : (R / ‖p.1 - p.2‖) ^ 2 ≤ 1
  --> ⊢ … ∧ NormLe volume (fun t => seaResponse (dipoleKick J.eval p) t - M.weighted (fun i => gaussian (M.c i) (p.1 - p.2)) 1 p t) (… + … * (R / ‖p.1 - p.2‖) ^ 2)
  have hs : IsWeakKick 1 (J.kick 1 0 0) := hJ.kick 0
  have hu : IsWeakKick 1 (J.kick 1 0 p) := hJ.kick p
  have hv : IsWeakKick 1 (J.kick 0 1 p) := hJ.kick p
  have huv : dipoleKick J.eval p = fun t => J.kick 1 0 p t * J.kick 0 1 p t :=
    funext fun t => by simp [GaussianSum.kick, dipoleKick, ← cis_add, sub_eq_add_neg]
  -- Each end is a translate of the single centre, or of its conjugate.
  have shift {u v x} (hu : IsKick u) (hv : IsWeakKick 1 v) (h : ∀ t, v t = u (t - x)) :
      seaDet 1 v = seaDet 1 u ∧
      ∀ t, transitionDensity 1 v t = seaResponse u (t - x) / seaDet 1 u := by
    have h₁ := hu.seaDet_motion 1 (.refl ℝ _) (-x)
    --> h₁ : (seaDet 1 fun z => u (-x + (LinearIsometryEquiv.refl ℝ Space) z)) = seaDet 1 u
    have h₂ := hu.seaResponse_motion (.refl ℝ _) (-x)
    --> h₂ : ∀ (t : Space), seaResponse (fun z => u (-x + (LinearIsometryEquiv.refl ℝ Space) z)) t = seaResponse u (-x + (LinearIsometryEquiv.refl ℝ Space) t)
    simp only [LinearIsometryEquiv.coe_refl, id, neg_add_eq_sub, ← h] at h₁ h₂
    --> h₁ : (seaDet 1 fun z => v z) = seaDet 1 u
    --> h₂ : ∀ (t : Space), seaResponse (fun z => v z) t = seaResponse u (t - x)
    exact ⟨h₁, fun t => by
      --> t : Space
      rw [← h₁, ← h₂, hv.seaResponse_eq,
        mul_div_cancel_left₀ _ (norm_pos_iff.1 hv.norm_seaDet_pos)]⟩
  obtain ⟨zu, ρu⟩ := shift (x := p.1) hs.1 hu (by simp [GaussianSum.kick])
  --> zu : seaDet 1 (J.kick 1 0 p) = seaDet 1 (J.kick 1 0 0)
  --> ρu : ∀ (t : Space), transitionDensity 1 (J.kick 1 0 p) t = seaResponse (J.kick 1 0 0) (t - p.1) / seaDet 1 (J.kick 1 0 0)
  obtain ⟨zv, ρv⟩ := shift (x := p.2) hs.conjugate hv (by simp [GaussianSum.kick, conj_cis])
  --> zv : seaDet 1 (J.kick 0 1 p) = seaDet 1 fun x => (starRingEnd ℂ) (J.kick 1 0 0 x)
  --> ρv : ∀ (t : Space), transitionDensity 1 (J.kick 0 1 p) t = seaResponse (fun x => (starRingEnd ℂ) (J.kick 1 0 0 x)) (t - p.2) / seaDet 1 fun x => (starRingEnd ℂ) (J.kick 1 0 0 x)
  have hconj (t) : seaResponse (fun z => conj (J.kick 1 0 0 z)) t =
      conj (seaResponse (J.kick 1 0 0) t) := by
    rw [seaResponse, hs.seaDet_conj, hs.seaMoment_conj]
    --> ⊢ (starRingEnd ℂ) (J.kick 1 0 0 t) * (starRingEnd ℂ) (seaMoment 1 (J.kick 1 0 0) ![t] ![t]) - ↑(fermiKernel 1 0) * (starRingEnd ℂ) (seaDet 1 (J.kick 1 0 0)) = …
    simp only [seaResponse, map_sub, map_mul, Complex.conj_ofReal]
  simp only [hconj, hs.seaDet_conj, ← map_div₀, hs.seaResponse_eq,
    mul_div_cancel_left₀ _ (norm_pos_iff.1 hs.norm_seaDet_pos)] at ρu zv ρv
  -- The ends are distant, so their determinants nearly multiply, and their densities nearly add.
  --> ρu : ∀ (t : Space), transitionDensity 1 (J.kick 1 0 p) t = transitionDensity 1 (J.kick 1 0 0) (t - p.1)
  --> zv : seaDet 1 (J.kick 0 1 p) = (starRingEnd ℂ) (seaDet 1 (J.kick 1 0 0))
  --> ρv : ∀ (t : Space), … = (starRingEnd ℂ) (transitionDensity 1 (J.kick 1 0 0) (t - p.2))
  have h := hJR.areDistant hR hd hu hv (huv ▸ hJ.dipole p)
    ⟨h₀, zu ▸ hz.1, by rw [zv, Complex.norm_conj]; /-> ⊢ z ≤ ‖seaDet 1 (J.kick 1 0 0)‖ -/ exact hz.1⟩
    (by simpa using J.norm_kick_sub_one_le zero_le_one le_rfl p)
    (by simpa using J.norm_kick_sub_one_le le_rfl zero_le_one p)
  --> h : have contact := fun G => (G.correlation.total fun a => rexp (-a * R ^ 2)) * fermiKernel 1 0; AreDistant 1 (J.kick 1 0 p) (J.kick 0 1 p) z (√(J.square.total gaussianMass * fermiKernel 1 0)) (√(J.square.correlation.total (spreadTail R)) * (R / ‖p.1 - p.2‖) ^ 2) (√(contact J.square) * (R / ‖p.1 - p.2‖) ^ 2) ((contact J + J.correlation.total (spreadTail R)) * (R / ‖p.1 - p.2‖) ^ 2)
  generalize (R / ‖p.1 - p.2‖) ^ 2 = y at h hy₀ hy ⊢
  --> y : ℝ
  --> h : have contact := …; AreDistant 1 (J.kick 1 0 p) (J.kick 0 1 p) z … (… * y) (√(contact J.square) * y) (… * y)
  --> hy₀ : 0 < y;  hy : y ≤ 1  ⊢ … ∧ NormLe volume … (… + … * y)
  have small {a : ℝ} (h : a ≤ 1 / 10) : a * y ≤ 1 / 10 := by grw [h, hy, mul_one]
  have hdet := h.norm_seaDet_sub_le (ε := J.detLink R z * y)
    (le_of_eq (by simp only [detLink, link, contact]; ring))
    ((small h₁).trans_eq' (by simp only [link, contact]; ring)) (small h₂)
  --> hdet : ‖(seaDet 1 fun x => J.kick 1 0 p x * J.kick 0 1 p x) - seaDet 1 (J.kick 1 0 p) * seaDet 1 (J.kick 0 1 p)‖ ≤ 11 / 10 * (J.detLink R z * y)
  have hρ := h.normLe_transitionDensity
  rw [← huv] at hdet hρ
  --> hdet : ‖seaDet 1 (dipoleKick J.eval p) - …‖ ≤ 11 / 10 * (J.detLink R z * y)
  --> hρ : NormLe volume (fun t => seaDet 1 (dipoleKick J.eval p) * (transitionDensity 1 (dipoleKick J.eval p) t - transitionDensity 1 (J.kick 1 0 p) t - transitionDensity 1 (J.kick 0 1 p) t)) (2 * (1 + amplitudeBound z) * (√(J.square.correlation.total (spreadTail R)) * y + √((fun G => (G.correlation.total fun a => rexp (-a * R ^ 2)) * fermiKernel 1 0) J.square) * y) * √(fermiKernel 1 0))
  rw [zu, zv, Complex.mul_conj', ← Complex.ofReal_pow] at hdet
  --> hdet : ‖seaDet 1 (dipoleKick J.eval p) - ↑(‖seaDet 1 (J.kick 1 0 0)‖ ^ 2)‖ ≤ 11 / 10 * (J.detLink R z * y)
  have hlo := pow_le_pow_left₀ h₀.le hz.1 2
  --> hlo : z ^ 2 ≤ ‖seaDet 1 (J.kick 1 0 0)‖ ^ 2
  constructor
  --> ⊢ z ^ 2 - 11 / 10 * J.detLink R z ≤ ‖seaDet 1 (dipoleKick J.eval p)‖
  · have h₃ := (abs_le.1 ((abs_norm_sub_norm_le _ _).trans hdet)).1
    --> h₃ : -(11 / 10 * (J.detLink R z * y)) ≤ ‖seaDet 1 (dipoleKick J.eval p)‖ - ‖↑(‖seaDet 1 (J.kick 1 0 0)‖ ^ 2)‖
    rw [Complex.norm_of_nonneg (sq_nonneg _)] at h₃
    --> h₃ : -(11 / 10 * (J.detLink R z * y)) ≤ ‖seaDet 1 (dipoleKick J.eval p)‖ - ‖seaDet 1 (J.kick 1 0 0)‖ ^ 2
    linarith [mul_le_of_le_one_right (nonneg_of_mul_nonneg_left (a := J.detLink R z)
      (by linarith [(norm_nonneg _).trans hdet]) hy₀) hy]
  -- Add the errors of that, of the single centre's fit at each end, and of the fading terms.
  --> ⊢ NormLe volume (fun t => seaResponse (dipoleKick J.eval p) t - M.weighted (fun i => gaussian (M.c i) (p.1 - p.2)) 1 p t) (2 * (e + (z' ^ 2 - z ^ 2) * amplitudeBound z * √(fermiKernel 1 0)) + M.fadingError R + 2 * ((1 + amplitudeBound z) * J.link R + 11 / 10 * J.detLink R z * amplitudeBound z) * √(fermiKernel 1 0) * y)
  have hZ := hs.hasDiag_amplitude.normLe (hs.hsLe_amplitude h₀ hz.1)
  --> hZ : NormLe volume (transitionDensity 1 (J.kick 1 0 0)) (amplitudeBound z * √(fermiKernel 1 0))
  refine ((((hρ.add (((hZ.comp_sub p.1).add (hZ.comp_sub p.2).conjugate).const_mul
    (norm_add_le_of_le hdet (Complex.norm_of_nonneg (sub_nonneg.2 hlo)).le))).add
    ((he.comp_sub p.1).add (he.comp_sub p.2).conjugate)).sub
    (M.normLe_fading hR hd)).mono ?_).congr fun t => ?_
  --> ⊢ 2 * (1 + amplitudeBound z) * (√(J.square.correlation.total (spreadTail R)) * y + √((fun G => (G.correlation.total fun a => rexp (-a * R ^ 2)) * fermiKernel 1 0) J.square) * y) * √(fermiKernel 1 0) + (11 / 10 * (J.detLink R z * y) + (‖seaDet 1 (J.kick 1 0 0)‖ ^ 2 - z ^ 2)) * (amplitudeBound z * √(fermiKernel 1 0) + amplitudeBound z * √(fermiKernel 1 0)) + (e + e) + M.fadingError R ≤ … + …
  · simp only [link, contact]
    --> ⊢ 2 * (1 + amplitudeBound z) * (… + √((J.square.correlation.total fun a => rexp (-a * R ^ 2)) * fermiKernel 1 0) * y) * √(fermiKernel 1 0) + … + (e + e) + M.fadingError R ≤ … + 2 * ((1 + amplitudeBound z) * (√(J.square.correlation.total (spreadTail R)) + √((J.square.correlation.total fun a => rexp (-a * R ^ 2)) * fermiKernel 1 0)) + …) * √(fermiKernel 1 0) * y
    linarith [mul_le_mul_of_nonneg_right (pow_le_pow_left₀ (norm_nonneg _) hz.2 2) hZ.nonneg]
  --> t : Space  ⊢ (long)
  · simp only [(hJ.dipole p).seaResponse_eq, ρu, ρv, map_sub, map_mul, Complex.conj_ofReal,
      Complex.ofReal_sub]
    ring

-- Left out here: 27 repetitive declarations (differentiable_minorDet, differentiable_seaMoment, norm_seaMoment_le_exp, …, extends_angularPair).
end GaussianSum
end Jellium.OneSided
end Jellium.Upper.OneSided.Far
section Jellium.Upper.OneSided.Continuation
open MeasureTheory Finset Real Jellium.Math Jellium.Kick
open Complex (I)
open scoped Shortcuts ComplexConjugate
namespace Jellium.OneSided
variable {y η h : ℝ} {z : ℂ}

/-- A Gaussian whose centre is the complex point `z` of the axis. -/
noncomputable def complexGaussian (a : ℝ) (t : Space) (z : ℂ) : ℂ :=
  Complex.exp (-a * (‖t‖ ^ 2 - 2 * z * t 2 + z ^ 2))

theorem complexGaussian_ofReal (a x : ℝ) (t : Space) :
    complexGaussian a t x = gaussian a (t - onAxis x) := by
  simp [complexGaussian, gaussian, norm_sub_onAxis_sq]

theorem norm_complexGaussian_le {a : ℝ} (ha : 0 ≤ a) (hz : |z.im| ≤ y) (t : Space) :
    ‖complexGaussian a t z‖ ≤ exp (a * y ^ 2) * gaussian a (t - onAxis z.re) := by
  grw [gaussian, ← hz, sq_abs, complexGaussian, Complex.norm_exp, norm_sub_onAxis_sq, ← exp_add,
    exp_le_exp]
  --> ⊢ (-↑a * (↑‖t‖ ^ 2 - 2 * z * ↑(t.ofLp 2) + z ^ 2)).re ≤ a * z.im ^ 2 + -a * (‖t‖ ^ 2 - 2 * z.re * t.ofLp 2 + z.re ^ 2)
  simp only [sq, neg_mul, Complex.neg_re, Complex.mul_re, Complex.ofReal_re, Complex.add_re,
    Complex.sub_re, Complex.ofReal_im, Complex.re_ofNat, Complex.im_ofNat]
  --> ⊢ -(a * (‖t‖ * ‖t‖ - 0 * 0 - ((2 * z.re - 0 * z.im) * t.ofLp 2 - (2 * z).im * 0) + (z.re * z.re - z.im * z.im)) - 0 * (↑‖t‖ * ↑‖t‖ - 2 * z * ↑(t.ofLp 2) + z * z).im) ≤ a * (z.im * z.im) + -(a * (‖t‖ * ‖t‖ - 2 * z.re * t.ofLp 2 + z.re * z.re))
  linarith

theorem centred_onAxis (ζ : ℝ) : centred (onAxis (2 * ζ)) = (onAxis ζ, onAxis (-ζ)) := by
  ext i <;> by_cases h : i = 2 <;> simp [centred, onAxis, h]

/-- `(cosh x - 1) / x ^ 2` increases with `|x|`. -/
theorem cosh_sub_one_le {x s : ℝ} (h : |x| ≤ s) : cosh x - 1 ≤ x ^ 2 / s ^ 2 * (cosh s - 1) := by
  rcases eq_or_ne s 0 with rfl | hs
  --> h : |x| ≤ 0  ⊢ cosh x - 1 ≤ x ^ 2 / 0 ^ 2 * (cosh 0 - 1)
  · simp [abs_nonpos_iff.1 h]
  --> hs : s ≠ 0
  have key (x : ℝ) :
      HasSum (fun n : ℕ => (x ^ 2) ^ n * x ^ 2 / (2 * (n + 1)).factorial) (cosh x - 1) := by
    simpa [pow_mul, pow_succ (x ^ 2)] using (hasSum_nat_add_iff' 1).2 (hasSum_cosh x)
  refine hasSum_le (fun n => ?_) (key x) ((key s).mul_left _)
  --> n : ℕ
  --> ⊢ (x ^ 2) ^ n * x ^ 2 / ↑(2 * (n + 1)).factorial ≤ x ^ 2 / s ^ 2 * ((s ^ 2) ^ n * s ^ 2 / ↑(2 * (n + 1)).factorial)
  grw [pow_le_pow_left₀ (sq_nonneg x) (sq_le_sq.2 (h.trans (le_abs_self s))) n]
  --> ⊢ (s ^ 2) ^ n * x ^ 2 / ↑(2 * (n + 1)).factorial ≤ …
  exact le_of_eq (by field)

namespace GaussianSum

variable (J : GaussianSum)

/-- A bound on `J` when its centre has an imaginary part up to `y`. -/
noncomputable def complexBound (y : ℝ) : GaussianSum :=
  { J with
    height i := J.height i * exp (J.steepness i * y ^ 2)
    valid i hi := (J.valid i hi).imp_left (mul_nonneg · (exp_pos _).le) }

/-- The phase of the dipole with ends at `±z`. -/
noncomputable def complexPhase (z : ℂ) (t : Space) : ℂ :=
  ∑ i ∈ range J.size,
    J.height i * (complexGaussian (J.steepness i) t z - complexGaussian (J.steepness i) t (-z))

/-- A bound on the phase, when the ends have imaginary parts up to `y`. -/
noncomputable def phaseBound (y : ℝ) : ℝ := 2 * (J.complexBound y).total fun _ => 1

/-- A bound on the logarithm of the overlap, when the ends have imaginary parts up to `y`. -/
noncomputable def logOverlapBound (y : ℝ) : ℝ :=
  2 * fermiKernel 1 0 * (J.complexBound y).square.total gaussianMass *
    (cosh (2 * J.phaseBound y) - 1) / J.phaseBound y ^ 2

/-- A bound on the response, when the ends have imaginary parts up to `y`. -/
noncomputable def responseBound (y : ℝ) : ℝ :=
  let ν := fermiKernel 1 0
  let K := exp (J.phaseBound y)
  exp (J.logOverlapBound y) * (K * (exp (ν * (K + 1 + 1 + ν / 2)) + 1) + ν)

/-- Each end of a complex dipole contributes at most `complexBound`, about its real part. -/
theorem norm_complexPhase_le (hz : |z.im| ≤ y) (t : Space) :
    ‖J.complexPhase z t‖ ≤
      (J.complexBound y).eval (t - onAxis z.re) + (J.complexBound y).eval (t - onAxis (-z.re)) := by
  rw [eval, eval, ← sum_add_distrib]
  --> ⊢ ‖J.complexPhase z t‖ ≤ ∑ x ∈ range (J.complexBound y).size, ((J.complexBound y).height x * rexp (-(J.complexBound y).steepness x * ‖t - onAxis z.re‖ ^ 2) + (J.complexBound y).height x * rexp (-(J.complexBound y).steepness x * ‖t - onAxis (-z.re)‖ ^ 2))
  refine norm_sum_le_of_le _ fun i hi => ?_
  --> i : ℕ;  hi : i ∈ range J.size
  --> ⊢ ‖↑(J.height i) * (complexGaussian (J.steepness i) t z - complexGaussian (J.steepness i) t (-z))‖ ≤ (J.complexBound y).height i * rexp (-(J.complexBound y).steepness i * ‖t - onAxis z.re‖ ^ 2) + (J.complexBound y).height i * rexp (-(J.complexBound y).steepness i * ‖t - onAxis (-z.re)‖ ^ 2)
  obtain ⟨h₀, ha⟩ := J.valid i (mem_range.1 hi)
  --> h₀ : 0 ≤ J.height i;  ha : 0 < J.steepness i
  refine (norm_mul_le_of_le (Complex.norm_of_nonneg h₀).le
    (norm_sub_le_of_le (norm_complexGaussian_le ha.le hz t)
      (norm_complexGaussian_le (y := y) ha.le (by simpa) t))).trans_eq ?_
  --> ⊢ J.height i * (rexp (J.steepness i * y ^ 2) * gaussian (J.steepness i) (t - onAxis z.re) + rexp (J.steepness i * y ^ 2) * gaussian (J.steepness i) (t - onAxis (-z).re)) = …
  simp only [mul_add, complexBound, gaussian, mul_assoc, Complex.neg_re]

/-- Each end of a complex dipole contributes at most `complexBound`, about its real part. -/
theorem norm_complexPhase_le_phaseBound (hz : |z.im| ≤ y) (t : Space) :
    ‖J.complexPhase z t‖ ≤ J.phaseBound y := by
  grw [J.norm_complexPhase_le hz, (eval_mem ..).2, (eval_mem ..).2, phaseBound, two_mul]

@[fun_prop]
theorem continuous_complexPhase : Continuous fun p : ℂ × Space => J.complexPhase p.1 p.2 := by
  unfold complexPhase complexGaussian
  --> ⊢ Continuous fun p => ∑ i ∈ range J.size, ↑(J.height i) * (Complex.exp (-↑(J.steepness i) * (↑‖p.2‖ ^ 2 - 2 * p.1 * ↑(p.2.ofLp 2) + p.1 ^ 2)) - Complex.exp (-↑(J.steepness i) * (↑‖p.2‖ ^ 2 - 2 * -p.1 * ↑(p.2.ofLp 2) + (-p.1) ^ 2)))
  fun_prop

/-- For bounded complex lengths, one integrable function bounds how far all the kicks are from 1. -/
theorem exists_dominated (R : ℝ) :
    ∃ G : Space → ℝ,
      Integrable G ∧ ∀ z, ‖z‖ ≤ R → ∀ t, ‖Complex.exp (J.complexPhase z t * I) - 1‖ ≤ G t := by
  let G (t) := (J.complexBound R).total fun a => exp (a * R ^ 2) * gaussian (a / 2) t
  have hG : Integrable G := ((J.complexBound R).integral_total fun a ha =>
    ⟨(integrable_gaussian (half_pos ha)).const_mul _, rfl⟩).1
  refine ⟨_, (hG.fun_add hG).mul_const (exp (J.phaseBound R)), fun z hz t => ?_⟩
  --> z : ℂ;  hz : ‖z‖ ≤ R;  t : Space
  --> ⊢ ‖Complex.exp (J.complexPhase z t * I) - 1‖ ≤ (G t + G t) * rexp (J.phaseBound R)
  have hle {x} (hx : |x| ≤ R) : (J.complexBound R).eval (t - onAxis x) ≤ G t :=
    (J.complexBound R).total_mono (F := (gaussian · _)) fun a ha => by
      --> x : ℝ;  hx : |x| ≤ R;  a : ℝ;  ha : a > 0
      --> ⊢ gaussian a (t - onAxis x) ≤ rexp (a * R ^ 2) * gaussian (a / 2) t
      have : ‖t‖ ^ 2 ≤ 2 * (‖t - onAxis x‖ ^ 2 + R ^ 2) := by
        grw [← add_sq_le, norm_le_norm_sub_add t (onAxis x), norm_onAxis, hx]
      rw [gaussian, gaussian, ← exp_add, exp_le_exp]
      --> ⊢ -a * ‖t - onAxis x‖ ^ 2 ≤ a * R ^ 2 + -(a / 2) * ‖t‖ ^ 2
      linarith [mul_le_mul_of_nonneg_left this ha.le]
  have hy := (Complex.abs_im_le_norm z).trans hz
  --> hy : |z.im| ≤ R
  have hx := (Complex.abs_re_le_norm z).trans hz
  --> hx : |z.re| ≤ R
  grw [← add_le_add (hle hx) (hle ((abs_neg _).trans_le hx)), ← J.norm_complexPhase_le hy,
    ← J.norm_complexPhase_le_phaseBound hy t]
  --> ⊢ ‖Complex.exp (J.complexPhase z t * I) - 1‖ ≤ ‖J.complexPhase z t‖ * rexp ‖J.complexPhase z t‖
  simpa using Complex.norm_exp_sub_sum_le_norm_mul_exp (J.complexPhase z t * I) 1

/-- The phase is odd, so its imaginary part matters only in second order. -/
theorem integral_norm_sq_le (hz : |z.im| ≤ y)
    (hi : Integrable fun t => ‖Complex.exp (J.complexPhase z t * I)‖ ^ 2 - 1) :
    (∫ t, ‖Complex.exp (J.complexPhase z t * I)‖ ^ 2 - 1) * fermiKernel 1 0 / 2 ≤
      J.logOverlapBound y := by
  have hodd (t) : J.complexPhase z (-t) = -J.complexPhase z t := by
    simp [complexPhase, complexGaussian, mul_sub (J.height _ : ℂ)]
  obtain ⟨i₁, e₁⟩ := (J.complexBound y).square.integral_eval_sub (onAxis z.re)
  --> i₁ : Integrable (fun t => (J.complexBound y).square.eval (t - onAxis z.re)) volume
  --> e₁ : ∫ (t : Space), (J.complexBound y).square.eval (t - onAxis z.re) = (J.complexBound y).square.total gaussianMass
  obtain ⟨i₂, e₂⟩ := (J.complexBound y).square.integral_eval_sub (onAxis (-z.re))
  --> i₂ : Integrable (fun t => (J.complexBound y).square.eval (t - onAxis (-z.re))) volume
  --> e₂ : ∫ (t : Space), (J.complexBound y).square.eval (t - onAxis (-z.re)) = (J.complexBound y).square.total gaussianMass
  have key := integral_mono (hi.fun_add hi.comp_neg)
    ((i₁.fun_add i₂).mul_const (4 * (cosh (2 * J.phaseBound y) - 1) / J.phaseBound y ^ 2))
    fun t => by
      --> t : Space
      --> ⊢ … + (‖Complex.exp (J.complexPhase z (-t) * I)‖ ^ 2 - 1) ≤ ((J.complexBound y).square.eval (t - onAxis z.re) + (J.complexBound y).square.eval (t - onAxis (-z.re))) * (4 * (cosh (2 * J.phaseBound y) - 1) / J.phaseBound y ^ 2)
      have him := Complex.abs_im_le_norm (J.complexPhase z t)
      --> him : |(J.complexPhase z t).im| ≤ ‖J.complexPhase z t‖
      have h₁ := cosh_sub_one_le (x := 2 * (J.complexPhase z t).im) (s := 2 * J.phaseBound y)
        (by grw [abs_mul, abs_two, him, J.norm_complexPhase_le_phaseBound hz])
      --> h₁ : cosh (2 * (J.complexPhase z t).im) - 1 ≤ (2 * (J.complexPhase z t).im) ^ 2 / (2 * J.phaseBound y) ^ 2 * (cosh (2 * J.phaseBound y) - 1)
      have h₂ := (pow_le_pow_left₀ (abs_nonneg _) (him.trans (J.norm_complexPhase_le hz t)) 2).trans
        add_sq_le
      --> h₂ : |(J.complexPhase z t).im| ^ 2 ≤ 2 * ((J.complexBound y).eval (t - onAxis z.re) ^ 2 + (J.complexBound y).eval (t - onAxis (-z.re)) ^ 2)
      have := sub_nonneg.2 (one_le_cosh (2 * J.phaseBound y))
      --> this : 0 ≤ cosh (2 * J.phaseBound y) - 1
      grw [mul_pow, ← sq_abs (Complex.im _), h₂, cosh_eq] at h₁
      --> h₁ : (rexp (2 * (J.complexPhase z t).im) + rexp (-(2 * (J.complexPhase z t).im))) / 2 - 1 ≤ 2 ^ 2 * (2 * ((J.complexBound y).eval (t - onAxis z.re) ^ 2 + (J.complexBound y).eval (t - onAxis (-z.re)) ^ 2)) / (2 * J.phaseBound y) ^ 2 * (cosh (2 * J.phaseBound y) - 1)
      simp only [hodd, Complex.norm_exp, Complex.mul_I_re, ← exp_nat_mul, eval_square,
        Complex.neg_im, neg_neg, mul_neg, Nat.cast_ofNat]
      --> ⊢ rexp (-(2 * (J.complexPhase z t).im)) - 1 + (rexp (2 * (J.complexPhase z t).im) - 1) ≤ ((J.complexBound y).eval (t - onAxis z.re) ^ 2 + (J.complexBound y).eval (t - onAxis (-z.re)) ^ 2) * …
      linear_combination 2 * h₁
  --> key : ∫ (x : Space), ‖Complex.exp (J.complexPhase z x * I)‖ ^ 2 - 1 + (‖Complex.exp (J.complexPhase z (-x) * I)‖ ^ 2 - 1) ≤ ∫ (x : Space), ((J.complexBound y).square.eval (x - onAxis z.re) + (J.complexBound y).square.eval (x - onAxis (-z.re))) * (4 * (cosh (2 * J.phaseBound y) - 1) / J.phaseBound y ^ 2)
  rw [integral_add hi hi.comp_neg, integral_mul_const, integral_add i₁ i₂, e₁, e₂,
    integral_neg_eq_self fun t => ‖Complex.exp (J.complexPhase z t * I)‖ ^ 2 - 1] at key
  --> key : (∫ (a : Space), ‖Complex.exp (J.complexPhase z a * I)‖ ^ 2 - 1) + ∫ (x : Space), … ∂volume ≤ ((J.complexBound y).square.total gaussianMass + (J.complexBound y).square.total gaussianMass) * …
  rw [logOverlapBound]
  --> ⊢ … ≤ 2 * fermiKernel 1 0 * (J.complexBound y).square.total gaussianMass * (cosh (2 * J.phaseBound y) - 1) / J.phaseBound y ^ 2
  linear_combination mul_le_mul_of_nonneg_left key (fermiKernel_zero_nonneg (kF := 1)) / 4

/-- **The overlap and the response extend** around the lengths from `0` to `4 h`. -/
theorem extends_response (hη : 0 ≤ η) (hh : 0 ≤ h) :
    Extends η (fun x => overlap J.eval (onAxis (2 * (h + h * x))))
      (exp (J.logOverlapBound (h * sinh η))) ∧
    ∀ t, Extends η (fun x => response J.eval (onAxis (2 * (h + h * x))) t)
      (J.responseBound (h * sinh η)) := by
  generalize hy : h * sinh η = y
  --> y : ℝ;  hy : h * sinh η = y
  --> ⊢ Extends η … (rexp (J.logOverlapBound y)) ∧ ∀ (t : Space), Extends η … (J.responseBound y)
  let u (z t) := Complex.exp (J.complexPhase z t * I)
  have hu (x : ℝ) : u x = dipoleKick J.eval (centred (onAxis (2 * x))) := funext fun t => by
    --> x : ℝ;  t : Space  ⊢ u (↑x) t = dipoleKick J.eval (centred (onAxis (2 * x))) t
    simp only [u, complexPhase, ← Complex.ofReal_neg, complexGaussian_ofReal, dipoleKick, cis,
      mul_sub, centred_onAxis, eval_eq_total, total, sum_sub_distrib]
    --> ⊢ Complex.exp ((∑ x_1 ∈ range J.size, ↑(J.height x_1) * ↑(gaussian (J.steepness x_1) (t - onAxis x)) - ∑ x_1 ∈ range J.size, ↑(J.height x_1) * ↑(gaussian (J.steepness x_1) (t - onAxis (-x)))) * I) = Complex.exp (↑(∑ x_1 ∈ range J.size, J.height x_1 * gaussian (J.steepness x_1) (t - onAxis x) - ∑ x_1 ∈ range J.size, J.height x_1 * gaussian (J.steepness x_1) (t - onAxis (-x))) * I)
    push_cast
    --> ⊢ … = Complex.exp ((∑ x_1 ∈ range J.size, ↑(J.height x_1) * ↑(gaussian (J.steepness x_1) (t - onAxis x)) - ∑ x_1 ∈ range J.size, ↑(J.height x_1) * ↑(gaussian (J.steepness x_1) (t - onAxis (-x)))) * I)
    rfl
  -- The kick is entire in the length, and so are its moments in the sea.
  have hd (t) : Differentiable ℂ (u · t) := by unfold u complexPhase complexGaussian; /-> ⊢ Differentiable ℂ fun x => Complex.exp ((∑ i ∈ range J.size, ↑(J.height i) * (Complex.exp (-↑(J.steepness i) * (↑‖t‖ ^ 2 - 2 * x * ↑(t.ofLp 2) + x ^ 2)) - Complex.exp (-↑(J.steepness i) * (↑‖t‖ ^ 2 - 2 * -x * ↑(t.ofLp 2) + (-x) ^ 2)))) * I) -/ fun_prop
  have hm {k} (x y : Fin k → Space) :=
    differentiable_seaMoment (kF := 1) (u := u) (by fun_prop) hd J.exists_dominated x y
  --> hm : ∀ {k : ℕ} (x y : Fin k → Space), Differentiable ℂ fun z => seaMoment 1 (u z) x y
  have hK {z} (hz : |z.im| ≤ y) (t) : ‖u z t‖ ≤ exp (J.phaseBound y) :=
    (Complex.norm_exp_le_exp_norm _).trans (by simpa using J.norm_complexPhase_le_phaseBound hz t)
  have hi (z) : Integrable (u z · - 1) :=
    let ⟨G, hG, hle⟩ := J.exists_dominated ‖z‖
    hG.mono' (Continuous.aestronglyMeasurable (by fun_prop)) (.of_forall (hle z le_rfl))
  -- It is no longer unitary, but the integral of `|u|² - 1` bounds those moments.
  have hb {z} (hz : |z.im| ≤ y) :=
    norm_seaMoment_le_exp (hi z) (fun t => norm_sub_le_of_le (hK hz t) norm_one.le) <|
      J.integral_norm_sq_le hz <| ((hi z).norm.const_mul (exp (J.phaseBound y) + 1)).mono'
        (Continuous.aestronglyMeasurable (by fun_prop)) <| .of_forall fun t =>
          (norm_mul_le_of_le (norm_add_le_of_le ((norm_norm _).trans_le (hK hz t)) norm_one.le)
            (abs_norm_sub_norm_le (u z t) 1)).trans_eq' (congrArg _ (by rw [norm_one]; /-> z : ℂ;  hz : |z.im| ≤ y;  t : Space  ⊢ (‖u z t‖ + 1) * (‖u z t‖ - 1) = ‖Complex.exp (J.complexPhase z t * I)‖ ^ 2 - 1 -/ ring))
  --> hb : ∀ {z : ℂ}, |z.im| ≤ y → ‖seaDet 1 (u z)‖ ≤ rexp (J.logOverlapBound y) ∧ ∀ (t : Space), ‖seaMoment 1 (u z) ![t] ![t]‖ ≤ rexp (J.logOverlapBound y + fermiKernel 1 0 * (rexp (J.phaseBound y) + 1 + 1 + fermiKernel 1 0 / 2)) + rexp (J.logOverlapBound y)
  refine ⟨.of_rectangle (f := fun x => overlap J.eval (onAxis (2 * x))) (hm ![] ![])
      (fun x => by rw [hu]; rfl) hη h hh fun z _ hz => (hb (hy ▸ hz)).1,
    fun t => .of_rectangle (f := fun x => response J.eval (onAxis (2 * x)) t)
      (F := fun z => seaResponse (u z) t) (((hd t).mul (hm _ _)).sub ((hm _ _).const_mul _))
      (fun x => by rw [hu]; rfl) hη h hh fun z _ hz => ?_⟩
  --> t : Space;  z : ℂ;  x✝ : |z.re - h| ≤ h * cosh η;  hz : |z.im| ≤ h * sinh η
  --> ⊢ ‖seaResponse (u z) t‖ ≤ J.responseBound y
  rw [hy] at hz
  --> hz : |z.im| ≤ y
  refine (norm_sub_le_of_le (norm_mul_le_of_le (hK hz t) ((hb hz).2 t))
    (norm_mul_le_of_le (Complex.norm_of_nonneg fermiKernel_zero_nonneg).le (hb hz).1)).trans_eq ?_
  --> ⊢ rexp (J.phaseBound y) * (rexp (J.logOverlapBound y + fermiKernel 1 0 * (rexp (J.phaseBound y) + 1 + 1 + fermiKernel 1 0 / 2)) + rexp (J.logOverlapBound y)) + fermiKernel 1 0 * rexp (J.logOverlapBound y) = J.responseBound y
  rw [responseBound, exp_add]
  --> ⊢ rexp (J.phaseBound y) * (rexp (J.logOverlapBound y) * rexp (fermiKernel 1 0 * …) + rexp (J.logOverlapBound y)) + … = rexp (J.logOverlapBound y) * (rexp (J.phaseBound y) * (rexp (fermiKernel 1 0 * (rexp (J.phaseBound y) + 1 + 1 + fermiKernel 1 0 / 2)) + 1) + fermiKernel 1 0)
  ring

end GaussianSum

/-- A bound on the model when the ends have imaginary parts up to `y`. -/
noncomputable def GaussianModel.bound (M : GaussianModel) (y : ℝ) : ℝ :=
  ∑ i ∈ range M.size, 2 * ‖M.coeff i‖ * exp ((M.a i + M.b i + 4 * M.c i) * y ^ 2)

/-- The model is an entire function of the length of the dipole. -/
theorem GaussianModel.extends_eval (M : GaussianModel) (hη : 0 ≤ η) (hh : 0 ≤ h) (t : Space) :
    Extends η (fun x => M.eval (onAxis (2 * (h + h * x))) t) (M.bound (h * sinh η)) := by
  have key {a} (ha : 0 ≤ a) (s : ℝ) (t) : Extends η
      (fun x => gaussian a (t - onAxis (s * (h + h * x)))) (exp (a * (|s| * (h * sinh η)) ^ 2)) :=
    .of_rectangle (f := fun x => gaussian a (t - onAxis (s * x)))
      (F := fun z => complexGaussian a t (s * z)) (by unfold complexGaussian; /-> a : ℝ;  ha : 0 ≤ a;  s : ℝ  ⊢ Differentiable ℂ fun z => Complex.exp (-↑a * (↑‖t‖ ^ 2 - 2 * (↑s * z) * ↑(t.ofLp 2) + (↑s * z) ^ 2)) -/ fun_prop)
      (fun x => mod_cast complexGaussian_ofReal a _ t) hη h hh fun z _ hz =>
        (norm_complexGaussian_le ha (by grw [Complex.im_ofReal_mul, abs_mul, hz]) t).trans
          (mul_le_of_le_one_right (exp_pos _).le (gaussian_le_one ha _))
  simp only [eval_eq_weighted, centred_onAxis]
  --> ⊢ Extends η (fun x => M.weighted (fun i => gaussian (M.c i) (onAxis (2 * (h + h * x)))) 1 (onAxis (h + h * x), onAxis (-(h + h * x))) t) (M.bound (h * sinh η))
  refine .sum fun i hi => ?_
  --> i : ℕ;  hi : i ∈ range M.size
  --> ⊢ Extends η (fun x => ↑(… i) * (M.coeff i * (↑(gaussian (M.a i) (t - ….1)) * ↑(gaussian (M.b i) (t - (onAxis (h + h * x), onAxis (-(h + h * x))).2))) + ↑1 * (starRingEnd ℂ) (M.coeff i) * (↑(gaussian (M.a i) (t - (onAxis (h + h * x), onAxis (-(h + h * x))).2)) * ↑(gaussian (M.b i) (t - (onAxis (h + h * x), onAxis (-(h + h * x))).1))))) (2 * ‖M.coeff i‖ * rexp ((M.a i + M.b i + 4 * M.c i) * (h * sinh η) ^ 2))
  obtain ⟨ha, hb, hc⟩ := M.valid i (mem_range.1 hi)
  --> ha : 0 < M.a i;  hb : 0 ≤ M.b i;  hc : 0 ≤ M.c i
  refine (((key hc 2 0).mul
    (((Extends.const (c := M.coeff i) le_rfl).mul ((key ha.le 1 t).mul (key hb (-1) t))).add
      ((Extends.const (Complex.norm_conj (M.coeff i)).le).mul
        ((key ha.le (-1) t).mul (key hb 1 t))))).mono (le_of_eq ?_)).congr fun x => ?_
  --> ⊢ rexp (M.c i * (|2| * (h * sinh η)) ^ 2) * (‖M.coeff i‖ * (rexp (M.a i * (|1| * (h * sinh η)) ^ 2) * rexp (M.b i * (|(-1)| * (h * sinh η)) ^ 2)) + ‖M.coeff i‖ * (rexp (M.a i * (|(-1)| * (h * sinh η)) ^ 2) * rexp (M.b i * (|1| * (h * sinh η)) ^ 2))) = 2 * ‖M.coeff i‖ * …
  · simp only [add_mul, exp_add, abs_neg, abs_one, abs_two]
    --> ⊢ rexp (M.c i * (2 * (h * sinh η)) ^ 2) * (‖M.coeff i‖ * (rexp (M.a i * (1 * (h * sinh η)) ^ 2) * rexp (M.b i * (1 * (h * sinh η)) ^ 2)) + ‖M.coeff i‖ * (rexp (M.a i * (1 * (h * sinh η)) ^ 2) * rexp (M.b i * (1 * (h * sinh η)) ^ 2))) = 2 * ‖M.coeff i‖ * (rexp (M.a i * (h * sinh η) ^ 2) * rexp (M.b i * (h * sinh η) ^ 2) * rexp (4 * M.c i * (h * sinh η) ^ 2))
    ring_nf
  --> x : ℝ
  --> ⊢ ↑(gaussian (M.c i) (0 - onAxis (2 * (h + h * x)))) * (M.coeff i * (↑(gaussian (M.a i) (t - onAxis (1 * (h + h * x)))) * ↑(gaussian (M.b i) (t - onAxis (-1 * (h + h * x))))) + (starRingEnd ℂ) (M.coeff i) * (↑(gaussian (M.a i) (t - onAxis (-1 * (h + h * x)))) * ↑(gaussian (M.b i) (t - onAxis (1 * (h + h * x)))))) = …
  · simp only [zero_sub, gaussian_neg, one_mul, neg_one_mul, Complex.ofReal_one]

end Jellium.OneSided

end Jellium.Upper.OneSided.Continuation

section Jellium.Upper.OneSided.Cubature

/-!
# Integrating functions that are symmetric about an axis

We divide a ball into shells, and use Gauss's rule on each in the radius `r` and the cosine `c`.
Our integrands are built from Gaussians centred on the axis and from pairs of Zernike orbitals, so
it is enough to bound those two on the ellipses around each line of the grid.

A line with such bounds is *tame*. The result is `Grid.Fills.norm_integral_sub_le`.
-/

open MeasureTheory Finset Real Jellium.Math Jellium.Kick
open Complex (I)
open scoped Shortcuts ComplexConjugate

namespace Jellium.OneSided

variable {r c η : ℝ} {g : Space → ℂ} {F : ℝ → ℝ → ℂ} {L m : ℕ}

/-- `g` is the function `F` of the radius and of the cosine of the polar angle. -/
def IsAxial (g : Space → ℂ) (F : ℝ → ℝ → ℂ) : Prop :=
  ∀ r > 0, ∀ c ∈ Set.Icc (-1) 1, ∀ φ, g (r • direction c φ) = F r c

/-- The Gaussian whose centre lies at the height `z` on the axis, in terms of the radius and the
cosine. -/
noncomputable def axialGaussian (a z r c : ℝ) : ℝ := exp (-a * (r ^ 2 - 2 * z * (r * c) + z ^ 2))

theorem gaussian_sub_onAxis (hc : c ∈ Set.Icc (-1) 1) (a z r φ : ℝ) :
    gaussian a (r • direction c φ - onAxis z) = axialGaussian a z r c := by
  rw [gaussian, norm_sub_onAxis_sq, norm_smul, norm_direction hc, mul_one, norm_eq_abs, sq_abs]
  --> ⊢ rexp (-a * (r ^ 2 - 2 * z * (r • direction c φ).ofLp 2 + z ^ 2)) = axialGaussian a z r c
  rfl

/-- Polar coordinates, where the azimuth only gives a factor `2π`. -/
theorem IsAxial.integral_ball (h : IsAxial g F) (hg : Continuous g) {R : ℝ} (hR : 0 ≤ R) :
    ∫ x in Metric.ball 0 R, g x = 2 * π * ∫ r in 0..R, ∫ c in -1..1, r ^ 2 * F r c := by
  rw [← integral_indicator measurableSet_ball,
    integral_spherical (((hg.continuousOn.integrableOn_compact (isCompact_closedBall 0 R)).mono_set
      Metric.ball_subset_closedBall).integrable_indicator measurableSet_ball),
    ← intervalIntegral.integral_const_mul, intervalIntegral.integral_of_le hR,
    integral_Ioc_eq_integral_Ioo, ← Set.Ioi_inter_Iio, ← setIntegral_indicator measurableSet_Iio]
  --> ⊢ ∫ (r : ℝ) in Set.Ioi 0, r ^ 2 • ∫ (ω : Space), (Metric.ball 0 R).indicator g (r • ω) ∂sphereMeasure = ∫ (x : ℝ) in Set.Ioi 0, (Set.Iio R).indicator (fun t => 2 * ↑π * ∫ (c : ℝ) in -1..1, ↑t ^ 2 * F t c) x ∂volume
  refine setIntegral_congr_fun measurableSet_Ioi fun r hr => ?_
  --> r : ℝ;  hr : r ∈ Set.Ioi 0  ⊢ … = (Set.Iio R).indicator … r
  rw [integral_congr_ae (g := fun ω => if r < R then g (r • ω) else 0)
    (ae_sphere.mono fun ω hω => by simp [Set.indicator, norm_smul_of_nonneg (le_of_lt hr), hω])]
  --> ⊢ r ^ 2 • ∫ (a : Space), if r < R then g (r • a) else 0 ∂sphereMeasure = …
  by_cases h' : r < R <;>
    simp only [Set.indicator, Set.mem_Iio, h', ↓reduceIte, integral_zero, smul_zero]
  --> h' : r < R
  --> ⊢ r ^ 2 • ∫ (a : Space), g (r • a) ∂sphereMeasure = 2 * ↑π * ∫ (c : ℝ) in -1..1, ↑r ^ 2 * F r c
  rw [integral_sphere (by fun_prop), ← intervalIntegral.integral_smul,
    ← intervalIntegral.integral_const_mul]
  --> ⊢ ∫ (x : ℝ) in -1..1, r ^ 2 • ∫ (φ : ℝ) in -π..π, g (r • direction x φ) = ∫ (x : ℝ) in -1..1, 2 * ↑π * (↑r ^ 2 * F r x)
  refine intervalIntegral.integral_congr fun c hc => ?_
  --> c : ℝ;  hc : c ∈ Set.uIcc (-1) 1
  --> ⊢ r ^ 2 • ∫ (φ : ℝ) in -π..π, g (r • direction c φ) = 2 * ↑π * (↑r ^ 2 * F r c)
  simp only [h r hr c (by simpa using hc), intervalIntegral.integral_const, Complex.real_smul]
  --> ⊢ ↑(r ^ 2) * (↑(π - -π) * F r c) = 2 * ↑π * (↑r ^ 2 * F r c)
  push_cast
  --> ⊢ ↑r ^ 2 * ((↑π - -↑π) * F r c) = 2 * ↑π * (↑r ^ 2 * F r c)
  ring

/-! ### Pairs of Zernike orbitals -/

/-- The orbitals have wave numbers below 1, so they grow at most like `exp |Im r|`. -/
theorem extends_zernikeRadial (n : ℕ) (hη : 0 ≤ η) (a : ℝ) (hr : 0 ≤ r) :
    Extends η (fun x => zernikeRadial n (a + r * x)) (exp (r * sinh η)) := by
  have h (n) : Extends η (fun x => bessel n (a + r * x)) (exp (r * sinh η)) :=
    .of_rectangle (f := (bessel n ·)) (differentiable_cbessel n)
      (fun x => (ofReal_bessel n x).symm) hη a hr fun z _ hz => by grw [norm_cbessel_le, hz]
  have : √(2 * (2 * n + 3) / π) / (2 * n + 3) ≤ 1 / 2 := by
    grw [div_le_iff₀ (by positivity), sqrt_le_left (by positivity), ← pi_gt_three]
    --> ⊢ 2 * (2 * ↑n + 3) / 3 ≤ (1 / 2 * (2 * ↑n + 3)) ^ 2
    linarith [n.cast_nonneg (α := ℝ), sq_nonneg (n : ℝ)]
  exact (((Extends.const ((Complex.norm_of_nonneg (by positivity)).trans_le this)).mul
    ((h n).add (h (n + 2)))).mono (by linarith)).congr fun x => by simp [zernikeRadial]

/-- The degree `n = l + 2 p` of an orbital, and its number `p` of radial nodes. -/
abbrev Label := Σ _ : ℕ, ℕ

/-- The orbitals of order `m` and degree less than `L`. -/
def labels (L m : ℕ) : Finset Label := (range L).sigma fun n => range ((n + 2 - m) / 2)

/-- The angular momentum. -/
def Label.ell (i : Label) : ℕ := i.1 - 2 * i.2

theorem Label.spec {i : Label} (h : i ∈ labels L m) : i.ell ∈ Ico m L ∧ i.ell + 2 * i.2 = i.1 := by
  simp only [labels, mem_sigma, mem_range, mem_Ico, Label.ell] at h ⊢
  --> h : i.fst < L ∧ i.snd < (i.fst + 2 - m) / 2
  --> ⊢ (m ≤ i.fst - 2 * i.snd ∧ i.fst - 2 * i.snd < L) ∧ i.fst - 2 * i.snd + 2 * i.snd = i.fst
  omega

/-- The product of two orbitals of order `±m`, one of them conjugated. -/
noncomputable def zernikePair (m : ℕ) (i j : Label) (r c : ℝ) : ℝ :=
  zernikeRadial i.1 r * zernikeRadial j.1 r * angularPair m i.ell j.ell c

/-- A product of two Zernike orbitals separates in the radius, the cosine and the azimuth. -/
theorem conj_zernikeFun_mul {m m' : ℤ} {i j : Label} (hi : i ∈ labels L m.natAbs)
    (hj : j ∈ labels L m'.natAbs) (hr : 0 < r) (hc : c ∈ Set.Icc (-1) 1) (φ : ℝ) :
    conj (zernikeFun i.2 i.ell m (r • direction c φ)) *
        zernikeFun j.2 j.ell m' (r • direction c φ) =
      (zernikeRadial i.1 r * zernikeRadial j.1 r *
          (assocLegendre i.ell m.natAbs c * assocLegendre j.ell m'.natAbs c / (2 * π)) : ℝ) *
        Complex.exp ((m' - m : ℤ) * I * φ) := by
  have key {m : ℤ} {i} (h : i ∈ labels L m.natAbs) : zernikeFun i.2 i.ell m (r • direction c φ) =
      zernikeRadial i.1 r * solidY i.ell m (direction c φ) := by
    rw [zernikeFun_smul (mem_Ico.1 (Label.spec h).1).1 _ hr (norm_direction hc φ),
      zernikeRadial_eq _ hr, ← congrArg (bessel <| · + 1) (Label.spec h).2,
      ← congrArg (Nat.cast (R := ℝ)) (Label.spec h).2]
    --> ⊢ ↑(√(2 * (2 * (↑i.ell + 2 * ↑i.snd) + 3) / π) * bessel (i.ell + 2 * i.snd + 1) r / r) * solidY i.ell m (direction c φ) = ↑(√(2 * (2 * ↑(i.ell + 2 * i.snd) + 3) / π) * bessel (i.ell + 2 * i.snd + 1) r / r) * solidY i.ell m (direction c φ)
    push_cast
    --> ⊢ ↑… * ↑(bessel (i.ell + 2 * i.snd + 1) r) / ↑r * solidY i.ell m (direction c φ) = ↑√(2 * (2 * (↑i.ell + 2 * ↑i.snd) + 3) / π) * ↑(bessel (i.ell + 2 * i.snd + 1) r) / ↑r * solidY i.ell m (direction c φ)
    rfl
  rw [← sq_sqrt two_pi_pos.le]
  --> ⊢ … = ↑(… * (… / √(2 * π) ^ 2)) * Complex.exp (↑(m' - m) * I * ↑φ)
  simp only [key hi, key hj, solidY_direction hc, map_mul, Complex.conj_ofReal, ← Complex.exp_conj,
    map_intCast, Complex.conj_I, Int.cast_sub, sub_mul, Complex.exp_sub, mul_neg, neg_mul,
    Complex.exp_neg]
  --> ⊢ ↑(zernikeRadial i.fst r) * (↑(assocLegendre i.ell m.natAbs c / √(2 * π)) * (Complex.exp (↑m * I * ↑φ))⁻¹) * (↑(zernikeRadial j.fst r) * (↑(assocLegendre j.ell m'.natAbs c / √(2 * π)) * Complex.exp (↑m' * I * ↑φ))) = … * (Complex.exp (↑m' * I * ↑φ) / Complex.exp (↑m * I * ↑φ))
  push_cast
  --> ⊢ ↑(zernikeRadial i.fst r) * (↑(assocLegendre i.ell m.natAbs c) / ↑√(2 * π) * (Complex.exp (↑m * I * ↑φ))⁻¹) * (↑(zernikeRadial j.fst r) * (↑(assocLegendre j.ell m'.natAbs c) / ↑√(2 * π) * Complex.exp (↑m' * I * ↑φ))) = ↑(zernikeRadial i.fst r) * ↑(zernikeRadial j.fst r) * (↑(assocLegendre i.ell m.natAbs c) * ↑(assocLegendre j.ell m'.natAbs c) / ↑√(2 * π) ^ 2) * …
  ring

theorem isAxial_zernikePair {m : ℤ} {i j : Label} (hi : i ∈ labels L m.natAbs)
    (hj : j ∈ labels L m.natAbs) :
    IsAxial (fun t => conj (zernikeFun i.2 i.ell m t) * zernikeFun j.2 j.ell m t)
      (zernikePair m.natAbs i j · ·) := fun r hr c hc φ => by
  --> ⊢ (fun t => (starRingEnd ℂ) (zernikeFun i.snd i.ell m t) * zernikeFun j.snd j.ell m t) (r • direction c φ) = (fun x1 x2 => ↑(zernikePair m.natAbs i j x1 x2)) r c
  simp [conj_zernikeFun_mul hi hj hr hc, zernikePair, angularPair_eq hc]

/-- An axial potential conserves `m`. -/
theorem IsAxial.integral_zernikeFun {m m' : ℤ} {i j : Label} (h : IsAxial g F) (hg : Continuous g)
    (hi : i ∈ labels L m.natAbs) (hj : j ∈ labels L m'.natAbs) (hm : m ≠ m') :
    ∫ t, g t * (conj (zernikeFun i.2 i.ell m t) * zernikeFun j.2 j.ell m' t) = 0 := by
  by_contra h₀
  --> h₀ : ¬∫ (t : Space), g t * ((starRingEnd ℂ) (zernikeFun i.snd i.ell m t) * zernikeFun j.snd j.ell m' t) = 0
  --> ⊢ False
  refine h₀ ((integral_spherical (.of_integral_ne_zero h₀)).trans
    (setIntegral_eq_zero_of_forall_eq_zero fun r hr => ?_))
  --> r : ℝ;  hr : r ∈ Set.Ioi 0
  --> ⊢ r ^ 2 • ∫ (ω : Space), g (r • ω) * ((starRingEnd ℂ) (zernikeFun i.snd i.ell m (r • ω)) * zernikeFun j.snd j.ell m' (r • ω)) ∂sphereMeasure = 0
  have := continuous_zernikeFun
  --> this : ∀ (p l : ℕ) (m : ℤ), Continuous (zernikeFun p l m)
  rw [integral_sphere (by fun_prop),
    intervalIntegral.integral_congr (g := fun _ => 0) fun c hc => ?_]
  --> ⊢ r ^ 2 • ∫ (x : ℝ) in -1..1, 0 = 0
  · simp
  --> c : ℝ;  hc : c ∈ Set.uIcc (-1) 1
  --> ⊢ ∫ (φ : ℝ) in -π..π, g (r • direction c φ) * ((starRingEnd ℂ) (zernikeFun i.snd i.ell m (r • direction c φ)) * zernikeFun j.snd j.ell m' (r • direction c φ)) = (fun x => 0) c
  rw [Set.uIcc_of_le (by norm_num)] at hc
  --> hc : c ∈ Set.Icc (-1) 1
  simp only [h r hr c hc, conj_zernikeFun_mul hi hj hr hc, intervalIntegral.integral_const_mul,
    integral_exp_int_mul, ite_eq_right (sub_ne_zero.2 hm.symm), mul_zero]

/-! ### The grid -/

/-- A rule of quadrature, with the ellipse on which we shall bound the integrand. -/
structure Rule where
  size : ℕ
  (node weight : ℕ → ℝ)
  η : ℝ

/-- The rule is as good as Gauss's. -/
structure Rule.Valid (Q : Rule) : Prop where
  isRule : IsRule Q.size (2 * Q.size) Q.node Q.weight 1e-32
  pos : 0 < Q.η

/-- The error for an integrand that is at most 1 on the ellipse. -/
noncomputable def Rule.error (Q : Rule) : ℝ := ruleError (2 * Q.size) 1e-32 Q.η

/-- Concentric shells, each with a radial and an angular rule. -/
structure Grid where
  shells : ℕ
  edge : ℕ → ℝ
  (radial angular : ℕ → Rule)

/-- Bounds for the continuation along the line `(r x, c x)`: `exp (a Δ)` for Gaussians within `ζ` of
the origin, and `B` for pairs of orbitals. -/
structure IsTameLine (η : ℝ) (r c : ℝ → ℝ) (ζ Δ : ℝ) (L : ℕ) (B : ℝ) : Prop where
  gaussian : ∀ a ≥ 0, ∀ z,
    |z| ≤ ζ → Extends η (fun x => axialGaussian a z (r x) (c x)) (exp (a * Δ))
  pair : ∀ m, ∀ i ∈ labels L m, ∀ j ∈ labels L m,
    Extends η (fun x => zernikePair m i j (r x) (c x)) B

namespace Grid

variable (G : Grid) (ζ : ℝ) (L s : ℕ)

/-- The grid fills the ball of radius `R`. -/
structure Fills (R : ℝ) : Prop where
  first : G.edge 0 = 0
  last : G.edge G.shells = R
  edge : ∀ s < G.shells, 0 ≤ G.edge s ∧ G.edge s < G.edge (s + 1)
  rule : ∀ s < G.shells, (G.radial s).Valid ∧ (G.angular s).Valid

/-- Half the thickness of a shell. -/
noncomputable def half : ℝ := (G.edge (s + 1) - G.edge s) / 2

/-- The radius in the shell `s` that corresponds to `x ∈ [-1, 1]`. -/
noncomputable def radius (x : ℝ) : ℝ := G.edge s + G.half s + G.half s * x

/-- The grid's approximation to an integral over the ball. -/
noncomputable def sum (F : ℝ → ℝ → ℂ) : ℂ :=
  ∑ s ∈ range G.shells, ∑ a ∈ range (G.radial s).size,
    let r := G.radius s ((G.radial s).node a)
    (2 * π * G.half s * (G.radial s).weight a * r ^ 2 : ℝ) *
      ∑ b ∈ range (G.angular s).size, (G.angular s).weight b * F r ((G.angular s).node b)

/-- How negative the squared distance to a centre can become on the ellipses. -/
noncomputable def depth : ℝ :=
  max ((G.half s * sinh (G.radial s).η) ^ 2 - max 0 (G.radius s (-cosh (G.radial s).η) - ζ) ^ 2)
    ((ζ * sinh (G.angular s).η) ^ 2 - max 0 (G.edge s - ζ * cosh (G.angular s).η) ^ 2)

/-- How large a pair of orbitals can become on the ellipses. -/
noncomputable def growth : ℝ :=
  L * exp (2 * max (G.half s * sinh (G.radial s).η) (L * (G.angular s).η))

/-- The error on a shell for an integrand that is at most 1 on the ellipses. -/
noncomputable def error : ℝ :=
  2 * π * G.half s * G.radius s (exp (G.radial s).η) ^ 2 *
    (2 * (G.radial s).error + (2 + 1e-32) * (G.angular s).error)

variable {G s} {R : ℝ} (hG : G.Fills R)
include hG

theorem Fills.half_pos (hs : s < G.shells) : 0 < G.half s :=
  _root_.half_pos (sub_pos.2 (hG.edge s hs).2)

/-- The grid's `depth` and `growth` bound the Gaussians and the pairs of orbitals around each radial
and each angular line. -/
theorem Fills.isTameLine (hs : s < G.shells) {t : ℝ} (ht : t ∈ Set.Icc (-1) 1) :
    IsTameLine (G.radial s).η (G.radius s) (fun _ => t) ζ (G.depth ζ s) L (G.growth L s) ∧
    IsTameLine (G.angular s).η (fun _ => G.radius s t) (·) ζ (G.depth ζ s) L (G.growth L s) := by
  obtain ⟨⟨-, hη⟩, -, hη'⟩ := hG.rule s hs
  --> hη : 0 < (G.radial s).η;  hη' : 0 < (G.angular s).η
  have hh := (hG.half_pos hs).le
  --> hh : 0 ≤ G.half s
  have hsq {x y : ℝ} (h : x ≤ y) : max 0 x ^ 2 ≤ y ^ 2 :=
    sq_abs y ▸ pow_le_pow_left₀ (le_max_left ..) (max_le (abs_nonneg y) (h.trans (le_abs_self y))) 2
  have hexp {a Δ : ℝ} {w : ℂ} (ha : 0 ≤ a) (h : -w.re ≤ Δ) :
      ‖Complex.exp (-a * w)‖ ≤ exp (a * Δ) := by
    simpa [Complex.norm_exp] using mul_le_mul_of_nonneg_left h ha
  have hmul {x y a b : ℝ} (hx : |x| ≤ a) (hy : |y| ≤ b) :=
    abs_le.1 (norm_mul_le_of_le (a₁ := x) hx hy)
  --> hmul : ∀ {x y a b : ℝ}, |x| ≤ a → |y| ≤ b → -(a * b) ≤ x * y ∧ x * y ≤ a * b
  refine ⟨⟨fun a ha z hz => ?_, fun m i hi j hj => ?_⟩, fun a ha z hz => ?_, fun m i hi j hj => ?_⟩
  -- Along a radius, a Gaussian grows with the imaginary part, and falls with the distance from its
  -- centre.
  --> a : ℝ;  ha : a ≥ 0;  z : ℝ;  hz : |z| ≤ ζ
  --> ⊢ Extends (G.radial s).η (fun x => ↑(axialGaussian a z (G.radius s x) t)) (rexp (a * G.depth ζ s))
  · refine .of_rectangle (f := (axialGaussian a z · t))
      (F := fun w => Complex.exp (-a * (w ^ 2 - 2 * z * (w * t) + z ^ 2))) (by fun_prop)
      (by simp [axialGaussian]) hη.le _ hh fun w h₁ h₂ => hexp ha (le_max_of_le_left ?_)
    --> w : ℂ;  h₁ : |w.re - (G.edge s + G.half s)| ≤ G.half s * cosh (G.radial s).η
    --> h₂ : |w.im| ≤ G.half s * sinh (G.radial s).η
    --> ⊢ -(w ^ 2 - 2 * ↑z * (w * ↑t) + ↑z ^ 2).re ≤ (G.half s * sinh (G.radial s).η) ^ 2 - max 0 (G.radius s (-cosh (G.radial s).η) - ζ) ^ 2
    rw [show (w ^ 2 - 2 * z * (w * t) + z ^ 2 : ℂ).re =
        w.re ^ 2 - w.im ^ 2 - 2 * z * (w.re * t) + z ^ 2 by simp [sq]]
    --> ⊢ -(w.re ^ 2 - w.im ^ 2 - 2 * z * (w.re * t) + z ^ 2) ≤ …
    grw [hsq (y := w.re - z * t) (by rw [radius]; /-> ⊢ G.edge s + G.half s + G.half s * -cosh (G.radial s).η - ζ ≤ w.re - z * t -/ linarith [abs_le.1 h₁, hmul hz (abs_le.2 ht)])]
    --> ⊢ … ≤ … - (w.re - z * t) ^ 2
    linarith [hmul h₂ h₂,
      mul_le_of_le_one_right (sq_nonneg z) (sq_le_one_iff_abs_le_one t |>.2 (abs_le.2 ht))]
  --> m : ℕ;  i : Label;  hi : i ∈ labels L m;  j : Label;  hj : j ∈ labels L m
  --> ⊢ Extends (G.radial s).η (fun x => ↑(zernikePair m i j (G.radius s x) t)) (G.growth L s)
  · have h (n) := extends_zernikeRadial n hη.le (G.edge s + G.half s) hh
    --> h : ∀ (n : ℕ), Extends (G.radial s).η (fun x => ↑(zernikeRadial n (G.edge s + G.half s + G.half s * x))) (rexp (G.half s * sinh (G.radial s).η))
    refine ((((h i.1).mul (h j.1)).mul (.const
      ((extends_angularPair (Label.spec hi).1 (Label.spec hj).1 le_rfl).norm_le ht))).mono ?_).congr
      (by simp [zernikePair, radius])
    --> ⊢ rexp (G.half s * sinh (G.radial s).η) * rexp (G.half s * sinh (G.radial s).η) * (↑L * rexp (2 * ↑L * 0)) ≤ G.growth L s
    grw [growth, ← le_max_left, mul_zero, exp_zero, mul_one, two_mul, exp_add, mul_comm]
  -- Along the cosine it is an exponential, and the orbitals are polynomials.
  --> a : ℝ;  ha : a ≥ 0;  z : ℝ;  hz : |z| ≤ ζ
  --> ⊢ Extends (G.angular s).η (fun x => ↑(axialGaussian a z (G.radius s t) x)) (rexp (a * G.depth ζ s))
  · have hr : G.edge s ≤ G.radius s t := by grw [radius, ← ht.1]; /-> ⊢ G.edge s ≤ G.edge s + G.half s + G.half s * -1 -/ linarith
    generalize G.radius s t = r at hr
    --> r : ℝ;  hr : G.edge s ≤ r
    --> ⊢ Extends (G.angular s).η (fun x => ↑(axialGaussian a z r x)) (rexp (a * G.depth ζ s))
    refine (Extends.of_rectangle (f := (axialGaussian a z r ·))
      (F := fun w => Complex.exp (-a * (r ^ 2 - 2 * z * (r * w) + z ^ 2))) (by fun_prop)
      (by simp [axialGaussian]) hη'.le 0 zero_le_one
      fun w h₁ _ => hexp ha (le_max_of_le_right ?_)).congr (by simp)
    --> w : ℂ;  h₁ : |w.re - 0| ≤ 1 * cosh (G.angular s).η;  x✝ : |w.im| ≤ 1 * sinh (G.angular s).η
    --> ⊢ -(↑r ^ 2 - 2 * ↑z * (↑r * w) + ↑z ^ 2).re ≤ (ζ * sinh (G.angular s).η) ^ 2 - max 0 (G.edge s - ζ * cosh (G.angular s).η) ^ 2
    rw [sub_zero, one_mul] at h₁
    --> h₁ : |w.re| ≤ cosh (G.angular s).η
    rw [show (r ^ 2 - 2 * z * (r * w) + z ^ 2 : ℂ).re = r ^ 2 - 2 * z * (r * w.re) + z ^ 2 by
      simp [sq]]
    --> ⊢ -(r ^ 2 - 2 * z * (r * w.re) + z ^ 2) ≤ …
    grw [hsq (y := r - z * w.re) (by linarith [hmul hz h₁])]
    --> ⊢ -(r ^ 2 - 2 * z * (r * w.re) + z ^ 2) ≤ (ζ * sinh (G.angular s).η) ^ 2 - (r - z * w.re) ^ 2
    linear_combination z ^ 2 * (hmul h₁ h₁).2 + sinh (G.angular s).η ^ 2 * (hmul hz hz).2 +
      z ^ 2 * cosh_sq (G.angular s).η
  --> m : ℕ;  i : Label;  hi : i ∈ labels L m;  j : Label;  hj : j ∈ labels L m
  --> ⊢ Extends (G.angular s).η (fun x => ↑(zernikePair m i j (G.radius s t) x)) (G.growth L s)
  · have h (n) := Extends.const (η := (G.angular s).η)
      ((extends_zernikeRadial n le_rfl (G.edge s + G.half s) hh).norm_le ht)
    --> h : ∀ (n : ℕ), Extends (G.angular s).η (fun x => ↑(zernikeRadial n (G.edge s + G.half s + G.half s * t))) (rexp (G.half s * sinh 0))
    refine ((((h i.1).mul (h j.1)).mul
      (extends_angularPair (Label.spec hi).1 (Label.spec hj).1 hη'.le)).mono ?_).congr
      (by simp [zernikePair, radius])
    --> ⊢ rexp (G.half s * sinh 0) * rexp (G.half s * sinh 0) * (↑L * rexp (2 * ↑L * (G.angular s).η)) ≤ G.growth L s
    grw [growth, ← le_max_right]
    --> ⊢ … ≤ ↑L * rexp (2 * (↑L * (G.angular s).η))
    simp [mul_assoc]

/-- **The error of the grid**, from a bound `M` on the integrand along tame lines. -/
theorem Fills.norm_integral_sub_le (hR : 0 ≤ R) (h : IsAxial g F) (hg : Continuous g)
    (hF : Continuous F.uncurry) (M : ℝ → ℝ → ℝ)
    (hM : ∀ {η r c Δ B}, IsTameLine η r c ζ Δ L B → Extends η (fun x => F (r x) (c x)) (M Δ B)) :
    ‖(∫ x in Metric.ball 0 R, g x) - G.sum F‖ ≤
      ∑ s ∈ range G.shells, G.error s * M (G.depth ζ s) (G.growth L s) := by
  rw [h.integral_ball hg hR, ← hG.first, ← hG.last,
    ← intervalIntegral.sum_integral_adjacent_intervals
      fun _ _ => Continuous.intervalIntegrable (by fun_prop) _ _,
    mul_sum, sum, ← sum_sub_distrib]
  --> ⊢ ‖∑ x ∈ range G.shells, ((2 * ↑π * ∫ (x : ℝ) in G.edge x..G.edge (x + 1), ∫ (c : ℝ) in -1..1, ↑x ^ 2 * F x c) - ∑ a ∈ range (G.radial x).size, have r := G.radius x ((G.radial x).node a); ↑(2 * π * G.half x * (G.radial x).weight a * r ^ 2) * ∑ b ∈ range (G.angular x).size, ↑((G.angular x).weight b) * F r ((G.angular x).node b))‖ ≤ …
  refine norm_sum_le_of_le _ fun s hs => ?_
  --> s : ℕ;  hs : s ∈ range G.shells
  --> ⊢ ‖(2 * ↑π * ∫ (x : ℝ) in G.edge s..G.edge (s + 1), ∫ (c : ℝ) in -1..1, ↑x ^ 2 * F x c) - ∑ a ∈ range (G.radial s).size, have r := G.radius s ((G.radial s).node a); ↑(2 * π * G.half s * (G.radial s).weight a * r ^ 2) * ∑ b ∈ range (G.angular s).size, ↑((G.angular s).weight b) * F r ((G.angular s).node b)‖ ≤ …
  rw [mem_range] at hs
  --> hs : s < G.shells
  obtain ⟨⟨h₁, hη⟩, h₂, hη'⟩ := hG.rule s hs
  --> h₁ : IsRule (G.radial s).size (2 * (G.radial s).size) (G.radial s).node (G.radial s).weight 1e-32
  --> hη : 0 < (G.radial s).η
  --> h₂ : IsRule (G.angular s).size (2 * (G.angular s).size) (G.angular s).node (G.angular s).weight 1e-32
  --> hη' : 0 < (G.angular s).η
  have hh := (hG.half_pos hs).le
  --> hh : 0 ≤ G.half s
  have hr : Extends (G.radial s).η (G.radius s ·) (G.radius s (exp (G.radial s).η)) :=
    .of_rectangle (f := (↑)) differentiable_id (fun _ => rfl) hη.le _ hh fun z h₁ h₂ => by
      --> z : ℂ;  h₁ : |z.re - (G.edge s + G.half s)| ≤ G.half s * cosh (G.radial s).η
      --> h₂ : |z.im| ≤ G.half s * sinh (G.radial s).η  ⊢ ‖id z‖ ≤ G.radius s (rexp (G.radial s).η)
      grw [id, Complex.norm_le_abs_re_add_abs_im, radius, ← cosh_add_sinh]
      --> ⊢ |z.re| + |z.im| ≤ G.edge s + G.half s + G.half s * (cosh (G.radial s).η + sinh (G.radial s).η)
      linarith [abs_sub_abs_le_abs_sub z.re (G.edge s + G.half s),
        abs_of_nonneg (add_nonneg (hG.edge s hs).1 hh)]
  -- On each shell we have a product of two rules, for the radius and the cosine.
  have key := norm_mul_le_of_le (Complex.norm_of_nonneg (mul_nonneg two_pi_pos.le hh)).le <|
    h₁.norm_product_sub_le h₂ (f := fun x c => G.radius s x * G.radius s x * F (G.radius s x) c)
      hη hη' (Continuous.measurable (by unfold radius; fun_prop)) fun t ht =>
        ⟨(hr.mul hr).mul (hM (hG.isTameLine ζ L hs ht).1),
          (Extends.const ((hr.mul hr).norm_le ht)).mul (hM (hG.isTameLine ζ L hs ht).2)⟩
  have e := intervalIntegral.smul_integral_comp_add_mul (a := -1) (b := 1)
    (fun r => ∫ c in -1..1, r ^ 2 * F r c) (G.half s) (G.edge s + G.half s)
  --> e : G.half s • ∫ (x : ℝ) (c : ℝ) in -1..1, ↑(G.edge s + G.half s + G.half s * x) ^ 2 * F (G.edge s + G.half s + G.half s * x) c = ∫ (x : ℝ) in G.edge s + G.half s + G.half s * -1..G.edge s + G.half s + G.half s * 1, ∫ (c : ℝ) in -1..1, ↑x ^ 2 * F x c
  rw [mul_neg_one, add_neg_cancel_right,
    show _ + G.half s * 1 = G.edge (s + 1) by rw [half]; ring] at e
  --> e : … = ∫ (x : ℝ) in G.edge s..G.edge (s + 1), ∫ (c : ℝ) in -1..1, ↑x ^ 2 * F x c
  refine (key.trans_eq (by simp only [error, Rule.error]; ring)).trans_eq' (congrArg _ ?_)
  --> ⊢ ↑(2 * π * G.half s) * ((∫ (s_1 : ℝ) (t : ℝ) in -1..1, ↑(G.radius s s_1) * ↑(G.radius s s_1) * F (G.radius s s_1) t) - ∑ i ∈ range (G.radial s).size, ↑((G.radial s).weight i) * ∑ j ∈ range (G.angular s).size, ↑((G.angular s).weight j) * (↑(G.radius s ((G.radial s).node i)) * ↑(G.radius s ((G.radial s).node i)) * F (G.radius s ((G.radial s).node i)) ((G.angular s).node j))) = …
  rw [← e]
  --> ⊢ … = (2 * ↑π * G.half s • ∫ (x : ℝ) (c : ℝ) in -1..1, ↑(G.edge s + G.half s + G.half s * x) ^ 2 * F (G.edge s + G.half s + G.half s * x) c) - …
  simp only [mul_sub, mul_sum, sq, radius, Complex.real_smul, Complex.ofReal_mul,
    Complex.ofReal_ofNat, mul_assoc, mul_left_comm ((G.angular s).weight _ : ℂ)]

end Grid

end Jellium.OneSided

end Jellium.Upper.OneSided.Cubature

section Jellium.Upper.Kick.Galerkin

/-!
# Operators in a finite basis

A matrix and finitely many orthonormal vectors define an operator, such as their projection.

Galerkin's method replaces an operator `A` by its compression `E * A * E`, where `E` is that
projection.
-/

open MeasureTheory Finset Jellium.Math
open scoped Shortcuts ComplexConjugate ComplexInnerProductSpace

namespace Jellium.Kick

section Operators

variable {H ι : Type*} [NormedAddCommGroup H] [InnerProductSpace ℂ H] {s : Finset ι} {b : ι → H}
  (S Y : ι → ι → ℂ)

/-- The operator with the matrix `S` between the vectors `b i`, for `i ∈ s`. -/
noncomputable def ofMatrix (s : Finset ι) (b : ι → H) (S : ι → ι → ℂ) : H →L[ℂ] H :=
  ∑ i ∈ s, ∑ j ∈ s, S i j • ketBra (b i) (b j)

variable [CompleteSpace H] {A E : H →L[ℂ] H}

variable [DecidableEq ι] (hb : ∀ i ∈ s, ∀ j ∈ s, ⟪b i, b j⟫ = if i = j then 1 else 0)
include hb

/-- The projection onto the span of the `b i`. It compresses an operator to its matrix, and the
Hilbert–Schmidt norm of a product with it is a finite sum. -/
theorem exists_projection :
    ∃ E : H →L[ℂ] H, IsStarProjection E ∧
      (∀ A, E * A * E = ofMatrix s b fun i j => ⟪b i, A (b j)⟫) ∧
      ∀ A, hsNorm (A * E) ^ 2 = ∑ i ∈ s, ‖A (b i)‖ ^ 2 := …  -- left out, as it's much like another proof

end Operators

end Jellium.Kick

end Jellium.Upper.Kick.Galerkin

section Jellium.Upper.OneSided.Galerkin

/-!
# Solving for a kick in a finite basis

Take finitely many orthonormal orbitals `b` in the Fermi sea. What they miss of a kick `u` is known
from two traces, with no need for completeness. So an approximate matrix `S` of `u - 1`, and an
approximate inverse `1 + Y` of `1 + S`, give the inverse and the determinant of `T[u]` with rigorous
errors.

Those two steps are `IsKick.truncation` and `IsWeakKick.galerkin`. We never compute a determinant:
its squared modulus is `det (1 - X)`, with the small operator `X = 1 - T† T`, and the traces of `X`
and `X ^ 2` enclose that.
-/

open MeasureTheory Finset Jellium.Math
open scoped Shortcuts ComplexConjugate ComplexInnerProductSpace

namespace Jellium.Kick

section Operators

variable {H ι : Type*} [NormedAddCommGroup H] [InnerProductSpace ℂ H] {s : Finset ι} {b : ι → H}
  (S Y : ι → ι → ℂ)

/-- The Frobenius norm. -/
noncomputable def matrixNorm (s : Finset ι) (S : ι → ι → ℂ) : ℝ := √(∑ i ∈ s, ∑ j ∈ s, ‖S i j‖ ^ 2)

theorem ofMatrix_add :
    ofMatrix s b (fun i j => S i j + Y i j) = ofMatrix s b S + ofMatrix s b Y := by
  simp only [ofMatrix, add_smul, sum_add_distrib]

theorem ofMatrix_sub :
    ofMatrix s b (fun i j => S i j - Y i j) = ofMatrix s b S - ofMatrix s b Y := by
  simp only [ofMatrix, sub_smul, sum_sub_distrib]

theorem inner_ofMatrix (v w : H) :
    ⟪v, ofMatrix s b S w⟫ = ∑ i ∈ s, ∑ j ∈ s, S i j * (⟪b j, w⟫ * ⟪v, b i⟫) := by
  simp only [ofMatrix, _root_.sum_apply, _root_.smul_apply, ketBra_apply, inner_sum,
    inner_smul_right]

variable [CompleteSpace H] {A E : H →L[ℂ] H}

theorem star_ofMatrix : star (ofMatrix s b S) = ofMatrix s b fun i j => conj (S j i) := by
  simp only [ofMatrix, star_sum, star_smul, star_ketBra]
  --> ⊢ ∑ x ∈ s, ∑ x_1 ∈ s, star (S x x_1) • ketBra (b x_1) (b x) = ∑ x ∈ s, ∑ x_1 ∈ s, (starRingEnd ℂ) (S x_1 x) • ketBra (b x) (b x_1)
  exact sum_comm

theorem isHS_ofMatrix : IsHS (ofMatrix s b S) :=
  (IsTraceClass.sum _ fun _ => .sum _ fun _ => (isTraceClass_ketBra _ _).smul _).isHS

theorem hsInner_ofMatrix :
    hsInner A (ofMatrix s b S) = ∑ i ∈ s, ∑ j ∈ s, S i j * conj ⟪b i, A (b j)⟫ := by
  simp only [hsInner, ofMatrix, ← sum_product', mul_sum, smul_ketBra, mul_ketBra]
  --> ⊢ trace (∑ x ∈ s ×ˢ s, ketBra ((star A) (S x.1 x.2 • b x.1)) (b x.2)) = ∑ x ∈ s ×ˢ s, S x.1 x.2 * (starRingEnd ℂ) ⟪b x.1, A (b x.2)⟫
  rw [IsTraceClass.trace_sum _ fun _ => isTraceClass_ketBra _ _]
  --> ⊢ ∑ j ∈ s ×ˢ s, trace (ketBra ((star A) (S j.1 j.2 • b j.1)) (b j.2)) = …
  simp only [trace_ketBra, inner_star_apply, inner_smul_right, inner_conj_symm]

variable [DecidableEq ι] (hb : ∀ i ∈ s, ∀ j ∈ s, ⟪b i, b j⟫ = if i = j then 1 else 0)
include hb

omit [CompleteSpace H] in
theorem ofMatrix_mul :
    ofMatrix s b (fun i j => ∑ k ∈ s, Y i k * S k j) = ofMatrix s b Y * ofMatrix s b S := by
  refine ContinuousLinearMap.ext fun w => ext_inner_left ℂ fun v => ?_
  --> w v : H
  --> ⊢ ⟪v, (ofMatrix s b fun i j => ∑ k ∈ s, Y i k * S k j) w⟫ = ⟪v, (ofMatrix s b Y * ofMatrix s b S) w⟫
  simp +contextual only [mul_apply_eq_comp, inner_ofMatrix, hb, mul_ite, mul_one, mul_zero,
    sum_ite_irrel, sum_const_zero, sum_ite_eq, ite_true, sum_mul, mul_sum, mul_assoc]
  --> ⊢ ∑ x ∈ s, ∑ x_1 ∈ s, ∑ x_2 ∈ s, Y x x_2 * (S x_2 x_1 * (⟪b x_1, w⟫ * ⟪v, b x⟫)) = ∑ x ∈ s, ∑ x_1 ∈ s, ∑ i ∈ s, Y x x_1 * (S x_1 i * (⟪b i, w⟫ * ⟪v, b x⟫))
  exact sum_congr rfl fun _ _ => sum_comm

theorem hsNorm_ofMatrix : hsNorm (ofMatrix s b S) = matrixNorm s S := by
  rw [(isHS_ofMatrix S).hsNorm_eq_sqrt, hsInner_ofMatrix]
  --> ⊢ √(∑ i ∈ s, ∑ j ∈ s, S i j * (starRingEnd ℂ) ⟪b i, (ofMatrix s b S) (b j)⟫).re = matrixNorm s S
  simp +contextual only [inner_ofMatrix, hb, mul_ite, mul_one, mul_zero, sum_ite_irrel,
    sum_const_zero, sum_ite_eq, sum_ite_eq', ite_true, Complex.mul_conj', ← Complex.ofReal_pow,
    Complex.re_sum, Complex.ofReal_re, matrixNorm]

theorem hsLe_ofMatrix : HSLe (ofMatrix s b S) (matrixNorm s S) :=
  ⟨isHS_ofMatrix S, (hsNorm_ofMatrix S hb).le⟩

end Operators

variable {ι : Type*} [DecidableEq ι] {s : Finset ι} {b : ι → Orbital} {kF : ℝ} {u : Space → ℂ}

/-! ### Kicks -/

/-- The square of the Hilbert-Schmidt norm of `(u - 1) P`. -/
noncomputable def kickStrength (kF : ℝ) (u : Space → ℂ) : ℝ :=
  (∫ x, ‖u x - 1‖ ^ 2) * fermiKernel kF 0

/-- The optical theorem for a pure phase. -/
theorem IsKick.norm_sub_one_sq (hu : IsKick u) (x : Space) : ‖u x - 1‖ ^ 2 = -2 * (u x - 1).re := by
  rw [Complex.sq_norm, Complex.normSq_sub, ← Complex.sq_norm, hu.norm_eq]
  --> ⊢ 1 ^ 2 + Complex.normSq 1 - 2 * (u x * (starRingEnd ℂ) 1).re = -2 * (u x - 1).re
  simp only [map_one, mul_one, Complex.sub_re, Complex.one_re]
  --> ⊢ 1 ^ 2 + 1 - 2 * (u x).re = -2 * ((u x).re - 1)
  ring

/-- The strength of a kick either excites the sea, or acts within it. -/
theorem IsKick.hsNorm_excitation_sq (hu : IsKick u) :
    hsNorm (excitation kF u) ^ 2 = kickStrength kF u - hsNorm (toeplitz kF u - 1) ^ 2 := by
  have := hsInner_excitation kF hu.memLp_sub_one hu.2 hu.memLp_sub_one hu.2
  --> this : hsInner (excitation kF fun x => u x - 1) (excitation kF fun x => u x - 1) = (∫ (x : Space), (starRingEnd ℂ) (u x - 1) * (u x - 1)) * ↑(fermiKernel kF 0) - ∫ (x : Space), (u x - 1) * ∫ (y : Space), (starRingEnd ℂ) (u y - 1) * ↑(fermiKernel kF (y - x)) ^ 2
  rw [← hsInner_mixture_fermiVec kF hu.2 hu.2, ← sub_eq_of_eq_add' (hu.toeplitz_eq kF),
    excitation_sub_one kF hu.memLp, (hu.isHS kF).hsInner_self,
    (hu.hasDet kF).sub_one.isHS.hsInner_self] at this
  --> this : ↑(hsNorm (excitation kF u) ^ 2) = … - ↑(hsNorm (toeplitz kF u - 1) ^ 2)
  simp only [Complex.conj_mul', ← Complex.ofReal_pow, integral_complex_ofReal] at this
  --> this : ↑(hsNorm (excitation kF u) ^ 2) = ↑(∫ (x : Space), ‖u x - 1‖ ^ 2) * ↑(fermiKernel kF 0) - ↑(hsNorm (toeplitz kF u - 1) ^ 2)
  exact_mod_cast this

/-- **The error of truncation**, from the part `ℓ` of the kick's strength that the basis misses. -/
theorem IsKick.truncation (hu : IsKick u) {ℓ : ℝ}
    (hb : ∀ i ∈ s, ∀ j ∈ s, ⟪b i, b j⟫ = if i = j then 1 else 0)
    (hP : ∀ i, fermiProj kF (b i) = b i)
    (hℓ : kickStrength kF u + 2 * ∑ i ∈ s, (⟪b i, mulOp (u · - 1) (b i)⟫).re ≤ ℓ) :
    let A := toeplitz kF u - 1
    let S := ofMatrix s b fun i j => ⟪b i, mulOp (u · - 1) (b j)⟫
    hsNorm (A - S) ^ 2 ≤ 2 * ℓ ∧ hsNorm A ^ 2 = hsNorm S ^ 2 + hsNorm (A - S) ^ 2 := by
  intro A S
  --> A S : Orbital →L[ℂ] Orbital
  --> ⊢ hsNorm (A - S) ^ 2 ≤ 2 * ℓ ∧ hsNorm A ^ 2 = hsNorm S ^ 2 + hsNorm (A - S) ^ 2
  obtain ⟨E, hE, hmat, hsum⟩ := exists_projection hb
  --> E : Orbital →L[ℂ] Orbital;  hE : IsStarProjection E
  --> hmat : ∀ (A : Orbital →L[ℂ] Orbital), E * A * E = ofMatrix s b fun i j => ⟪b i, A (b j)⟫
  --> hsum : ∀ (A : Orbital →L[ℂ] Orbital), hsNorm (A * E) ^ 2 = ∑ i ∈ s, ‖A (b i)‖ ^ 2
  have hA : IsHS A := (hu.hasDet kF).sub_one.isHS
  -- As `|u - 1|² = -2 Re (u - 1)`, the diagonal of the matrix tells how much of the kick the basis
  -- sees.
  have leak {v} (hv : IsKick v) (h : ∀ x, ‖v x - 1‖ = ‖u x - 1‖) :
      hsNorm ((toeplitz kF v - 1) * (1 - E)) ^ 2 ≤ ℓ := by
    have hV := isHS_mulOp_fermiProj kF hv.memLp_sub_one hv.2
    --> hV : IsHS ((mulOp fun x => v x - 1) * fermiProj kF)
    have hvv : star (mulOp (v · - 1)) * mulOp (v · - 1) +
        (mulOp (u · - 1) + star (mulOp (u · - 1))) = (0 : ℂ) • 1 := by
      have hv' := hv.memLp_sub_one
      --> hv' : MemLp (fun x => v x - 1) ⊤ volume
      have hu' := hu.memLp_sub_one
      --> hu' : MemLp (fun x => u x - 1) ⊤ volume
      rw [star_mulOp hv', star_mulOp hu', ← mulOp_mul (memLp_conj hv') hv', ← mulOp_const,
        ← mulOp_add hu' (memLp_conj hu'),
        ← mulOp_add (g' := fun _ => _ + _)
          ((memLp_conj hv').fun_mul hv') (hu'.add (memLp_conj hu'))]
      --> ⊢ (mulOp fun x => (starRingEnd ℂ) (v x - 1) * (v x - 1) + (u x - 1 + (starRingEnd ℂ) (u x - 1))) = mulOp fun x => 0
      simp only [Complex.conj_mul', h, ← Complex.ofReal_pow, hu.norm_sub_one_sq, Complex.add_conj,
        neg_mul, Complex.ofReal_neg, neg_add_cancel]
    have hnorm (φ) : ‖mulOp (v · - 1) φ‖ ^ 2 = -(2 * RCLike.re ⟪φ, mulOp (u · - 1) φ⟫) := by
      simpa only [add_apply, mul_apply_eq_comp, inner_add_right, inner_star_apply, map_add,
          inner_self_eq_norm_sq, inner_re_symm (mulOp _ φ) φ, zero_smul, zero_apply,
          inner_zero_right, map_zero, two_mul, eq_neg_iff_add_eq_zero] using
        congr(RCLike.re ⟪φ, $hvv φ⟫)
    have h₁ := hV.hsNorm_sq_eq_add hE
    --> h₁ : hsNorm ((mulOp fun x => v x - 1) * fermiProj kF) ^ 2 = hsNorm ((mulOp fun x => v x - 1) * fermiProj kF * E) ^ 2 + hsNorm ((mulOp fun x => v x - 1) * fermiProj kF * (1 - E)) ^ 2
    simp only [hsNorm_mulOp_fermiProj_sq kF hv.memLp_sub_one hv.2, hsum, mul_apply_eq_comp, hP, h,
      hnorm, sum_neg_distrib, ← mul_sum, RCLike.re_to_complex] at h₁
    --> h₁ : (∫ (x : Space), ‖u x - 1‖ ^ 2) * fermiKernel kF 0 = -(2 * ∑ i ∈ s, ⟪b i, (mulOp fun x => u x - 1) (b i)⟫.re) + …
    grw [hv.toeplitz_eq_one_add, add_sub_cancel_left, mul_assoc (fermiProj kF), mul_assoc,
      ((hV.mul_right _).hsLe.contract_left norm_fermiProj_le).sq_le, ← hℓ, kickStrength]
    --> ⊢ hsNorm ((mulOp fun x => v x - 1) * fermiProj kF * (1 - E)) ^ 2 ≤ (∫ (x : Space), ‖u x - 1‖ ^ 2) * fermiKernel kF 0 + 2 * ∑ i ∈ s, ⟪b i, (mulOp fun x => u x - 1) (b i)⟫.re
    linarith
  -- The conjugate kick gives the same bound for the rows.
  have h₁ := leak hu.conjugate fun x => by rw [← Complex.norm_conj]; /-> x : Space  ⊢ ‖(starRingEnd ℂ) ((starRingEnd ℂ) (u x) - 1)‖ = ‖u x - 1‖ -/ simp
  --> h₁ : hsNorm (((toeplitz kF fun x => (starRingEnd ℂ) (u x)) - 1) * (1 - E)) ^ 2 ≤ ℓ
  rw [← star_toeplitz kF hu.memLp, ← star_one, ← star_sub, star_one] at h₁
  --> h₁ : hsNorm (star (toeplitz kF u - 1) * (1 - E)) ^ 2 ≤ ℓ
  have hS : E * A * E = S := by
    simp only [hmat, A, S, hu.toeplitz_eq_one_add, add_sub_cancel_left, mul_apply_eq_comp, hP]
    --> ⊢ (ofMatrix s b fun i j => ⟪b i, (fermiProj kF) ((mulOp fun x => u x - 1) (b j))⟫) = ofMatrix s b fun i j => ⟪b i, (mulOp fun x => u x - 1) (b j)⟫
    rw [← star_fermiProj]
    --> ⊢ (ofMatrix s b fun i j => ⟪b i, (star (fermiProj kF)) ((mulOp fun x => u x - 1) (b j))⟫) = …
    simp only [inner_star_apply, hP]
  -- Pythagoras's theorem adds the missing columns and the missing rows.
  have h₂ := (hA.sub (isHS_ofMatrix _) : IsHS (A - S)).hsNorm_sq_eq_add hE
  --> h₂ : hsNorm (A - S) ^ 2 = hsNorm ((A - S) * E) ^ 2 + hsNorm ((A - S) * (1 - E)) ^ 2
  have h₃ := (hA.mul_right E).star.hsNorm_sq_eq_add hE
  --> h₃ : hsNorm (star (A * E)) ^ 2 = hsNorm (star (A * E) * E) ^ 2 + hsNorm (star (A * E) * (1 - E)) ^ 2
  have e₁ : (A - S) * (1 - E) = A * (1 - E) := by
    rw [sub_mul, ← hS, mul_assoc, hE.mul_one_sub_self, mul_zero, sub_zero]
  have e₂ : star ((A - S) * E) = star (A * E) * (1 - E) := by
    simp only [← hS, sub_mul, mul_one_sub, star_sub, mul_assoc, hE.1.eq, star_mul, hE.2.star_eq]
  have e₃ : star (A * E) * E = star S := by simp only [← hS, star_mul, hE.2.star_eq, mul_assoc]
  have h₄ := ((hA.star.mul_right (1 - E)).hsLe.contract_left
    ((norm_star E).trans_le hE.norm_le)).sq_le
  --> h₄ : hsNorm (star E * (star A * (1 - E))) ^ 2 ≤ hsNorm (star A * (1 - E)) ^ 2
  rw [e₁, ← hsNorm_star (_ * E), e₂] at h₂
  --> h₂ : hsNorm (A - S) ^ 2 = hsNorm (star (A * E) * (1 - E)) ^ 2 + hsNorm (A * (1 - E)) ^ 2
  rw [e₃, hsNorm_star, hsNorm_star] at h₃
  --> h₃ : hsNorm (A * E) ^ 2 = hsNorm S ^ 2 + hsNorm (star (A * E) * (1 - E)) ^ 2
  rw [← mul_assoc, ← star_mul] at h₄
  --> h₄ : hsNorm (star (A * E) * (1 - E)) ^ 2 ≤ hsNorm (star A * (1 - E)) ^ 2
  constructor <;> linarith [leak hu fun _ => rfl, hA.hsNorm_sq_eq_add hE]

/-- **The Galerkin method.** The matrix `S` is within `δ` of that of `u - 1`, and `σ` is within `δ`
of the kick's strength. Since `T[u]` is almost unitary, the `gap` between `Y` and `S†` measures
`X = 1 - T† T`. In the Hilbert–Schmidt norm, `e` bounds the error of `S` as an operator, `η` the
residual of the inverse `1 + Y`, and `x` the operator `X`. -/
theorem IsWeakKick.galerkin (hu : IsWeakKick kF u) {S Y : ι → ι → ℂ} {ℓ δ σ n gap res lo : ℝ}
    (hb : ∀ i ∈ s, ∀ j ∈ s, ⟪b i, b j⟫ = if i = j then 1 else 0)
    (hP : ∀ i, fermiProj kF (b i) = b i)
    (hℓ : kickStrength kF u + 2 * ∑ i ∈ s, (⟪b i, mulOp (u · - 1) (b i)⟫).re ≤ ℓ)
    (hδ : matrixNorm s (fun i j => ⟪b i, mulOp (u · - 1) (b j)⟫ - S i j) ≤ δ)
    (hσ : |kickStrength kF u - σ| ≤ δ) (hn : matrixNorm s S = n)
    (hgap : matrixNorm s (fun i j => Y i j - conj (S j i)) = gap)
    (hres : matrixNorm s (fun i j => S i j + Y i j + ∑ k ∈ s, Y i k * S k j) = res) (h₀ : 0 < lo) :
    let e := √(2 * ℓ) + δ
    let η := res + (1 + (gap + e)) * e
    let x := η + (gap + e)
    x < 1 → lo ≤ Real.exp (-(σ + δ - n * (n - 2 * δ) + x ^ 2 / 2 + x ^ 2 * x / (3 * (1 - x))) / 2) →
    HSLe (1 - (1 + ofMatrix s b Y) * toeplitz kF u) η ∧ lo ≤ ‖seaDet kF u‖ ∧
    ‖seaDet kF u‖ ≤
      Real.exp (-(σ - δ - ((n + δ) ^ 2 + 2 * ℓ) + max 0 (lo * (gap - e) - η) ^ 2 / 2) / 2) := by
  intro e η x hx hlo
  --> e η x : ℝ;  hx : x < 1
  --> hlo : lo ≤ Real.exp (-(σ + δ - n * (n - 2 * δ) + x ^ 2 / 2 + x ^ 2 * x / (3 * (1 - x))) / 2)
  obtain ⟨h₁, h₂⟩ := hu.truncation hb hP hℓ
  --> h₁ : hsNorm (toeplitz kF u - 1 - ofMatrix s b fun i j => ⟪b i, (mulOp fun x => u x - 1) (b j)⟫) ^ 2 ≤ 2 * ℓ
  --> h₂ : hsNorm (toeplitz kF u - 1) ^ 2 = hsNorm (ofMatrix s b fun i j => ⟪b i, (mulOp fun x => u x - 1) (b j)⟫) ^ 2 + hsNorm (toeplitz kF u - 1 - ofMatrix s b fun i j => ⟪b i, (mulOp fun x => u x - 1) (b j)⟫) ^ 2
  replace hδ := (hsLe_ofMatrix _ hb).mono hδ
  --> hδ : HSLe (ofMatrix s b fun i j => ⟪b i, (mulOp fun x => u x - 1) (b j)⟫ - S i j) δ
  replace hres := (hsLe_ofMatrix _ hb).mono hres.le
  --> hres : HSLe (ofMatrix s b fun i j => S i j + Y i j + ∑ k ∈ s, Y i k * S k j) res
  have hS := (hsLe_ofMatrix _ hb).mono hn.le
  --> hS : HSLe (ofMatrix s b S) n
  have hG := (hsLe_ofMatrix _ hb).mono hgap.le
  --> hG : HSLe (ofMatrix s b fun i j => Y i j - (starRingEnd ℂ) (S j i)) gap
  simp only [← hsNorm_ofMatrix _ hb, ofMatrix_add, ofMatrix_sub, ofMatrix_mul _ _ hb,
    ← star_ofMatrix] at hδ hres hG hgap hn
  --> hδ : HSLe ((ofMatrix s b fun i j => ⟪b i, (mulOp fun x => u x - 1) (b j)⟫) - ofMatrix s b S) δ
  --> hres : HSLe (ofMatrix s b S + ofMatrix s b Y + ofMatrix s b Y * ofMatrix s b S) res
  --> hG : HSLe (ofMatrix s b Y - star (ofMatrix s b S)) gap
  --> hgap : hsNorm (ofMatrix s b Y - star (ofMatrix s b S)) = gap;  hn : hsNorm (ofMatrix s b S) = n
  generalize ofMatrix s b (fun i j => ⟪b i, mulOp (u · - 1) (b j)⟫) = A,
    ofMatrix s b S = S', ofMatrix s b Y = Y' at *
  --> A S' Y' : Orbital →L[ℂ] Orbital;  h₁ : hsNorm (toeplitz kF u - 1 - A) ^ 2 ≤ 2 * ℓ
  --> h₂ : hsNorm (toeplitz kF u - 1) ^ 2 = hsNorm A ^ 2 + hsNorm (toeplitz kF u - 1 - A) ^ 2
  --> hS : HSLe S' n;  hδ : HSLe (A - S') δ;  hres : HSLe (S' + Y' + Y' * S') res
  --> hG : HSLe (Y' - star S') gap;  hgap : hsNorm (Y' - star S') = gap;  hn : hsNorm S' = n
  --> ⊢ HSLe (1 - (1 + Y') * toeplitz kF u) η ∧ …
  have hA := (hS.add hδ).congr (add_sub_cancel _ _)
  --> hA : HSLe A (n + δ)
  have hT := hu.norm_toeplitz_le (kF := kF)
  -- Pass from the residual of the matrices to that of the operators.
  --> hT : ‖toeplitz kF u‖ ≤ 1
  have he : HSLe (toeplitz kF u - 1 - S') e :=
    ((((hu.hasDet kF).sub_one.isHS.sub hA.1).hsLe_sqrt h₁).add hδ).congr (sub_add_sub_cancel ..)
  have hY : HSLe (1 + Y' - star (toeplitz kF u)) (gap + e) :=
    (hG.sub he.star).congr (by simp only [star_sub, star_one]; /-> ⊢ Y' - star S' - (star (toeplitz kF u) - 1 - star S') = 1 + Y' - star (toeplitz kF u) -/ abel)
  have hη : HSLe (1 - (1 + Y') * toeplitz kF u) η :=
    (hres.add (he.mul_left (norm_add_le_of_le ((norm_star _).trans_le hT) hY.norm_le))).neg.congr
      (by simp only [add_sub_cancel, mul_sub, one_add_mul, mul_one]; /-> ⊢ -(S' + Y' + Y' * S' + (toeplitz kF u + Y' * toeplitz kF u - (1 + Y') - (S' + Y' * S'))) = 1 - (toeplitz kF u + Y' * toeplitz kF u) -/ abel)
  -- The inverse is close to the adjoint, so `X` is small, and `log det` is a short series in it.
  have hXeq : 1 - (1 + Y') * toeplitz kF u + (1 + Y' - star (toeplitz kF u)) * toeplitz kF u =
      star (excitation kF u) * excitation kF u := by
    rw [sub_mul, hu.star_toeplitz_mul_self, sub_add_sub_cancel, sub_sub_cancel]
  have hX : HSLe _ x := (hη.add (hY.contract_right hT)).congr hXeq
  --> hX : HSLe (star (excitation kF u) * excitation kF u) x
  obtain ⟨r, hr₀, hr, hdet⟩ := hu.exists_log_norm_seaDet kF
    (by simpa only [CStarRing.norm_star_mul_self, sq] using hX.norm_le) hx
  --> r : ℝ;  hr₀ : 0 ≤ r
  --> hr : r ≤ hsNorm (star (excitation kF u) * excitation kF u) ^ 2 * x / (3 * (1 - x))
  --> hdet : ‖seaDet kF u‖ = Real.exp (-(hsNorm (excitation kF u) ^ 2 + hsNorm (star (excitation kF u) * excitation kF u) ^ 2 / 2 + r) / 2)
  rw [hu.hsNorm_excitation_sq, h₂] at hdet
  --> hdet : ‖seaDet kF u‖ = Real.exp (-(kickStrength kF u - (hsNorm A ^ 2 + hsNorm (toeplitz kF u - 1 - A) ^ 2) + … + r) / 2)
  have hlo' : lo ≤ ‖seaDet kF u‖ := by
    have := ((hA.1.hsLe.sub hδ).congr (sub_sub_cancel _ _)).le
    --> this : hsNorm S' ≤ hsNorm A + δ
    replace hr := hr.trans
      (div_le_div_of_nonneg_right (mul_le_mul_of_nonneg_right hX.sq_le hX.nonneg) (by linarith))
    --> hr : r ≤ x ^ 2 * x / (3 * (1 - x))
    grw [hlo, hdet, Real.exp_le_exp]
    --> ⊢ -(σ + δ - n * (n - 2 * δ) + x ^ 2 / 2 + x ^ 2 * x / (3 * (1 - x))) / 2 ≤ -(kickStrength kF u - (hsNorm A ^ 2 + hsNorm (toeplitz kF u - 1 - A) ^ 2) + hsNorm (star (excitation kF u) * excitation kF u) ^ 2 / 2 + r) / 2
    linarith [abs_le.1 hσ, hX.sq_le, sq_nonneg (hsNorm (toeplitz kF u - 1 - A)),
      sq_nonneg (hsNorm A - n), mul_le_mul_of_nonneg_left (hn ▸ this) hS.nonneg]
  -- The upper bound needs `X` from below, which the same gap gives.
  have hlow := ((((hX.1.hsLe.sub hη).mul_right (hu.norm_inverse_le h₀ hlo')).add he.star).congr
    (B := Y' - star S') (by
      --> ⊢ (star (excitation kF u) * excitation kF u - (1 - (1 + Y') * toeplitz kF u)) * seaInverse kF u + star (toeplitz kF u - 1 - S') = Y' - star S'
      simp only [← hXeq, add_sub_cancel_left, mul_assoc, hu.mul_inverse, mul_one, star_sub,
        star_one]
      --> ⊢ 1 + Y' - star (toeplitz kF u) + (star (toeplitz kF u) - 1 - star S') = Y' - star S'
      abel)).le
  --> hlow : hsNorm (Y' - star S') ≤ (hsNorm (star (excitation kF u) * excitation kF u) + η) * lo⁻¹ + e
  rw [hgap, ← sub_le_iff_le_add, le_mul_inv_iff₀' h₀, ← sub_le_iff_le_add] at hlow
  --> hlow : lo * (gap - e) - η ≤ hsNorm (star (excitation kF u) * excitation kF u)
  refine ⟨hη, hlo', hdet.trans_le (Real.exp_le_exp.2 ?_)⟩
  --> ⊢ -(kickStrength kF u - (hsNorm A ^ 2 + hsNorm (toeplitz kF u - 1 - A) ^ 2) + hsNorm (star (excitation kF u) * excitation kF u) ^ 2 / 2 + r) / 2 ≤ … / 2
  linarith [abs_le.1 hσ, hA.sq_le,
    pow_le_pow_left₀ (le_max_left _ _) (max_le (hsNorm_nonneg _) hlow) 2]

end Jellium.Kick

end Jellium.Upper.OneSided.Galerkin

section Jellium.Upper.OneSided.Solver

/-!
# The two-centre problem

For a kick with its centres on the axis, `T[u]` splits into a block for each `m`, and the blocks
`±m` are equal. We compute them in the Zernike basis by quadrature, and integrate the square of the
difference between the resulting transition density and the model on the same grid.

The result is `AxialProblem.Valid.isSolved`.
-/

open MeasureTheory Finset Real Jellium.Math Jellium.Kick
open scoped Shortcuts ComplexConjugate ComplexInnerProductSpace

namespace Jellium.OneSided

/-- The dipole with ends at `±ζ` on the axis. -/
noncomputable def axisDipole (ζ : ℝ) : Dipole := (onAxis ζ, onAxis (-ζ))

/-- The modulus of the determinant of `u` lies between `lo` and `hi`, and `κ` times its transition
density is within `fit` of `f` in the ball of radius `R`. -/
structure IsSolved (u f : Space → ℂ) (R κ lo hi fit : ℝ) : Prop where
  pos : 0 < lo
  det : ‖seaDet 1 u‖ ∈ Set.Icc lo hi
  fit : NormLe (volume.restrict (Metric.ball 0 R)) (fun t => κ * transitionDensity 1 u t - f t) fit

/-- The kick `J.kick 1 β (axisDipole ζ)`, the model `M.weighted γ β`, a grid on the ball of radius
`R`, and the orbitals with `n < degrees` and `|m| ≤ order`. -/
structure AxialProblem where
  J : GaussianSum
  M : GaussianModel
  grid : Grid
  (degrees order : ℕ)
  (ζ β R : ℝ)
  γ : ℕ → ℝ

/-- A matrix for each `|m|`. -/
abbrev Blocks := ℕ → Label → Label → ℂ

namespace AxialProblem

variable (P : AxialProblem) (Y : Blocks) (r c κ : ℝ)

/-- The conditions on a problem's parameters. -/
structure Valid : Prop where
  weak : P.J.IsWeak
  fills : P.grid.Fills P.R
  ζ_mem : P.ζ ∈ Set.Ico 0 P.R
  β_mem : P.β ∈ Set.Icc 0 1
  γ_le : ∀ i < P.M.size, |P.γ i| ≤ 1
  /-- The phase is small outside the ball. -/
  falls : P.J.FallsBy 10 (P.R - P.ζ)

/-- The kick. -/
noncomputable def kick : Space → ℂ := P.J.kick 1 P.β (axisDipole P.ζ)

/-- The kick in polar coordinates. -/
noncomputable def kickAt : ℂ :=
  cis (P.J.total (axialGaussian · P.ζ r c) - P.β * P.J.total (axialGaussian · (-P.ζ) r c))

/-- The model in polar coordinates. -/
noncomputable def modelAt : ℂ :=
  ∑ i ∈ range P.M.size,
    P.γ i * (P.M.coeff i * (axialGaussian (P.M.a i) P.ζ r c * axialGaussian (P.M.b i) (-P.ζ) r c) +
      P.β * conj (P.M.coeff i) *
        (axialGaussian (P.M.a i) (-P.ζ) r c * axialGaussian (P.M.b i) P.ζ r c))

/-- A sum over all orbitals. Each `m > 0` counts twice, since it stands for `-m` too. -/
def orbitalSum {K : Type*} [CommRing K] (f : ℕ → Label → K) : K :=
  ∑ m ∈ range (P.order + 1), (min m 1 + 1 : ℕ) * ∑ i ∈ labels P.degrees m, f m i

/-- A sum over the entries of all blocks. -/
def blockSum {K : Type*} [CommRing K] (f : ℕ → Label → Label → K) : K :=
  P.orbitalSum fun m i => ∑ j ∈ labels P.degrees m, f m i j

/-- The Frobenius norm of all blocks together. -/
noncomputable def blockNorm : ℝ := √(P.blockSum fun m i j => ‖Y m i j‖ ^ 2)

/-- The matrix of `u - 1`, by quadrature. -/
noncomputable def matrix : Blocks := fun m i j =>
  P.grid.sum fun r c => (P.kickAt r c - 1) * zernikePair m i j r c

/-- The difference from the model if the inverse of `T[u]` were `1 + Y`. -/
noncomputable def misfitAt : ℂ :=
  κ * (P.kickAt r c * (fermiKernel 1 0 + P.blockSum fun m i j => Y m i j * zernikePair m i j r c) -
    fermiKernel 1 0) - P.modelAt r c

/-- The error of the grid for an integrand with the bound `M Δ B` on tame lines. -/
noncomputable def gridError (M : ℝ → ℝ → ℝ) : ℝ :=
  ∑ s ∈ range P.grid.shells, P.grid.error s * M (P.grid.depth P.ζ s) (P.grid.growth P.degrees s)

/-- A bound on the kick on tame lines. -/
noncomputable def kickBound (Δ : ℝ) : ℝ := exp (2 * P.J.total fun a => exp (a * Δ))

/-- The error of each entry of `matrix`. -/
noncomputable def entryError : ℝ :=
  (P.gridError fun Δ B => (P.kickBound Δ + 1) * max 1 B) +
    2 * (P.J.total fun a => exp (-a * (P.R - P.ζ) ^ 2)) * (4 * π * P.R ^ 3)

/-- The error of the squared misfit, if the moduli of the entries of `Y` add up to `y`. -/
noncomputable def misfitError (y : ℝ) : ℝ := P.gridError fun Δ B =>
  (P.kickBound Δ * (fermiKernel 1 0 + y * B) + fermiKernel 1 0 +
    ∑ i ∈ range P.M.size, 2 * ‖P.M.coeff i‖ * exp ((P.M.a i + P.M.b i) * Δ)) ^ 2

/-! ### Blocks -/

/-- The labels of all orbitals. -/
noncomputable def index : Finset (Σ _ : ℤ, Label) :=
  (Icc (-P.order : ℤ) P.order).sigma fun m => labels P.degrees m.natAbs

/-- The orbital with a given label. -/
noncomputable def orbital (i : Σ _ : ℤ, Label) : Orbital := zernike i.2.2 i.2.ell i.1

/-- The block-diagonal matrix. -/
def assemble (i j : Σ _ : ℤ, Label) : ℂ := if i.1 = j.1 then Y i.1.natAbs i.2 j.2 else 0

section Sums

variable {K : Type*} [CommRing K]

theorem sum_index (f : ℕ → Label → K) : ∑ i ∈ P.index, f i.1.natAbs i.2 = P.orbitalSum f := by
  rw [index, sum_sigma, sum_Icc_of_even_eq_range (fun m => by simp), orbitalSum]
  --> ⊢ 2 • ∑ m ∈ range (P.order + 1), ∑ s ∈ labels P.degrees (↑m).natAbs, f ⟨↑m, s⟩.fst.natAbs ⟨↑m, s⟩.snd - ∑ s ∈ labels P.degrees (Int.natAbs 0), f ⟨0, s⟩.fst.natAbs ⟨0, s⟩.snd = ∑ m ∈ range (P.order + 1), ↑(min m 1 + 1) * ∑ i ∈ labels P.degrees m, f m i
  simp only [Int.natAbs_natCast, sum_range_succ', Int.natAbs_zero, Nat.zero_min, ← mul_sum,
    min_eq_right (Nat.le_add_left 1 _)]
  --> ⊢ 2 • (∑ k ∈ range P.order, ∑ x ∈ labels P.degrees (k + 1), f (k + 1) x + ∑ x ∈ labels P.degrees 0, f 0 x) - ∑ x ∈ labels P.degrees 0, f 0 x = ↑(1 + 1) * ∑ k ∈ range P.order, ∑ x ∈ labels P.degrees (k + 1), f (k + 1) x + ↑(0 + 1) * ∑ x ∈ labels P.degrees 0, f 0 x
  ring

theorem sum_row {i} (hi : i ∈ P.index) (f : (Σ _ : ℤ, Label) → K) :
    ∑ j ∈ P.index, (if i.1 = j.1 then f j else 0) =
      ∑ j ∈ labels P.degrees i.1.natAbs, f ⟨i.1, j⟩ := by
  rw [index, sum_sigma, sum_eq_single_of_mem _ (mem_sigma.1 hi).1 fun m _ h => by simp [h.symm]]
  --> ⊢ (∑ s ∈ labels P.degrees i.fst.natAbs, if i.fst = ⟨i.fst, s⟩.fst then f ⟨i.fst, s⟩ else 0) = …
  simp

theorem sum_blocks (f : ℕ → Label → Label → K) :
    ∑ i ∈ P.index, ∑ j ∈ P.index, (if i.1 = j.1 then f i.1.natAbs i.2 j.2 else 0) = P.blockSum f :=
  (sum_congr rfl fun _ hi => P.sum_row hi _).trans
    (P.sum_index fun m i => ∑ j ∈ labels _ m, f m i j)

theorem blockSum_congr {f g : ℕ → Label → Label → K}
    (h : ∀ m, ∀ i ∈ labels P.degrees m, ∀ j ∈ labels P.degrees m, f m i j = g m i j) :
    P.blockSum f = P.blockSum g := by
  simp +contextual only [blockSum, orbitalSum, h]

end Sums

theorem matrixNorm_eq {A : (Σ _ : ℤ, Label) → (Σ _ : ℤ, Label) → ℂ}
    (h : ∀ i ∈ P.index, ∀ j, A i j = assemble Y i j) : matrixNorm P.index A = P.blockNorm Y := by
  simp +contextual only [matrixNorm, blockNorm, ← sum_blocks, h, assemble, apply_ite norm, ite_pow,
    norm_zero, zero_pow two_ne_zero]

variable {P}

theorem natAbs_le {i} (hi : i ∈ P.index) : i.1.natAbs ≤ i.2.ell :=
  (mem_Ico.1 (Label.spec (mem_sigma.1 hi).2).1).1

/-- The orbitals are orthonormal. -/
theorem inner_orbital (i) (hi : i ∈ P.index) (j) (hj : j ∈ P.index) :
    ⟪orbital i, orbital j⟫ = if i = j then 1 else 0 := by
  refine (inner_zernike (natAbs_le hi) (natAbs_le hj) _ _).trans (if_congr ?_ rfl rfl)
  --> ⊢ (i.snd.ell = j.snd.ell ∧ i.fst = j.fst) ∧ i.snd.snd = j.snd.snd ↔ i = j
  have := (Label.spec (mem_sigma.1 hi).2).2
  --> this : i.snd.ell + 2 * i.snd.snd = i.snd.fst
  have := (Label.spec (mem_sigma.1 hj).2).2
  --> this : j.snd.ell + 2 * j.snd.snd = j.snd.fst
  simp only [Sigma.ext_iff, heq_eq_eq]
  --> ⊢ … ↔ i.fst = j.fst ∧ i.snd.fst = j.snd.fst ∧ i.snd.snd = j.snd.snd
  omega

theorem norm_zernikeFun_le {i} (hi : i ∈ P.index) (t : Space) :
    ‖zernikeFun i.2.2 i.2.ell i.1 t‖ ≤ 1 := by
  grw [← inner_fermiVec_zernike (natAbs_le hi), norm_inner_le_norm, ← orbital,
    norm_eq_sqrt_re_inner (𝕜 := ℂ) (orbital i), inner_orbital i hi i hi, ite_eq_left rfl,
    RCLike.one_re, sqrt_one, mul_one, ← sq_le_one_iff₀ (norm_nonneg _), norm_fermiVec_sq,
    fermiKernel_zero zero_le_one, ← pi_gt_three]
  --> ⊢ 1 ^ 3 / (6 * 3 ^ 2) ≤ 1
  norm_num

/-! ### Quadrature -/

theorem isAxial_kick : IsAxial P.kick P.kickAt := fun r _ c hc φ => by
  --> ⊢ P.kick (r • direction c φ) = P.kickAt r c
  simp only [kick, GaussianSum.kick, GaussianSum.eval_eq_total, axisDipole, gaussian_sub_onAxis hc,
    one_mul, kickAt]

@[fun_prop]
theorem continuous_kick : Continuous P.kick := P.J.continuous_kick ..

@[fun_prop]
theorem continuous_kickAt : Continuous fun p : ℝ × ℝ => P.kickAt p.1 p.2 := by
  unfold kickAt GaussianSum.total axialGaussian cis
  --> ⊢ Continuous fun p => Complex.exp (↑(∑ i ∈ range P.J.size, P.J.height i * (fun x => rexp (-x * (p.1 ^ 2 - 2 * P.ζ * (p.1 * p.2) + P.ζ ^ 2))) (P.J.steepness i) - P.β * ∑ i ∈ range P.J.size, P.J.height i * (fun x => rexp (-x * (p.1 ^ 2 - 2 * -P.ζ * (p.1 * p.2) + (-P.ζ) ^ 2))) (P.J.steepness i)) * Complex.I)
  fun_prop

@[fun_prop]
theorem continuous_zernikePair (m i j) : Continuous fun p : ℝ × ℝ => zernikePair m i j p.1 p.2 := by
  unfold zernikePair zernikeRadial angularPair
  --> ⊢ Continuous fun p => √(2 * (2 * ↑i.fst + 3) / π) / (2 * ↑i.fst + 3) * (bessel i.fst p.1 + bessel (i.fst + 2) p.1) * (√(2 * (2 * ↑j.fst + 3) / π) / (2 * ↑j.fst + 3) * (bessel j.fst p.1 + bessel (j.fst + 2) p.1)) * ((1 - p.2 ^ 2) ^ m * gegenbauer m (i.ell - m) p.2 1 * gegenbauer m (j.ell - m) p.2 1 / (√(gegenbauerNorm m (i.ell - m)) * √(gegenbauerNorm m (j.ell - m)) * (2 * π)))
  fun_prop

namespace Valid

variable (hP : P.Valid)
include hP

theorem isWeakKick : IsWeakKick 1 P.kick := hP.weak.kick _ (hβ := hP.β_mem)

theorem abs_centre_le : |P.ζ| ≤ P.ζ ∧ |-P.ζ| ≤ P.ζ := by simp [abs_of_nonneg hP.ζ_mem.1]

theorem extends_β {η : ℝ} : Extends η (fun _ => P.β) 1 :=
  .const ((Complex.norm_of_nonneg hP.β_mem.1).trans_le hP.β_mem.2)

theorem extends_kickAt {η Δ B r c} (h : IsTameLine η r c P.ζ Δ P.degrees B) :
    Extends η (fun x => P.kickAt (r x) (c x)) (P.kickBound Δ) := by
  have key {z} (hz : |z| ≤ P.ζ) := Extends.sum fun i hi =>
    have hv := P.J.valid i (mem_range.1 hi)
    (Extends.const (Complex.norm_of_nonneg hv.1).le).mul (h.gaussian _ hv.2.le z hz)
  --> key : ∀ {z : ℝ}, |z| ≤ P.ζ → Extends η (fun x => ∑ i ∈ range P.J.size, ↑(P.J.height i) * ↑(axialGaussian (P.J.steepness i) z (r x) (c x))) (∑ i ∈ range P.J.size, P.J.height i * rexp (P.J.steepness i * Δ))
  simpa [kickAt, kickBound, cis, GaussianSum.total, two_mul] using
    ((key hP.abs_centre_le.1).sub (hP.extends_β.mul (key hP.abs_centre_le.2))).exp_mul_I

/-- The grid integrates the kick against any bounded function that is as smooth as a pair of
orbitals. -/
theorem norm_integral_sub_le {g : Space → ℂ} {F : ℝ → ℝ → ℂ} (h : IsAxial g F) (hg : Continuous g)
    (hF : Continuous F.uncurry) (h₁ : ∀ t, ‖g t‖ ≤ 1)
    (hB : ∀ {η r c Δ B},
      IsTameLine η r c P.ζ Δ P.degrees B → Extends η (fun x => F (r x) (c x)) (max 1 B)) :
    ‖(∫ t, (P.kick t - 1) * g t) - P.grid.sum fun r c => (P.kickAt r c - 1) * F r c‖ ≤
      P.entryError := by
  have hR := hP.ζ_mem.1.trans_lt hP.ζ_mem.2
  --> hR : 0 < P.R
  have hd {z} (hz : |z| ≤ P.ζ) :=
    (hP.falls.decays (sub_pos.2 hP.ζ_mem.2)).1.comp_sub hP.ζ_mem.2 ((norm_onAxis z).trans_le hz)
  --> hd : ∀ {z : ℝ}, |z| ≤ P.ζ → Decays P.R (P.J.total fun a => rexp (-a * (P.R - P.ζ) ^ 2)) fun t => P.J.eval (t - onAxis z)
  rw [← integral_add_compl (s := Metric.ball 0 P.R) measurableSet_ball
      (hP.isWeakKick.1.2.mul_bdd hg.aestronglyMeasurable (.of_forall h₁)),
    add_sub_right_comm, entryError, two_mul]
  --> ⊢ ‖((∫ (x : Space) in Metric.ball 0 P.R, (P.kick x - 1) * g x) - …) + ∫ (x : Space) in (Metric.ball 0 P.R)ᶜ, (P.kick x - 1) * g x‖ ≤ (P.gridError fun Δ B => (P.kickBound Δ + 1) * max 1 B) + ((P.J.total fun a => rexp (-a * (P.R - P.ζ) ^ 2)) + P.J.total fun a => rexp (-a * (P.R - P.ζ) ^ 2)) * (4 * π * P.R ^ 3)
  refine norm_add_le_of_le ?_ (Decays.norm_integral_le
    (((hd hP.abs_centre_le.1).add (hd hP.abs_centre_le.2)).of_le fun t => ?_) hR)
  --> ⊢ ‖… - …‖ ≤ P.gridError …
  · refine hP.fills.norm_integral_sub_le P.ζ P.degrees hR.le (fun r hr c hc φ => ?_) (by fun_prop)
      (by fun_prop) (fun Δ B => (P.kickBound Δ + 1) * max 1 B) fun h => ?_
    --> r : ℝ;  hr : r > 0;  c : ℝ;  hc : c ∈ Set.Icc (-1) 1;  φ : ℝ
    --> ⊢ (P.kick (r • direction c φ) - 1) * g (r • direction c φ) = (P.kickAt r c - 1) * F r c
    · simp only [isAxial_kick r hr c hc, h r hr c hc]
    --> η✝ : ℝ;  r✝ c✝ : ℝ → ℝ;  Δ✝ B✝ : ℝ;  h : IsTameLine η✝ r✝ c✝ P.ζ Δ✝ P.degrees B✝
    --> ⊢ Extends η✝ (fun x => (P.kickAt (r✝ x) (c✝ x) - 1) * F (r✝ x) (c✝ x)) ((P.kickBound Δ✝ + 1) * max 1 B✝)
    · exact ((hP.extends_kickAt h).sub (.const norm_one.le)).mul (hB h)
  --> t : Space  ⊢ ‖(P.kick t - 1) * g t‖ ≤ P.J.eval (t - onAxis P.ζ) + P.J.eval (t - onAxis (-P.ζ))
  · grw [norm_mul, h₁, mul_one]
    --> ⊢ ‖P.kick t - 1‖ ≤ P.J.eval (t - onAxis P.ζ) + P.J.eval (t - onAxis (-P.ζ))
    exact P.J.norm_kick_sub_one_le_add hP.β_mem (axisDipole P.ζ) t

/-- The computed matrix is accurate, and exact between different azimuthal numbers. -/
theorem norm_entry_sub_le {i j} (hi : i ∈ P.index) (hj : j ∈ P.index) :
    ‖⟪orbital i, mulOp (P.kick · - 1) (orbital j)⟫ - assemble P.matrix i j‖ ≤
      if i.1 = j.1 then P.entryError else 0 := by
  have e : ⟪orbital i, mulOp (P.kick · - 1) (orbital j)⟫ =
      ∫ t, (P.kick t - 1) *
        (conj (zernikeFun i.2.2 i.2.ell i.1 t) * zernikeFun j.2.2 j.2.ell j.1 t) := by
    refine (Orbital.inner_eq _ _).trans (integral_congr_ae ?_)
    --> ⊢ (fun x => ((mulOp fun x => P.kick x - 1) (orbital j)).toFun x * (starRingEnd ℂ) ((orbital i).toFun x)) =ᵐ[volume] fun t => …
    filter_upwards [toFun_mulOp hP.isWeakKick.memLp_sub_one (orbital j),
      toFun_zernike (natAbs_le hi) i.2.2, toFun_zernike (natAbs_le hj) j.2.2] with t h₁ h₂ h₃
    --> t : Space
    --> h₁ : ((mulOp fun x => P.kick x - 1) (orbital j)).toFun t = (P.kick t - 1) * (orbital j).toFun t
    --> h₂ : (zernike i.snd.snd i.snd.ell i.fst).toFun t = zernikeFun i.snd.snd i.snd.ell i.fst t
    --> h₃ : (zernike j.snd.snd j.snd.ell j.fst).toFun t = zernikeFun j.snd.snd j.snd.ell j.fst t
    --> ⊢ … t * (starRingEnd ℂ) ((orbital i).toFun t) = …
    rw [h₁, orbital, orbital, h₂, h₃]
    --> ⊢ (P.kick t - 1) * … * (starRingEnd ℂ) (zernikeFun i.snd.snd i.snd.ell i.fst t) = (P.kick t - 1) * ((starRingEnd ℂ) (zernikeFun i.snd.snd i.snd.ell i.fst t) * zernikeFun j.snd.snd j.snd.ell j.fst t)
    ring
  have h₁ (t) := (norm_mul_le_of_le ((Complex.norm_conj _).trans_le (norm_zernikeFun_le hi t))
    (norm_zernikeFun_le hj t)).trans_eq (mul_one 1)
  --> h₁ : ∀ (t : Space), ‖(starRingEnd ℂ) (zernikeFun i.snd.snd i.snd.ell i.fst t) * zernikeFun j.snd.snd j.snd.ell j.fst t‖ ≤ 1
  replace hi := (mem_sigma.1 hi).2
  --> hi : i.snd ∈ labels P.degrees i.fst.natAbs
  replace hj := (mem_sigma.1 hj).2
  --> hj : j.snd ∈ labels P.degrees j.fst.natAbs
  rw [e, assemble]
  --> ⊢ ‖(∫ (t : Space), (P.kick t - 1) * ((starRingEnd ℂ) (zernikeFun i.snd.snd i.snd.ell i.fst t) * zernikeFun j.snd.snd j.snd.ell j.fst t)) - if i.fst = j.fst then P.matrix i.fst.natAbs i.snd j.snd else 0‖ ≤ …
  split_ifs with h
  --> h : i.fst = j.fst  ⊢ ‖… - P.matrix i.fst.natAbs i.snd j.snd‖ ≤ P.entryError
  · rw [← h] at hj h₁ ⊢
    --> h₁ : ∀ (t : Space), ‖… * zernikeFun j.snd.snd j.snd.ell i.fst t‖ ≤ 1
    --> hj : j.snd ∈ labels P.degrees i.fst.natAbs
    --> ⊢ ‖(∫ (t : Space), (P.kick t - 1) * (… * zernikeFun j.snd.snd j.snd.ell i.fst t)) - P.matrix i.fst.natAbs i.snd j.snd‖ ≤ P.entryError
    have := continuous_zernikeFun
    --> this : ∀ (p l : ℕ) (m : ℤ), Continuous (zernikeFun p l m)
    exact hP.norm_integral_sub_le (isAxial_zernikePair hi hj) (by fun_prop) (by fun_prop) h₁
      fun h => (h.pair _ _ hi _ hj).mono (le_max_right _ _)
  --> h : ¬i.fst = j.fst  ⊢ ‖… - 0‖ ≤ 0
  · rw [IsAxial.integral_zernikeFun (F := (P.kickAt · · - 1))
      (fun r hr c hc φ => by simp only [isAxial_kick r hr c hc]) (by fun_prop) hi hj h]
    --> ⊢ ‖0 - 0‖ ≤ 0
    simp

/-- The grid also gives the strength of the kick, which is an integral of `Re (1 - u)`. -/
theorem abs_strength_sub_le :
    |kickStrength 1 P.kick - -2 * fermiKernel 1 0 * (P.grid.sum (P.kickAt · · - 1)).re| ≤
      2 * fermiKernel 1 0 * P.entryError := by
  have h := (Complex.abs_re_le_norm _).trans (hP.norm_integral_sub_le (g := fun _ => 1)
    (F := fun _ _ => 1) (fun _ _ _ _ _ => rfl) continuous_const continuous_const
    (fun _ => norm_one.le) fun _ => .const (by simp))
  --> h : |((∫ (t : Space), (P.kick t - 1) * 1) - P.grid.sum fun r c => (P.kickAt r c - 1) * 1).re| ≤ P.entryError
  have hν := mul_nonneg zero_le_two (fermiKernel_zero_nonneg (kF := 1))
  --> hν : 0 ≤ 2 * fermiKernel 1 0
  refine (norm_mul_le_of_le ((norm_neg _).trans (norm_of_nonneg hν)).le h).trans_eq'
    (congrArg abs ?_)
  --> ⊢ -(2 * fermiKernel 1 0) * ((∫ (t : Space), (P.kick t - 1) * 1) - P.grid.sum fun r c => (P.kickAt r c - 1) * 1).re = …
  simp only [kickStrength, hP.isWeakKick.norm_sub_one_sq, integral_const_mul, mul_one]
  --> ⊢ -(2 * fermiKernel 1 0) * ((∫ (t : Space), P.kick t - 1) - P.grid.sum fun r c => P.kickAt r c - 1).re = (-2 * ∫ (a : Space), (P.kick a - 1).re) * fermiKernel 1 0 - -2 * fermiKernel 1 0 * (P.grid.sum fun r c => P.kickAt r c - 1).re
  rw [show ∫ t, (P.kick t - 1).re = (∫ t, P.kick t - 1).re from integral_re hP.isWeakKick.1.2,
    Complex.sub_re]
  --> ⊢ -(2 * fermiKernel 1 0) * ((∫ (t : Space), P.kick t - 1).re - …) = -2 * (∫ (t : Space), P.kick t - 1).re * fermiKernel 1 0 - -2 * fermiKernel 1 0 * (P.grid.sum fun r c => P.kickAt r c - 1).re
  ring

/-- The grid bounds the distance between the model and the transition density of an approximate
inverse `1 + Y`. -/
theorem normLe_misfit (hκ : |κ| ≤ 1) :
    NormLe (volume.restrict (Metric.ball 0 P.R)) (fun t =>
        κ * (P.kick t * ⟪fermiVec 1 t, (1 + ofMatrix P.index orbital (assemble Y)) (fermiVec 1 t)⟫ -
            fermiKernel 1 0) -
          P.M.weighted P.γ P.β (axisDipole P.ζ) t)
      √((P.grid.sum fun r c => (‖P.misfitAt Y r c κ‖ ^ 2 : ℝ)).re +
        P.misfitError (P.blockSum (‖Y · · ·‖))) := by
  set f := fun t : Space => κ * _ - P.M.weighted P.γ P.β (axisDipole P.ζ) t
  --> ⊢ NormLe … f …
  have hf : Continuous f := by have := continuous_fermiVec 1; /-> this : Continuous (fermiVec 1) -/ fun_prop
  -- The misfit doesn't depend on the azimuth.
  have hax : IsAxial f (P.misfitAt Y · · κ) := fun r hr c hc φ => by
    --> r : ℝ;  hr : r > 0;  c : ℝ;  hc : c ∈ Set.Icc (-1) 1;  φ : ℝ
    --> ⊢ f (r • direction c φ) = (fun x1 x2 => P.misfitAt Y x1 x2 κ) r c
    simp only [f, misfitAt, isAxial_kick r hr c hc, GaussianModel.weighted, modelAt, axisDipole,
      gaussian_sub_onAxis hc, add_apply, one_apply_eq_self, inner_add_right, inner_fermiVec,
      sub_self, inner_ofMatrix, ← sum_blocks, assemble, ite_mul, zero_mul]
    congr! 9 with i hi j hj h
    --> i : (_ : ℤ) × Label;  hi : i ∈ P.index;  j : (_ : ℤ) × Label;  hj : j ∈ P.index;  h : i.fst = j.fst
    --> ⊢ ⟪orbital j, fermiVec 1 (r • direction c φ)⟫ * ⟪fermiVec 1 (r • direction c φ), orbital i⟫ = ↑(zernikePair i.fst.natAbs i.snd j.snd r c)
    rw [← inner_conj_symm, orbital, orbital, inner_fermiVec_zernike (natAbs_le hi),
      inner_fermiVec_zernike (natAbs_le hj), ← h, mul_comm]
    --> ⊢ zernikeFun i.snd.snd i.snd.ell i.fst (r • direction c φ) * (starRingEnd ℂ) (zernikeFun j.snd.snd j.snd.ell i.fst (r • direction c φ)) = …
    simpa using
      congr(conj $(isAxial_zernikePair (mem_sigma.1 hi).2 (h ▸ (mem_sigma.1 hj).2) r hr c hc φ))
  refine .of_sq_le hf.aestronglyMeasurable
    (((hf.norm.fun_pow 2).continuousOn.integrableOn_compact (isCompact_closedBall 0 P.R)).mono_set
      Metric.ball_subset_closedBall)
    (.of_forall fun _ => le_rfl) ?_
  --> ⊢ ∫ (x : Space) in Metric.ball 0 P.R, ‖f x‖ ^ 2 ≤ … + …
  rw [← sub_le_iff_le_add', ← Complex.ofReal_re (∫ _ in _, _), ← integral_complex_ofReal,
    ← Complex.sub_re, misfitError]
  --> ⊢ ((∫ (x : Space) in Metric.ball 0 P.R, ↑(‖f x‖ ^ 2)) - P.grid.sum …).re ≤ P.gridError fun Δ B => (P.kickBound Δ * (fermiKernel 1 0 + … * B) + fermiKernel 1 0 + ∑ i ∈ range P.M.size, 2 * ‖P.M.coeff i‖ * rexp ((P.M.a i + P.M.b i) * Δ)) ^ 2
  generalize hM : (fun Δ B : ℝ => (_ : ℝ) ^ 2) = M
  -- So the grid integrates its square, which is analytic along each of its lines.
  --> M : ℝ → ℝ → ℝ
  --> hM : (fun Δ B => (P.kickBound Δ * (fermiKernel 1 0 + (P.blockSum fun x1 x2 x3 => ‖Y x1 x2 x3‖) * B) + fermiKernel 1 0 + ∑ i ∈ range P.M.size, 2 * ‖P.M.coeff i‖ * rexp ((P.M.a i + P.M.b i) * Δ)) ^ 2) = M
  --> ⊢ … ≤ P.gridError M
  refine (Complex.re_le_norm _).trans (hP.fills.norm_integral_sub_le P.ζ P.degrees
    (hP.ζ_mem.1.trans hP.ζ_mem.2.le) (fun r hr c hc φ => by simp only [hax r hr c hc]) (by fun_prop)
    (by unfold misfitAt modelAt blockSum orbitalSum axialGaussian; fun_prop) M
    fun {η r c Δ B} h => ?_)
  --> η : ℝ;  r c : ℝ → ℝ;  Δ B : ℝ;  h : IsTameLine η r c P.ζ Δ P.degrees B
  --> ⊢ Extends η (fun x => ↑(‖P.misfitAt Y (r x) (c x) κ‖ ^ 2)) (M Δ B)
  subst hM
  --> ⊢ Extends η … ((fun Δ B => (P.kickBound Δ * (fermiKernel 1 0 + (P.blockSum fun x1 x2 x3 => ‖Y x1 x2 x3‖) * B) + fermiKernel 1 0 + ∑ i ∈ range P.M.size, 2 * ‖P.M.coeff i‖ * rexp ((P.M.a i + P.M.b i) * Δ)) ^ 2) Δ B)
  have hν := Extends.const (η := η) (Complex.norm_of_nonneg (fermiKernel_zero_nonneg (kF := 1))).le
  --> hν : Extends η (fun x => ↑(fermiKernel 1 0)) (fermiKernel 1 0)
  refine (Extends.sub
    ((((Extends.real κ).mono hκ).mul (((hP.extends_kickAt h).mul (hν.add ?_)).sub hν)).mono
      (one_mul _).le) (.sum fun i hi => ?_)).norm_sq
  --> ⊢ Extends η (fun x => P.blockSum fun m i j => Y m i j * ↑(zernikePair m i j (r x) (c x))) (… * B)
  · simp only [blockSum, orbitalSum, sum_mul, mul_assoc]
    --> ⊢ Extends η (fun x => ∑ x_1 ∈ range (P.order + 1), ↑(min x_1 1 + 1) * ∑ x_2 ∈ labels P.degrees x_1, ∑ x_3 ∈ labels P.degrees x_1, Y x_1 x_2 x_3 * ↑(zernikePair x_1 x_2 x_3 (r x) (c x))) (∑ x ∈ range (P.order + 1), ↑(min x 1 + 1) * ∑ x_1 ∈ labels P.degrees x, ∑ i ∈ labels P.degrees x, ‖Y x x_1 i‖ * B)
    exact .sum fun m _ => .mul (.const (Complex.norm_natCast _).le)
      (.sum fun i hi => .sum fun j hj => .mul (.const le_rfl) (h.pair m i hi j hj))
  --> i : ℕ;  hi : i ∈ range P.M.size
  --> ⊢ Extends η (fun x => ↑(P.γ i) * (P.M.coeff i * (↑(axialGaussian (P.M.a i) P.ζ (r x) (c x)) * ↑(axialGaussian (P.M.b i) (-P.ζ) (r x) (c x))) + ↑P.β * (starRingEnd ℂ) (P.M.coeff i) * (↑(axialGaussian (P.M.a i) (-P.ζ) (r x) (c x)) * ↑(axialGaussian (P.M.b i) P.ζ (r x) (c x))))) (2 * ‖P.M.coeff i‖ * rexp ((P.M.a i + P.M.b i) * Δ))
  · rw [mem_range] at hi
    --> hi : i < P.M.size
    obtain ⟨ha, hb, -⟩ := P.M.valid i hi
    --> ha : 0 < P.M.a i;  hb : 0 ≤ P.M.b i
    obtain ⟨h₁, h₂⟩ := hP.abs_centre_le
    --> h₁ : |P.ζ| ≤ P.ζ;  h₂ : |(-P.ζ)| ≤ P.ζ
    refine (((Extends.real _).mono (hP.γ_le i hi)).mul
      (((Extends.const le_rfl).mul ((h.gaussian _ ha.le _ h₁).mul (h.gaussian _ hb _ h₂))).add
        ((hP.extends_β.mul (.const le_rfl)).mul
          ((h.gaussian _ ha.le _ h₂).mul (h.gaussian _ hb _ h₁))))).mono (le_of_eq ?_)
    --> ⊢ 1 * (‖P.M.coeff i‖ * (rexp (P.M.a i * Δ) * rexp (P.M.b i * Δ)) + 1 * ‖(starRingEnd ℂ) (P.M.coeff i)‖ * (rexp (P.M.a i * Δ) * rexp (P.M.b i * Δ))) = 2 * ‖P.M.coeff i‖ * rexp ((P.M.a i + P.M.b i) * Δ)
    rw [Complex.norm_conj, add_mul, exp_add]
    --> ⊢ 1 * (… + 1 * ‖P.M.coeff i‖ * …) = 2 * ‖P.M.coeff i‖ * (rexp (P.M.a i * Δ) * rexp (P.M.b i * Δ))
    ring

/-- **The solver.** Any matrices `S` and `Y` give bounds, which are good if `S` is near `P.matrix`,
and `1 + Y` near the inverse of `1 + S`. -/
theorem isSolved (S : Blocks) {lo hi fit : ℝ} (h₀ : 0 < lo) (hκ : |κ| ≤ lo) :
    let σ := -2 * fermiKernel 1 0 * (P.grid.sum (P.kickAt · · - 1)).re
    let ℓ := σ + 2 * fermiKernel 1 0 * P.entryError +
      2 * P.orbitalSum fun m i => (P.matrix m i i).re + P.entryError
    let δ := max √(P.blockSum fun m i j => (P.entryError + ‖P.matrix m i j - S m i j‖) ^ 2)
      (2 * fermiKernel 1 0 * P.entryError)
    let n := P.blockNorm S
    let gap := P.blockNorm fun m i j => Y m i j - conj (S m j i)
    let e := √(2 * ℓ) + δ
    let η := (P.blockNorm fun m i j =>
      S m i j + Y m i j + ∑ k ∈ labels P.degrees m, Y m i k * S m k j) + (1 + (gap + e)) * e
    let x := η + (gap + e)
    x < 1 → lo ≤ exp (-(σ + δ - n * (n - 2 * δ) + x ^ 2 / 2 + x ^ 2 * x / (3 * (1 - x))) / 2) →
    exp (-(σ - δ - ((n + δ) ^ 2 + 2 * ℓ) + max 0 (lo * (gap - e) - η) ^ 2 / 2) / 2) ≤ hi →
    η * √(fermiKernel 1 0) + √((P.grid.sum fun r c => (‖P.misfitAt Y r c κ‖ ^ 2 : ℝ)).re +
      P.misfitError (P.blockSum (‖Y · · ·‖))) ≤ fit →
    IsSolved P.kick (P.M.weighted P.γ P.β (axisDipole P.ζ)) P.R κ lo hi fit := by
  intro σ ℓ δ n gap e η x hx hlo hhi hfit
  --> σ ℓ δ n gap e η x : ℝ;  hx : x < 1
  --> hlo : lo ≤ rexp (-(σ + δ - n * (n - 2 * δ) + x ^ 2 / 2 + x ^ 2 * x / (3 * (1 - x))) / 2)
  --> hhi : rexp (-(σ - δ - ((n + δ) ^ 2 + 2 * ℓ) + max 0 (lo * (gap - e) - η) ^ 2 / 2) / 2) ≤ hi
  --> hfit : η * √(fermiKernel 1 0) + √((P.grid.sum fun r c => ↑(‖P.misfitAt Y r c κ‖ ^ 2)).re + P.misfitError (P.blockSum fun x1 x2 x3 => ‖Y x1 x2 x3‖)) ≤ fit
  have hu := hP.isWeakKick
  -- Galerkin's bounds apply, once their norms are written as sums over blocks.
  --> hu : IsWeakKick 1 P.kick
  have key := hu.galerkin (S := assemble S) (Y := assemble Y) (ℓ := ℓ)
    (δ := δ) (inner_orbital (P := P)) (fun _ => fermiProj_zernike ..) ?leak ?rounding
    (le_max_of_le_right hP.abs_strength_sub_le) (P.matrixNorm_eq _ fun _ _ _ => rfl)
    (P.matrixNorm_eq _ fun i _ j => ?gap) (P.matrixNorm_eq _ fun i hi j => ?residual) h₀ hx hlo
  case leak =>
    --> ⊢ kickStrength 1 P.kick + 2 * ∑ i ∈ P.index, ⟪orbital i, (mulOp fun x => P.kick x - 1) (orbital i)⟫.re ≤ ℓ
    refine add_le_add (sub_le_iff_le_add'.1 (le_of_abs_le hP.abs_strength_sub_le)) ?_
    --> ⊢ … ≤ 2 * P.orbitalSum fun m i => (P.matrix m i i).re + P.entryError
    rw [← sum_index]
    --> ⊢ … ≤ 2 * ∑ i ∈ P.index, ((P.matrix i.fst.natAbs i.snd i.snd).re + P.entryError)
    gcongr with i hi
    --> hhi : rexp (-(σ - δ - ((n + δ) ^ 2 + 2 * ℓ) + max 0 (lo * (gap - e) - η) ^ 2 / 2) / 2) ≤ hi✝
    --> i : (_ : ℤ) × Label;  hi : i ∈ P.index  ⊢ … ≤ … + P.entryError
    simpa only [assemble, ite_true, Complex.sub_re, sub_le_iff_le_add'] using
      (Complex.re_le_norm _).trans (hP.norm_entry_sub_le hi hi)
  case rounding =>
    --> ⊢ (matrixNorm P.index fun i j => ⟪orbital i, (mulOp fun x => P.kick x - 1) (orbital j)⟫ - assemble S i j) ≤ δ
    refine le_max_of_le_left (sqrt_le_sqrt ?_)
    --> ⊢ ∑ i ∈ P.index, ∑ j ∈ P.index, ‖(fun i j => …) i j‖ ^ 2 ≤ P.blockSum fun m i j => (P.entryError + ‖P.matrix m i j - S m i j‖) ^ 2
    rw [← sum_blocks]
    --> ⊢ … ≤ ∑ i ∈ P.index, ∑ j ∈ P.index, if i.fst = j.fst then (P.entryError + ‖P.matrix i.fst.natAbs i.snd j.snd - S i.fst.natAbs i.snd j.snd‖) ^ 2 else 0
    gcongr with i hi j hj
    --> hhi : rexp (-(σ - δ - ((n + δ) ^ 2 + 2 * ℓ) + max 0 (lo * (gap - e) - η) ^ 2 / 2) / 2) ≤ hi✝
    --> i : (_ : ℤ) × Label;  hi : i ∈ P.index;  j : (_ : ℤ) × Label;  hj : j ∈ P.index
    --> ⊢ ‖(fun i j => ⟪orbital i, (mulOp fun x => P.kick x - 1) (orbital j)⟫ - assemble S i j) i j‖ ^ 2 ≤ if i.fst = j.fst then (P.entryError + ‖P.matrix i.fst.natAbs i.snd j.snd - S i.fst.natAbs i.snd j.snd‖) ^ 2 else 0
    grw [norm_sub_le_norm_sub_add_norm_sub _ (assemble P.matrix i j), hP.norm_entry_sub_le hi hj]
    --> ⊢ ((if i.fst = j.fst then P.entryError else 0) + ‖assemble P.matrix i j - assemble S i j‖) ^ 2 ≤ …
    by_cases h : i.1 = j.1 <;> simp [assemble, h]
  case gap => by_cases h : i.1 = j.1 <;> simp [assemble, h, eq_comm (b := i.1)]
  case residual =>
    --> hhi : rexp (-(σ - δ - ((n + δ) ^ 2 + 2 * ℓ) + max 0 (lo * (gap - e) - η) ^ 2 / 2) / 2) ≤ hi✝
    --> i : (_ : ℤ) × Label;  hi : i ∈ P.index;  j : (_ : ℤ) × Label
    --> ⊢ assemble S i j + assemble Y i j + ∑ k ∈ P.index, assemble Y i k * assemble S k j = assemble (fun m i j => S m i j + Y m i j + ∑ k ∈ labels P.degrees m, Y m i k * S m k j) i j
    simp only [assemble, ite_mul, zero_mul, P.sum_row hi]
    --> ⊢ (((if i.fst = j.fst then S i.fst.natAbs i.snd j.snd else 0) + if i.fst = j.fst then Y i.fst.natAbs i.snd j.snd else 0) + ∑ x ∈ labels P.degrees i.fst.natAbs, Y i.fst.natAbs i.snd x * if i.fst = j.fst then S i.fst.natAbs x j.snd else 0) = if i.fst = j.fst then S i.fst.natAbs i.snd j.snd + Y i.fst.natAbs i.snd j.snd + ∑ k ∈ labels P.degrees i.fst.natAbs, Y i.fst.natAbs i.snd k * S i.fst.natAbs k j.snd else 0
    split_ifs <;> simp
  -- They enclose the determinant. The density errs by the residual and by the misfit.
  obtain ⟨hη, h₁, h₂⟩ : HSLe _ η ∧ _ := key
  --> hη : HSLe (1 - (1 + ofMatrix P.index orbital (assemble Y)) * toeplitz 1 P.kick) η
  --> h₁ : lo ≤ ‖seaDet 1 P.kick‖
  refine ⟨h₀, ⟨h₁, h₂.trans hhi⟩,
    (((((hu.normLe_of_residual hη h₀ h₁).const_mul
      ((Complex.norm_real κ).trans_le hκ)).restrict _).add
      (hP.normLe_misfit Y κ (hκ.trans (h₁.trans hu.norm_seaDet_le_one)))).mono
      (hfit.trans_eq' ?_)).congr fun t => by ring⟩
  --> ⊢ η * √(fermiKernel 1 0) + √((P.grid.sum fun r c => ↑(‖P.misfitAt Y r c κ‖ ^ 2)).re + P.misfitError (P.blockSum fun x1 x2 x3 => ‖Y x1 x2 x3‖)) = lo * (η * lo⁻¹ * √(fermiKernel 1 0)) + √((P.grid.sum fun r c => ↑(‖P.misfitAt Y r c κ‖ ^ 2)).re + P.misfitError (P.blockSum fun x1 x2 x3 => ‖Y x1 x2 x3‖))
  rw [← mul_assoc, mul_left_comm, mul_inv_cancel₀ h₀.ne', mul_one]

end Valid

end AxialProblem

end Jellium.OneSided

end Jellium.Upper.OneSided.Solver

section Jellium.Upper.OneSided.Near

/-!
# From finitely many dipoles to all

Up to the length `D` we integrate over dipoles by Gauss's rule, from solutions at its nodes. Beyond
it, the solution for a single centre is enough.

The results are `DipoleRule.integral_variance_le` and `DipoleRule.lintegral_misfit_le`.
-/

open MeasureTheory Finset Real Jellium.Math Jellium.Kick
open scoped Shortcuts

namespace Jellium.OneSided

/-- Only the length of a dipole matters. -/
theorem GaussianSum.IsWeak.exists_rotation {J : GaussianSum} (hJ : J.IsWeak) (M : GaussianModel)
    (d : Space) :
    overlap J.eval d = overlap J.eval (onAxis ‖d‖) ∧
    ∃ U : Space ≃ₗᵢ[ℝ] Space, ∀ t, response J.eval d t - M.eval d t =
      response J.eval (onAxis ‖d‖) (U t) - M.eval (onAxis ‖d‖) (U t) := by
  obtain ⟨U, hU⟩ : ∃ U : Space ≃ₗᵢ[ℝ] Space, U d = onAxis ‖d‖ :=
    ⟨_, Submodule.reflection_sub (by rw [norm_onAxis, abs_norm])⟩
  have h (t) : ‖U t - (centred (U d)).1‖ = ‖t - (centred d).1‖ ∧
      ‖U t - (centred (U d)).2‖ = ‖t - (centred d).2‖ := by
    simp only [centred, ← U.map_smul, ← map_neg U, ← U.map_sub, U.norm_map, and_self]
  have hu : dipoleKick J.eval (centred d) = fun t => dipoleKick J.eval (centred (U d)) (0 + U t) :=
    funext fun t => by simp only [dipoleKick, GaussianSum.eval, zero_add, h]
  rw [← hU, overlap, hu]
  --> ⊢ (seaDet 1 fun t => dipoleKick J.eval (centred (U d)) (0 + U t)) = overlap J.eval (U d) ∧ ∃ U_1, ∀ (t : Space), response J.eval d t - M.eval d t = response J.eval (U d) (U_1 t) - M.eval (U d) (U_1 t)
  refine ⟨(hJ.dipole _).seaDet_motion 1 U 0, U, fun t => ?_⟩
  --> t : Space  ⊢ response J.eval d t - M.eval d t = response J.eval (U d) (U t) - M.eval (U d) (U t)
  rw [response, hu, (hJ.dipole _).seaResponse_motion]
  --> ⊢ seaResponse (dipoleKick J.eval (centred (U d))) (0 + U t) - M.eval d t = …
  simp only [zero_add, response, GaussianModel.eval, triangleGaussian, h, U.norm_map]

/-- `4 π r² P(r)²`. -/
noncomputable def radialWeight (r : ℝ) : ℝ := 36 * π * fermiKernel 1 0 ^ 2 * bessel 1 r ^ 2

/-- A rule for the dipoles shorter than `D`. -/
structure DipoleRule extends Rule where
  D : ℝ
  valid : toRule.Valid
  pos : 0 < D

namespace DipoleRule

variable (Q : DipoleRule)

/-- Half the length that corresponds to `x ∈ [-1, 1]`. -/
noncomputable def offset (x : ℝ) : ℝ := Q.D / 4 + Q.D / 4 * x

/-- The length at the node `k`. -/
noncomputable def length (k : ℕ) : ℝ := 2 * Q.offset (Q.node k)

/-- The greatest imaginary part of the ends. -/
noncomputable def strip : ℝ := Q.D / 4 * sinh Q.η

/-- The approximation to `∫ P² f` over the short dipoles. -/
noncomputable def sum (f : ℕ → ℝ) : ℝ :=
  ∑ k ∈ range Q.size, Q.D / 2 * Q.weight k * radialWeight (Q.length k) * f k

/-- The error of `sum`, for a function that is at most 1 on the ellipse. -/
noncomputable def unitError : ℝ :=
  Q.D / 2 * (36 * π * fermiKernel 1 0 ^ 2 * exp (2 * Q.strip) ^ 2) * Q.error

/-- A bound on `∫ P²` over the long dipoles. -/
noncomputable def farWeight : ℝ := fermiKernel 1 0 - (Q.sum fun _ => 1) + Q.unitError

/-- The rule integrates `P² f` over the short dipoles to within `B` units. -/
def Integrates (f : ℝ → ℝ) (B : ℝ) : Prop :=
  IntegrableOn (fun d => fermiKernel 1 d ^ 2 * f ‖d‖) (Metric.ball 0 Q.D) ∧
  |(∫ d in Metric.ball 0 Q.D, fermiKernel 1 d ^ 2 * f ‖d‖) - Q.sum fun k => f (Q.length k)| ≤
    Q.unitError * B

/-- The nodes lie strictly inside the interval of lengths. -/
theorem offset_mem {k : ℕ} (hk : k < Q.size) : Q.offset (Q.node k) ∈ Set.Ioo 0 (Q.D / 2) := by
  obtain ⟨h₁, h₂⟩ := abs_lt.1 (Q.valid.1.node k hk).1
  --> h₁ : -1 < Q.node k;  h₂ : Q.node k < 1
  rw [offset]
  --> ⊢ Q.D / 4 + Q.D / 4 * Q.node k ∈ Set.Ioo 0 (Q.D / 2)
  constructor <;> linarith [mul_lt_mul_of_pos_left h₁ Q.pos, mul_lt_mul_of_pos_left h₂ Q.pos]

/-- The weight of a length is entire, also with a Coulomb factor. -/
theorem extends_weight {n : ℕ} (hn : n ≤ 1) :
    Extends Q.η (fun x => (radialWeight (2 * Q.offset x) / (2 * Q.offset x) ^ n : ℝ))
      (36 * π * fermiKernel 1 0 ^ 2 * exp (2 * Q.strip) ^ 2) := by
  have key {f : ℝ → ℝ} {F : ℂ → ℂ} (hF : Differentiable ℂ F) (hf : ∀ x : ℝ, f x = F x)
      (h : ∀ z, ‖F z‖ ≤ exp |z.im|) :
      Extends Q.η (fun x => f (2 * Q.offset x)) (exp (2 * Q.strip)) :=
    .of_rectangle (f := fun x => f (2 * x)) (F := fun z => F (2 * z)) (by fun_prop) (by simp [hf])
      Q.valid.pos.le _ (by linarith [Q.pos]) fun z _ hz => (h _).trans (by simpa [strip] using hz)
  have h₁ := key (differentiable_cbessel 1) (ofReal_bessel 1) (norm_cbessel_le 1)
  --> h₁ : Extends Q.η (fun x => ↑(bessel 1 (2 * Q.offset x))) (rexp (2 * Q.strip))
  have h₂ := key (differentiable_cbesselRed 1) (ofReal_besselRed 1) fun z =>
    (norm_cbesselRed_le 1 z).trans (mul_le_of_le_one_left (exp_pos _).le (by norm_num [besselLead]))
  --> h₂ : Extends Q.η (fun x => ↑(besselRed 1 (2 * Q.offset x))) (rexp (2 * Q.strip))
  have h₀ := Extends.const (η := Q.η)
    (Complex.norm_of_nonneg (show 0 ≤ 36 * π * fermiKernel 1 0 ^ 2 by positivity)).le
  --> h₀ : Extends Q.η (fun x => ↑(36 * π * fermiKernel 1 0 ^ 2)) (36 * π * fermiKernel 1 0 ^ 2)
  rw [sq (exp _)]
  --> ⊢ Extends Q.η … (36 * π * fermiKernel 1 0 ^ 2 * (rexp (2 * Q.strip) * rexp (2 * Q.strip)))
  interval_cases n
  --> hn : 0 ≤ 1  ⊢ Extends Q.η (fun x => ↑(radialWeight (2 * Q.offset x) / (2 * Q.offset x) ^ 0)) …
  · exact (h₀.mul (h₁.mul h₁)).congr (by simp [radialWeight, sq])
  --> hn : 1 ≤ 1  ⊢ Extends Q.η (fun x => ↑(radialWeight (2 * Q.offset x) / (2 * Q.offset x) ^ 1)) …
  · refine (h₀.mul (h₁.mul h₂)).congr fun x => ?_
    --> x : ℝ
    --> ⊢ ↑(36 * π * fermiKernel 1 0 ^ 2) * (↑(bessel 1 (2 * Q.offset x)) * ↑(besselRed 1 (2 * Q.offset x))) = …
    simp only [← Complex.ofReal_mul, radialWeight, bessel, Complex.ofReal_inj]
    --> ⊢ 36 * π * fermiKernel 1 0 ^ 2 * ((2 * Q.offset x) ^ 1 * besselRed 1 (2 * Q.offset x) * besselRed 1 (2 * Q.offset x)) = 36 * π * fermiKernel 1 0 ^ 2 * ((2 * Q.offset x) ^ 1 * besselRed 1 (2 * Q.offset x)) ^ 2 / (2 * Q.offset x) ^ 1
    field

variable {Q} {f : ℝ → ℝ} {A B C : ℝ}

/-- A rule for the radial integral over `[-1, 1]` is a rule for the ball of short dipoles. -/
theorem integrates_of_segment {F : ℝ → ℂ}
    (hF : ∀ x, F x = (radialWeight (2 * Q.offset x) * f (2 * Q.offset x) : ℝ))
    (hi : IntervalIntegrable F volume (-1) 1)
    (h : ‖(∫ x in -1..1, F x) - ∑ k ∈ range Q.size, Q.weight k * F (Q.node k)‖ ≤
      36 * π * fermiKernel 1 0 ^ 2 * exp (2 * Q.strip) ^ 2 * B * Q.error) : Q.Integrates f B := by
  have hD := Q.pos
  --> hD : 0 < Q.D
  let g (r) := (3 * fermiKernel 1 0 * besselRed 1 r) ^ 2 * f r
  have hg (d) : fermiKernel 1 d ^ 2 * f ‖d‖ = g ‖d‖ := by rw [fermiKernel_eq_besselRed]
  have hw (r) : radialWeight r * f r = 4 * π * (r ^ 2 * g r) := by
    simp only [g, radialWeight, bessel]; /-> ⊢ 36 * π * fermiKernel 1 0 ^ 2 * (r ^ 1 * besselRed 1 r) ^ 2 * f r = 4 * π * (r ^ 2 * ((3 * fermiKernel 1 0 * besselRed 1 r) ^ 2 * f r)) -/ ring
  have hx (x) : 2 * Q.offset x = Q.D / 2 + Q.D / 2 * x := by rw [offset]; /-> ⊢ 2 * (Q.D / 4 + Q.D / 4 * x) = Q.D / 2 + Q.D / 2 * x -/ ring
  simp only [Integrates, hg]
  --> ⊢ IntegrableOn (fun d => g ‖d‖) (Metric.ball 0 Q.D) volume ∧ |(∫ (d : Space) in Metric.ball 0 Q.D, g ‖d‖) - Q.sum fun k => f (Q.length k)| ≤ Q.unitError * B
  constructor
  --> ⊢ IntegrableOn (fun d => g ‖d‖) (Metric.ball 0 Q.D) volume
  · have := (((show IntervalIntegrable (F · |>.re) volume (-1) 1 from
      ⟨hi.1.re, hi.2.re⟩).comp_mul_left
      (c := (Q.D / 2)⁻¹)).comp_sub_right (Q.D / 2)).const_mul (4 * π)⁻¹
    --> this : IntervalIntegrable (fun x => (4 * π)⁻¹ * (F ((Q.D / 2)⁻¹ * (x - Q.D / 2))).re) volume (-1 / (Q.D / 2)⁻¹ + Q.D / 2) (1 / (Q.D / 2)⁻¹ + Q.D / 2)
    simp only [hF, Complex.ofReal_re, hw, hx, mul_inv_cancel_left₀ (half_pos hD).ne',
      add_sub_cancel, inv_mul_cancel_left₀ (show 4 * π ≠ 0 by positivity), div_inv_eq_mul, neg_mul,
      one_mul, neg_add_cancel, add_halves] at this
    --> this : IntervalIntegrable (fun x => x ^ 2 * g x) volume 0 Q.D
    rw [intervalIntegrable_iff_integrableOn_Ioo_of_le hD.le] at this
    --> this : IntegrableOn (fun x => x ^ 2 * g x) (Set.Ioo 0 Q.D) volume
    exact (integrableOn_fun_norm_addHaar _).2 (by simpa using this)
  -- Polar coordinates and a linear substitution identify the two integrals.
  --> ⊢ |(∫ (d : Space) in Metric.ball 0 Q.D, g ‖d‖) - Q.sum fun k => f (Q.length k)| ≤ Q.unitError * B
  have e := intervalIntegral.smul_integral_comp_add_mul (a := -1) (b := 1)
    (fun r => radialWeight r * f r) (Q.D / 2) (Q.D / 2)
  --> e : (Q.D / 2) • ∫ (x : ℝ) in -1..1, radialWeight (Q.D / 2 + Q.D / 2 * x) * f (Q.D / 2 + Q.D / 2 * x) = ∫ (x : ℝ) in Q.D / 2 + Q.D / 2 * -1..Q.D / 2 + Q.D / 2 * 1, radialWeight x * f x
  rw [mul_neg_one, add_neg_cancel, mul_one, add_halves] at e
  --> e : … = ∫ (x : ℝ) in 0..Q.D, radialWeight x * f x
  simp only [hF, intervalIntegral.integral_ofReal, ← Complex.ofReal_mul, ← Complex.ofReal_sum,
    ← Complex.ofReal_sub, Complex.norm_real] at h
  --> h : ‖(∫ (x : ℝ) in -1..1, radialWeight (2 * Q.offset x) * f (2 * Q.offset x)) - ∑ i ∈ range Q.size, Q.weight i * (radialWeight (2 * Q.offset (Q.node i)) * f (2 * Q.offset (Q.node i)))‖ ≤ …
  rw [integral_ball_comp_norm hD.le, ← intervalIntegral.integral_const_mul]
  --> ⊢ |(∫ (x : ℝ) in 0..Q.D, 4 * π * (x ^ 2 * g x)) - Q.sum fun k => f (Q.length k)| ≤ Q.unitError * B
  refine ((norm_mul_le_of_le (norm_of_nonneg (half_pos hD).le).le h).trans_eq
    (by rw [unitError]; ring)).trans_eq' (congrArg abs ?_)
  --> ⊢ Q.D / 2 * ((∫ (x : ℝ) in -1..1, radialWeight (2 * Q.offset x) * f (2 * Q.offset x)) - ∑ i ∈ range Q.size, Q.weight i * (radialWeight (2 * Q.offset (Q.node i)) * f (2 * Q.offset (Q.node i)))) = …
  simp only [← hw, ← e]
  --> ⊢ … = ((Q.D / 2) • ∫ (x : ℝ) in -1..1, radialWeight (Q.D / 2 + Q.D / 2 * x) * f (Q.D / 2 + Q.D / 2 * x)) - Q.sum fun k => f (Q.length k)
  simp only [mul_sub, mul_sum, sum, length, hx, mul_assoc, smul_eq_mul]

/-- The rule integrates any function that extends to its ellipse, with or without a Coulomb
factor. -/
theorem integrates_of_extends {n : ℕ} (hn : n ≤ 1)
    (h : Extends Q.η (fun x => f (2 * Q.offset x)) B) : Q.Integrates (fun r => f r / r ^ n) B :=
  have h' := (Q.extends_weight hn).mul h
  integrates_of_segment (fun x => by push_cast; ring) (h'.continuous.intervalIntegrable _ _)
    (Q.valid.1.norm_sub_le Q.valid.pos h')

/-- The integral of `P² g` over all dipoles, from bounds on the short and the long ones. -/
theorem Integrates.lintegral_le {g : Space → ℝ} {v : ℕ → ℝ} {E : ℝ} (h : Q.Integrates f B)
    (hv : ∀ k < Q.size, f (Q.length k) ≤ v k) (hE : 0 ≤ E) (hA : 0 ≤ A) (hC : 0 ≤ C)
    (h₀ : ∀ d, 0 ≤ g d) (near : ∀ d, ‖d‖ < Q.D → g d ≤ f ‖d‖ + E)
    (far : ∀ d, Q.D ≤ ‖d‖ → g d ≤ A + C * (Q.D / ‖d‖) ^ 4) :
    let I := Q.sum v + Q.unitError * B + E * fermiKernel 1 0 + A * Q.farWeight +
      C * (4 * π * kernelTail Q.D / (5 * Q.D))
    ∫⁻ d, .ofReal (fermiKernel 1 d ^ 2 * g d) ≤ .ofReal I ∧ ∫ d, fermiKernel 1 d ^ 2 * g d ≤ I := by
  classical
  intro I
  --> I : ℝ
  --> ⊢ ∫⁻ (d : Space), ENNReal.ofReal (fermiKernel 1 d ^ 2 * g d) ≤ ENNReal.ofReal I ∧ ∫ (d : Space), fermiKernel 1 d ^ 2 * g d ≤ I
  have hD := Q.pos
  --> hD : 0 < Q.D
  have hs : MeasurableSet (Metric.ball (0 : Space) Q.D) := measurableSet_ball
  have hP := integrable_fermiKernel_sq 1
  --> hP : Integrable (fun r => fermiKernel 1 r ^ 2) volume
  obtain ⟨ht, et⟩ := integral_power_tail hD (n := 8) (by norm_num)
  --> ht : IntegrableOn (fun t => (Q.D / ‖t‖) ^ 8) (Metric.ball 0 Q.D)ᶜ volume
  --> et : ∫ (t : Space) in (Metric.ball 0 Q.D)ᶜ, (Q.D / ‖t‖) ^ 8 = 4 * π * Q.D ^ 3 / (↑8 - 3)
  have i₁ := Integrable.fun_add h.1 (hP.restrict.mul_const E)
  --> i₁ : Integrable (fun i => fermiKernel 1 i ^ 2 * f ‖i‖ + fermiKernel 1 i ^ 2 * E) (volume.restrict (Metric.ball 0 Q.D))
  have i₂ := (hP.restrict.mul_const A).fun_add (ht.const_mul (C * kernelTail Q.D / Q.D ^ 4))
  -- The two bounds make one integrable majorant `Φ`.
  --> i₂ : Integrable (fun i => fermiKernel 1 i ^ 2 * A + C * kernelTail Q.D / Q.D ^ 4 * (Q.D / ‖i‖) ^ 8) (volume.restrict (Metric.ball 0 Q.D)ᶜ)
  have hi := Integrable.piecewise hs.nullMeasurableSet i₁ i₂
  --> hi : Integrable ((Metric.ball 0 Q.D).piecewise (fun i => fermiKernel 1 i ^ 2 * f ‖i‖ + fermiKernel 1 i ^ 2 * E) fun i => fermiKernel 1 i ^ 2 * A + C * kernelTail Q.D / Q.D ^ 4 * (Q.D / ‖i‖) ^ 8) volume
  have hint := integral_piecewise hs i₁ i₂
  generalize hΦ : Set.piecewise (Metric.ball (0 : Space) Q.D) _ _ = Φ at hi hint
  --> Φ : Space → ℝ
  --> hΦ : ((Metric.ball 0 Q.D).piecewise (fun i => fermiKernel 1 i ^ 2 * f ‖i‖ + fermiKernel 1 i ^ 2 * E) fun i => fermiKernel 1 i ^ 2 * A + C * kernelTail Q.D / Q.D ^ 4 * (Q.D / ‖i‖) ^ 8) = Φ
  --> hi : Integrable Φ volume
  --> hint : ∫ (x : Space), Φ x ∂volume = ∫ (x : Space) in Metric.ball 0 Q.D, fermiKernel 1 x ^ 2 * f ‖x‖ + fermiKernel 1 x ^ 2 * E ∂volume + ∫ (x : Space) in (Metric.ball 0 Q.D)ᶜ, fermiKernel 1 x ^ 2 * A + C * kernelTail Q.D / Q.D ^ 4 * (Q.D / ‖x‖) ^ 8 ∂volume
  have hle (d) : fermiKernel 1 d ^ 2 * g d ≤ Φ d := by
    simp only [← hΦ, Set.piecewise, mem_ball_zero_iff]
    --> ⊢ fermiKernel 1 d ^ 2 * g d ≤ if ‖d‖ < Q.D then fermiKernel 1 d ^ 2 * f ‖d‖ + fermiKernel 1 d ^ 2 * E else fermiKernel 1 d ^ 2 * A + C * kernelTail Q.D / Q.D ^ 4 * (Q.D / ‖d‖) ^ 8
    split_ifs with hd
    --> hd : ‖d‖ < Q.D  ⊢ fermiKernel 1 d ^ 2 * g d ≤ fermiKernel 1 d ^ 2 * f ‖d‖ + fermiKernel 1 d ^ 2 * E
    · grw [near d hd, mul_add]
    --> hd : ¬‖d‖ < Q.D
    --> ⊢ fermiKernel 1 d ^ 2 * g d ≤ fermiKernel 1 d ^ 2 * A + C * kernelTail Q.D / Q.D ^ 4 * (Q.D / ‖d‖) ^ 8
    · grw [far d (not_lt.1 hd), mul_add, add_le_add_iff_left, fermiKernel_sq_le hD (not_lt.1 hd)]
      --> ⊢ kernelTail Q.D / ‖d‖ ^ 4 * (C * (Q.D / ‖d‖) ^ 4) ≤ C * kernelTail Q.D / Q.D ^ 4 * (Q.D / ‖d‖) ^ 8
      exact le_of_eq (by field)
  -- The rule integrates it inside the ball, and also tells how much of `P²` is left outside.
  have hI : ∫ d, Φ d ≤ I := by
    have h₁ := (abs_le.1 (Q.integrates_of_extends (f := fun _ => 1) zero_le_one (.real 1)).2).1
    --> h₁ : -(Q.unitError * |1|) ≤ (∫ (d : Space) in Metric.ball 0 Q.D, fermiKernel 1 d ^ 2 * (fun r => 1 / r ^ 0) ‖d‖) - Q.sum fun k => (fun r => 1 / r ^ 0) (Q.length k)
    have h₂ := integral_fermiKernel_sq 1 0
    --> h₂ : ∫ (z : Space), fermiKernel 1 (z - 0) ^ 2 = fermiKernel 1 0
    simp only [pow_zero, div_one, mul_one, abs_one, sub_zero, ← integral_add_compl hs hP] at h₁ h₂
    --> h₁ : -Q.unitError ≤ (∫ (d : Space) in Metric.ball 0 Q.D, fermiKernel 1 d ^ 2) - Q.sum fun k => 1
    --> h₂ : ∫ (z : Space) in Metric.ball 0 Q.D, fermiKernel 1 z ^ 2 ∂volume + ∫ (z : Space) in (Metric.ball 0 Q.D)ᶜ, fermiKernel 1 z ^ 2 ∂volume = fermiKernel 1 0
    have h₃ : (Q.sum fun k => f (Q.length k)) ≤ Q.sum v := sum_le_sum fun k hk =>
      have := (Q.valid.1.node k (mem_range.1 hk)).2
      mul_le_mul_of_nonneg_left (hv k (mem_range.1 hk)) (by unfold radialWeight; /-> k : ℕ;  hk : k ∈ range Q.size;  this : 0 < Q.weight k  ⊢ 0 ≤ Q.D / 2 * Q.weight k * (36 * π * fermiKernel 1 0 ^ 2 * bessel 1 (Q.length k) ^ 2) -/ positivity)
    have h₄ : 0 ≤ ∫ d in (Metric.ball 0 Q.D)ᶜ, fermiKernel 1 d ^ 2 :=
      integral_nonneg fun _ => sq_nonneg _
    rw [hint, integral_add h.1 (hP.restrict.mul_const E),
      integral_add (hP.restrict.mul_const A) (ht.const_mul _), ← add_assoc]
    --> ⊢ (((∫ (a : Space) in Metric.ball 0 Q.D, fermiKernel 1 a ^ 2 * f ‖a‖) + ∫ (a : Space) in Metric.ball 0 Q.D, fermiKernel 1 a ^ 2 * E) + ∫ (a : Space) in (Metric.ball 0 Q.D)ᶜ, fermiKernel 1 a ^ 2 * A) + ∫ (a : Space) in (Metric.ball 0 Q.D)ᶜ, C * kernelTail Q.D / Q.D ^ 4 * (Q.D / ‖a‖) ^ 8 ≤ I
    simp only [integral_mul_const, integral_const_mul, et, I, farWeight]
    --> ⊢ … + (∫ (a : Space) in Metric.ball 0 Q.D, fermiKernel 1 a ^ 2) * E + (∫ (a : Space) in (Metric.ball 0 Q.D)ᶜ, fermiKernel 1 a ^ 2) * A + C * kernelTail Q.D / Q.D ^ 4 * (4 * π * Q.D ^ 3 / (↑8 - 3)) ≤ Q.sum v + Q.unitError * B + E * fermiKernel 1 0 + A * ((fermiKernel 1 0 - Q.sum fun x => 1) + Q.unitError) + C * (4 * π * kernelTail Q.D / (5 * Q.D))
    refine add_le_add ?_ (le_of_eq (by push_cast; /-> ⊢ C * kernelTail Q.D / Q.D ^ 4 * (4 * π * Q.D ^ 3 / (8 - 3)) = C * (4 * π * kernelTail Q.D / (5 * Q.D)) -/ field))
    --> ⊢ (∫ (a : Space) in Metric.ball 0 Q.D, fermiKernel 1 a ^ 2 * f ‖a‖) + (∫ (a : Space) in Metric.ball 0 Q.D, fermiKernel 1 a ^ 2) * E + (∫ (a : Space) in (Metric.ball 0 Q.D)ᶜ, fermiKernel 1 a ^ 2) * A ≤ Q.sum v + Q.unitError * B + E * fermiKernel 1 0 + A * ((fermiKernel 1 0 - Q.sum fun x => 1) + Q.unitError)
    linear_combination (abs_le.1 h.2).2 + h₃ + E * h₄ + A * h₁ + (E + A) * h₂
  have hg (d) := mul_nonneg (sq_nonneg (fermiKernel 1 d)) (h₀ d)
  --> hg : ∀ (d : Space), 0 ≤ fermiKernel 1 d ^ 2 * g d
  grw [← hI, ofReal_integral_eq_lintegral_ofReal hi (.of_forall fun d => (hg d).trans (hle d))]
  --> ⊢ … ≤ ∫⁻ (x : Space), ENNReal.ofReal (Φ x) ∂volume ∧ … ≤ ∫ (d : Space), Φ d
  exact ⟨lintegral_mono fun d => ENNReal.ofReal_le_ofReal (hle d),
    integral_mono_of_nonneg (.of_forall hg) hi (.of_forall hle)⟩

variable (Q) {J : GaussianSum} (hJ : J.IsWeak) (M : GaussianModel) {R : ℝ} {lo hi fit : ℕ → ℝ}
  (h : ∀ k < Q.size, IsSolved (dipoleKick J.eval (centred (onAxis (Q.length k))))
    (M.eval (onAxis (Q.length k))) R (lo k) (lo k) (hi k) (fit k))
include hJ h

/-- **The moments of the variance**, if long dipoles have overlap at least `z`. -/
theorem integral_variance_le {z : ℝ} (far : ∀ d, Q.D ≤ ‖d‖ → z ≤ ‖overlap J.eval d‖) {n : ℕ}
    (hn : n ≤ 1) :
    ∫ d, fermiKernel 1 d ^ 2 * (1 - ‖overlap J.eval d‖ ^ 2) / ‖d‖ ^ n ≤
      (Q.sum fun k => (1 - lo k ^ 2) / Q.length k ^ n) +
        Q.unitError * (1 + exp (J.logOverlapBound Q.strip) ^ 2) +
        |1 - max 0 z ^ 2| / Q.D ^ n * Q.farWeight := by
  have hD := Q.pos
  --> hD : 0 < Q.D
  have key := Q.integrates_of_extends (f := fun r => 1 - ‖overlap J.eval (onAxis r)‖ ^ 2) hn
    (((Extends.const norm_one.le).sub
      (J.extends_response (h := Q.D / 4) Q.valid.pos.le (by positivity)).1.norm_sq).congr
      (by simp [offset]))
  --> key : Q.Integrates (fun r => (1 - ‖overlap J.eval (onAxis r)‖ ^ 2) / r ^ n) (1 + rexp (J.logOverlapBound (Q.D / 4 * sinh Q.η)) ^ 2)
  simp only [mul_div_assoc]
  --> ⊢ ∫ (d : Space), fermiKernel 1 d ^ 2 * ((1 - ‖overlap J.eval d‖ ^ 2) / ‖d‖ ^ n) ≤ …
  refine (key.lintegral_le (A := |1 - max 0 z ^ 2| / Q.D ^ n)
    (v := fun k => (1 - lo k ^ 2) / Q.length k ^ n) (fun k hk => ?_) le_rfl (by positivity)
    le_rfl (fun d => ?_) (fun d _ => ?_) fun d hd => ?_).2.trans_eq (by simp [strip])
  --> k : ℕ;  hk : k < Q.size
  --> ⊢ (1 - ‖overlap J.eval (onAxis (Q.length k))‖ ^ 2) / Q.length k ^ n ≤ (1 - lo k ^ 2) / Q.length k ^ n
  · exact div_le_div_of_nonneg_right
      (sub_le_sub_left (pow_le_pow_left₀ (h k hk).pos.le (h k hk).det.1 2) 1)
      (pow_pos (mul_pos two_pos (Q.offset_mem hk).1) n).le
  --> d : Space  ⊢ 0 ≤ (1 - ‖overlap J.eval d‖ ^ 2) / ‖d‖ ^ n
  · exact div_nonneg (sub_nonneg.2 (pow_le_one₀ (norm_nonneg _) (hJ.dipole _).norm_seaDet_le_one))
      (by positivity)
  --> d : Space;  x✝ : ‖d‖ < Q.D
  --> ⊢ (1 - ‖overlap J.eval d‖ ^ 2) / ‖d‖ ^ n ≤ (1 - ‖overlap J.eval (onAxis ‖d‖)‖ ^ 2) / ‖d‖ ^ n + 0
  · rw [add_zero, (hJ.exists_rotation M d).1]
  --> d : Space;  hd : Q.D ≤ ‖d‖
  --> ⊢ (1 - ‖overlap J.eval d‖ ^ 2) / ‖d‖ ^ n ≤ |1 - max 0 z ^ 2| / Q.D ^ n + 0 * (Q.D / ‖d‖) ^ 4
  · grw [zero_mul, add_zero, ← max_le (norm_nonneg _) (far d hd)]
    --> ⊢ (1 - max 0 z ^ 2) / ‖d‖ ^ n ≤ |1 - max 0 z ^ 2| / Q.D ^ n
    gcongr
    --> ⊢ 1 - max 0 z ^ 2 ≤ |1 - max 0 z ^ 2|
    exact le_abs_self _

/-- **The total misfit**, if it is at most `E` outside the ball of radius `R` for short dipoles, and
at most `A + B (D / d)²` for long ones. -/
theorem lintegral_misfit_le {E : ℝ} (hR : 0 ≤ R)
    (outer : ∀ d, ‖d‖ < Q.D →
      NormLe (volume.restrict (Metric.ball 0 R)ᶜ) (fun t => response J.eval d t - M.eval d t) E)
    (far : ∀ d, Q.D ≤ ‖d‖ →
      NormLe volume (fun t => response J.eval d t - M.eval d t) (A + B * (Q.D / ‖d‖) ^ 2)) :
    ∫⁻ d, ∫⁻ t, .ofReal (fermiKernel 1 d ^ 2 * ‖response J.eval d t - M.eval d t‖ ^ 2) ≤
      .ofReal ((Q.sum fun k =>
          (fit k + (hi k - lo k) * (amplitudeBound (lo k) * √(fermiKernel 1 0))) ^ 2) +
        Q.unitError * ((J.responseBound Q.strip + M.bound Q.strip) ^ 2 * (4 / 3 * π * R ^ 3)) +
        E ^ 2 * fermiKernel 1 0 + 2 * A ^ 2 * Q.farWeight +
        2 * B ^ 2 * (4 * π * kernelTail Q.D / (5 * Q.D))) := by
  have hD : 0 ≤ Q.D / 4 := by linarith [Q.pos]
  have hc (d) : Continuous fun t => ‖response J.eval d t - M.eval d t‖ ^ 2 := by
    simp only [response, (hJ.dipole _).seaResponse_eq, M.eval_eq_weighted]
    --> ⊢ Continuous fun t => ‖seaDet 1 (dipoleKick J.eval (centred d)) * transitionDensity 1 (dipoleKick J.eval (centred d)) t - M.weighted (fun i => gaussian (M.c i) d) 1 (centred d) t‖ ^ 2
    rw [J.dipoleKick_eq]
    --> ⊢ Continuous fun t => ‖seaDet 1 (J.kick 1 1 (centred d)) * transitionDensity 1 (J.kick 1 1 (centred d)) t - …‖ ^ 2
    fun_prop
  have hint (d) : Integrable fun t => ‖response J.eval d t - M.eval d t‖ ^ 2 := by
    refine (lt_or_ge ‖d‖ Q.D).elim (fun hd => ?_) fun hd => (far d hd).integrable_sq
    --> hd : ‖d‖ < Q.D
    simpa using (((hc d).continuousOn.integrableOn_compact (isCompact_closedBall 0 R)).mono_set
      Metric.ball_subset_closedBall).union (outer d hd).integrable_sq
  -- Within the ball of radius `R` the squared misfit is analytic in the length, so the rule
  -- applies.
  have hext (t) := (Q.extends_weight zero_le_one).mul
    (((J.extends_response Q.valid.pos.le hD).2 t).sub (M.extends_eval Q.valid.pos.le hD t)).norm_sq
  --> hext : ∀ (t : Space), Extends Q.η (fun x => ↑(radialWeight (2 * Q.offset x) / (2 * Q.offset x) ^ 0) * ↑(‖response J.eval (onAxis (2 * (Q.D / 4 + Q.D / 4 * x))) t - M.eval (onAxis (2 * (Q.D / 4 + Q.D / 4 * x))) t‖ ^ 2)) (36 * π * fermiKernel 1 0 ^ 2 * rexp (2 * Q.strip) ^ 2 * (J.responseBound (Q.D / 4 * sinh Q.η) + M.bound (Q.D / 4 * sinh Q.η)) ^ 2)
  have : IsFiniteMeasure (volume.restrict (Metric.ball (0 : Space) R)) :=
    isFiniteMeasure_restrict.2 measure_ball_ne_top
  obtain ⟨h₁, h₂⟩ :=
    Q.valid.1.norm_integral_sub_le (μ := volume.restrict (Metric.ball (0 : Space) R)) Q.valid.pos
      (measurable_uncurry_of_continuous_of_measurable (fun t => (hext t).continuous)
        fun x => ((Complex.continuous_ofReal.comp (hc _)).const_mul _).measurable) (.of_forall hext)
  --> h₁ : IntervalIntegrable (fun t => ∫ (y : Space) in Metric.ball 0 R, ↑(radialWeight (2 * Q.offset t) / (2 * Q.offset t) ^ 0) * ↑(‖response J.eval (onAxis (2 * (Q.D / 4 + Q.D / 4 * t))) y - M.eval (onAxis (2 * (Q.D / 4 + Q.D / 4 * t))) y‖ ^ 2)) volume (-1) 1
  have key : Q.Integrates
      (fun r => ∫ t in Metric.ball 0 R, ‖response J.eval (onAxis r) t - M.eval (onAxis r) t‖ ^ 2)
      ((J.responseBound Q.strip + M.bound Q.strip) ^ 2 * (4 / 3 * π * R ^ 3)) :=
    integrates_of_segment (fun x => by
      --> x : ℝ
      --> ⊢ ∫ (y : Space) in Metric.ball 0 R, ↑(radialWeight (2 * Q.offset x) / (2 * Q.offset x) ^ 0) * ↑(‖response J.eval (onAxis (2 * (Q.D / 4 + Q.D / 4 * x))) y - M.eval (onAxis (2 * (Q.D / 4 + Q.D / 4 * x))) y‖ ^ 2) = ↑(radialWeight (2 * Q.offset x) * ∫ (t : Space) in Metric.ball 0 R, ‖response J.eval (onAxis (2 * Q.offset x)) t - M.eval (onAxis (2 * Q.offset x)) t‖ ^ 2)
      rw [integral_const_mul, integral_complex_ofReal, pow_zero, div_one, Complex.ofReal_mul,
        offset]) h₁ (h₂.trans_eq (by
          --> ⊢ 36 * π * fermiKernel 1 0 ^ 2 * rexp (2 * Q.strip) ^ 2 * (J.responseBound (Q.D / 4 * sinh Q.η) + M.bound (Q.D / 4 * sinh Q.η)) ^ 2 * ruleError (2 * Q.size) 1e-32 Q.η * (volume.restrict (Metric.ball 0 R)).real Set.univ = 36 * π * fermiKernel 1 0 ^ 2 * rexp (2 * Q.strip) ^ 2 * … * Q.error
          rw [measureReal_restrict_apply_univ, volume_real_ball_space hR, Rule.error, strip]; /-> ⊢ 36 * π * fermiKernel 1 0 ^ 2 * rexp (2 * (Q.D / 4 * sinh Q.η)) ^ 2 * … * ruleError (2 * Q.size) 1e-32 Q.η * (R ^ 3 * (π * 4 / 3)) = 36 * π * fermiKernel 1 0 ^ 2 * rexp (2 * (Q.D / 4 * sinh Q.η)) ^ 2 * ((J.responseBound (Q.D / 4 * sinh Q.η) + M.bound (Q.D / 4 * sinh Q.η)) ^ 2 * (4 / 3 * π * R ^ 3)) * ruleError (2 * Q.size) 1e-32 Q.η -/ ring))
  simp only [← ofReal_integral_eq_lintegral_ofReal ((hint _).const_mul (_ ^ 2))
    (.of_forall fun _ => mul_nonneg (sq_nonneg _) (sq_nonneg _)), integral_const_mul]
  -- It remains to bound it at the nodes, to add what lies outside that ball, and to treat long
  -- dipoles.
  --> ⊢ ∫⁻ (d : Space), ENNReal.ofReal (fermiKernel 1 d ^ 2 * ∫ (a : Space), ‖response J.eval d a - M.eval d a‖ ^ 2) ≤ …
  refine (key.lintegral_le (fun k hk => ?_) (sq_nonneg E) (by positivity) (by positivity)
    (fun d => integral_nonneg fun _ => sq_nonneg _) (fun d hd => ?_) fun d hd => ?_).1
  --> k : ℕ;  hk : k < Q.size
  --> ⊢ ∫ (t : Space) in Metric.ball 0 R, ‖response J.eval (onAxis (Q.length k)) t - M.eval (onAxis (Q.length k)) t‖ ^ 2 ≤ …
  · obtain ⟨h₀, ⟨hlo, hhi⟩, hfit⟩ := h k hk
    --> h₀ : 0 < lo k
    --> hfit : NormLe (volume.restrict (Metric.ball 0 R)) (fun t => ↑(lo k) * transitionDensity 1 (dipoleKick J.eval (centred (onAxis (Q.length k)))) t - M.eval (onAxis (Q.length k)) t) (fit k)
    --> hlo : lo k ≤ ‖seaDet 1 (dipoleKick J.eval (centred (onAxis (Q.length k))))‖
    --> hhi : ‖seaDet 1 (dipoleKick J.eval (centred (onAxis (Q.length k))))‖ ≤ hi k
    have hu := hJ.dipole (centred (onAxis (Q.length k)))
    --> hu : IsWeakKick 1 (dipoleKick J.eval (centred (onAxis (Q.length k))))
    refine ((hfit.add
      (((hu.hasDiag_amplitude.normLe (hu.hsLe_amplitude h₀ hlo)).restrict _).const_mul
        ((Complex.norm_of_nonneg (sub_nonneg.2 hlo)).trans_le (sub_le_sub_right hhi _)))).congr
      fun t => ?_).integral_le
    --> t : Space
    --> ⊢ ↑(lo k) * transitionDensity 1 (dipoleKick J.eval (centred (onAxis (Q.length k)))) t - M.eval (onAxis (Q.length k)) t + ↑(‖seaDet 1 (dipoleKick J.eval (centred (onAxis (Q.length k))))‖ - lo k) * transitionDensity 1 (dipoleKick J.eval (centred (onAxis (Q.length k)))) t = …
    rw [response, hu.seaResponse_eq, Complex.ofReal_sub, ← overlap, ← hJ.overlap_eq_norm]
    --> ⊢ … + (overlap J.eval (onAxis (Q.length k)) - ↑(lo k)) * … = overlap J.eval (onAxis (Q.length k)) * transitionDensity 1 (dipoleKick J.eval (centred (onAxis (Q.length k)))) t - M.eval (onAxis (Q.length k)) t
    ring
  --> d : Space;  hd : ‖d‖ < Q.D
  --> ⊢ ∫ (x : Space), ‖response J.eval d x - M.eval d x‖ ^ 2 ∂volume ≤ (∫ (t : Space) in Metric.ball 0 R, ‖response J.eval (onAxis ‖d‖) t - M.eval (onAxis ‖d‖) t‖ ^ 2) + E ^ 2
  · obtain ⟨-, U, hU⟩ := hJ.exists_rotation M d
    --> U : Space ≃ₗᵢ[ℝ] Space
    --> hU : ∀ (t : Space), response J.eval d t - M.eval d t = response J.eval (onAxis ‖d‖) (U t) - M.eval (onAxis ‖d‖) (U t)
    rw [← integral_add_compl (s := Metric.ball 0 R) measurableSet_ball (hint d)]
    --> ⊢ (∫ (x : Space) in Metric.ball 0 R, …) + ∫ (x : Space) in (Metric.ball 0 R)ᶜ, ‖response J.eval d x - M.eval d x‖ ^ 2 ≤ …
    refine add_le_add (le_of_eq ?_) (outer d hd).integral_le
    --> ⊢ ∫ (x : Space) in Metric.ball 0 R, … = ∫ (t : Space) in Metric.ball 0 R, …
    rw [eq_comm, ← U.measurePreserving.setIntegral_preimage_emb U.toHomeomorph.measurableEmbedding]
    --> ⊢ ∫ (x : Space) in ⇑U ⁻¹' Metric.ball 0 R, ‖response J.eval (onAxis ‖d‖) (U x) - M.eval (onAxis ‖d‖) (U x)‖ ^ 2 ∂volume = …
    simp [hU]
  --> d : Space;  hd : Q.D ≤ ‖d‖
  --> ⊢ ∫ (x : Space), ‖response J.eval d x - M.eval d x‖ ^ 2 ∂volume ≤ 2 * A ^ 2 + 2 * B ^ 2 * (Q.D / ‖d‖) ^ 4
  · exact ((far d hd).integral_le.trans add_sq_le).trans_eq (by ring)

end DipoleRule

end Jellium.OneSided

end Jellium.Upper.OneSided.Near

section Jellium.Upper.OneSided.Certificate

/-!
# The pair phase and the model of the response that the certificate contains

This file reads `Data.py`. Both halves of the proof start from these two objects.
-/

namespace Jellium.OneSided

open Numerics Jellium.Kick

/-- The assertions of `Data.py`. -/
structure DataChecks : Prop where
  phase_valid : ∀ i < up_phase_size, 0 ≤ up_height i ∧ 0 < up_steepness i
  model_valid : ∀ i < up_model_size, 0 < up_model_a i ∧ 0 ≤ up_model_b i ∧ 0 ≤ up_model_c i

/-- The pair phase `J`. -/
noncomputable def DataChecks.phase (h : DataChecks) : GaussianSum :=
  ⟨up_phase_size, up_height, up_steepness, h.phase_valid⟩

/-- The model of the response. -/
noncomputable def DataChecks.model (h : DataChecks) : GaussianModel :=
  ⟨up_model_size, fun i => ⟨up_model_re i, up_model_im i⟩, up_model_a, up_model_b, up_model_c,
    h.model_valid⟩

theorem up_density_eq : up_density = fermiKernel 1 0 := by
  rw [fermiKernel_zero zero_le_one, up_density, one_pow]

end Jellium.OneSided

end Jellium.Upper.OneSided.Certificate

section Jellium.Upper.OneSided.Tables

/-!
# `Solve.py` computes what the solver needs

Three things make it fast. Pairs of orbitals are polynomials in the cosine, so Lagrange's formula
replaces the many angles of the grid by a few knots. Sums are done one variable at a time. And
matrices are multiplied exactly in fixed point.

The result is `DataChecks.isSolved`. It needs to know nothing about how the matrices `S` and `Y`
were found, except that their entries are in range.
-/

open Finset Real Jellium.Math Numerics Jellium.Kick
open scoped Shortcuts ComplexConjugate

namespace Jellium.OneSided

/-! ### Complex numbers and fixed point -/

/-- The complex number with the parts `f 0` and `f 1`. -/
def ofParts (f : ℕ → ℝ) : ℂ := ⟨f 0, f 1⟩

theorem ofParts_add (f g : ℕ → ℝ) : ofParts (fun b => f b + g b) = ofParts f + ofParts g := rfl

theorem ofParts_sub (f g : ℕ → ℝ) : ofParts (fun b => f b - g b) = ofParts f - ofParts g := rfl

theorem ofParts_mul (a : ℝ) (f : ℕ → ℝ) : ofParts (fun b => a * f b) = a * ofParts f :=
  (Complex.ofReal_mul' a (ofParts f)).symm

theorem ofParts_sum {ι : Type*} (s : Finset ι) (f : ℕ → ι → ℝ) :
    ofParts (fun b => ∑ i ∈ s, f b i) = ∑ i ∈ s, ofParts (f · i) := by
  apply Complex.ext <;> simp [ofParts]

theorem up_hypot_eq (x y : ℝ) : up_hypot x y = ‖(⟨x, y⟩ : ℂ)‖ := rfl

theorem up_fixed_neg_eq {a : ℕ} (h : a ≤ 2 * up_fixed_one) :
    up_fixed_value (up_fixed_neg a) = -up_fixed_value a := by
  simp only [up_fixed_value, up_fixed_neg, Nat.cast_sub h]
  --> ⊢ (↑(2 * up_fixed_one) - ↑a) / ↑up_fixed_one - 1 = -(↑a / ↑up_fixed_one - 1)
  simp only [up_fixed_one]
  --> ⊢ (↑(2 * 67108864) - ↑a) / ↑67108864 - 1 = -(↑a / ↑67108864 - 1)
  ring

theorem up_fixed_times_eq {a b : ℕ} (ha : a ≤ 2 * up_fixed_one) (hb : b ≤ 2 * up_fixed_one) :
    (up_fixed_times a b / up_fixed_one ^ 2 : ℝ) = up_fixed_value a * up_fixed_value b + 1 := by
  rw [up_fixed_times,
    Nat.cast_sub (by linarith [mul_add_mul_le_mul_add_mul ha hb, (a * b).zero_le])]
  --> ⊢ (↑(a * b + 2 * up_fixed_one * up_fixed_one) - ↑(up_fixed_one * (a + b))) / ↑up_fixed_one ^ 2 = …
  simp only [up_fixed_value, up_fixed_one]
  --> ⊢ (↑(a * b + 2 * 67108864 * 67108864) - ↑(67108864 * (a + b))) / ↑67108864 ^ 2 = (↑a / ↑67108864 - 1) * (↑b / ↑67108864 - 1) + 1
  push_cast
  --> ⊢ (↑a * ↑b + 9007199254740992 - 67108864 * (↑a + ↑b)) / 67108864 ^ 2 = (↑a / 67108864 - 1) * (↑b / 67108864 - 1) + 1
  ring

/-- A product of two complex numbers in fixed point is exact. -/
theorem up_fixed_complex_eq {a b : ℕ → ℕ} (ha : ∀ i, a i ≤ 2 * up_fixed_one)
    (hb : ∀ i, b i ≤ 2 * up_fixed_one) :
    ofParts (fun i => up_fixed_value (a i)) * ofParts (fun i => up_fixed_value (b i)) =
      ofParts fun i => up_fixed_complex i (a 0) (a 1) (b 0) (b 1) / up_fixed_one ^ 2 - 2 := by
  apply Complex.ext <;> simp only [ofParts, up_fixed_complex, ↓reduceIte, one_ne_zero, Nat.cast_add,
    add_div, up_fixed_times_eq (ha _) (hb _),
    up_fixed_times_eq (b := up_fixed_neg _) (ha _) (Nat.sub_le _ _), up_fixed_neg_eq (hb _),
    Complex.mul_re, Complex.mul_im] <;> ring

/-! ### Rearranging the sums -/

/-- Lagrange's polynomial for the knot `q` out of `N`. -/
noncomputable def knotWeight (N : ℕ) (c : ℝ) (q : ℕ) : ℝ :=
  ∏ j ∈ range N,
    if j = q then 1 else (c - up_solve_knot N j) / (up_solve_knot N q - up_solve_knot N j)

/-- A pair of orbitals is a polynomial in the cosine, so its values at the knots determine it. -/
theorem zernikePair_eq_sum {L m : ℕ} {i j : Label} (hi : i ∈ labels L m) (hj : j ∈ labels L m)
    (r c : ℝ) :
    zernikePair m i j r c = ∑ q ∈ range (2 * L),
      knotWeight (2 * L) c q * zernikePair m i j r (up_solve_knot (2 * L) q) := by
  obtain ⟨p, hp, e⟩ := exists_angularPair_polynomial (Label.spec hi).1 (Label.spec hj).1
  --> p : Polynomial ℝ;  hp : p.natDegree < 2 * L
  --> e : ∀ (c : ℝ), Polynomial.eval c p = angularPair m i.ell j.ell c
  generalize 2 * L = N at hp
  --> N : ℕ;  hp : p.natDegree < N
  --> ⊢ zernikePair m i j r c = ∑ q ∈ range N, knotWeight N c q * zernikePair m i j r (up_solve_knot N q)
  have mem {q} (hq : q ∈ range N) : π * ((q + 1 : ℕ) / (N + 1 : ℕ)) ∈ Set.Icc 0 π :=
    ⟨by positivity, mul_le_of_le_one_right pi_pos.le
      (div_le_one_of_le₀ (by grw [(mem_range.1 hq).le]) (by positivity))⟩
  have := Lagrange.eq_interpolate (s := range N) (v := up_solve_knot N) (f := p)
    (fun a ha b hb h => by simpa [Nat.cast_add_one_ne_zero] using injOn_cos (mem ha) (mem hb) h)
    (p.degree_le_natDegree.trans_lt (by simpa))
  --> this : p = (Lagrange.interpolate (range N) (up_solve_knot N)) fun i => Polynomial.eval (up_solve_knot N i) p
  rw [zernikePair, ← e, this, Lagrange.interpolate_apply, Polynomial.eval_finsetSum, mul_sum]
  --> ⊢ ∑ i_1 ∈ range N, zernikeRadial i.fst r * zernikeRadial j.fst r * Polynomial.eval c (Polynomial.C (Polynomial.eval (up_solve_knot N i_1) p) * Lagrange.basis (range N) (up_solve_knot N) i_1) = …
  refine sum_congr rfl fun q _ => ?_
  --> q : ℕ;  x✝ : q ∈ range N
  --> ⊢ … * Polynomial.eval c (Polynomial.C (Polynomial.eval (up_solve_knot N q) p) * Lagrange.basis (range N) (up_solve_knot N) q) = …
  simp only [zernikePair, ← e, knotWeight, prod_ite, prod_const_one, filter_ne', div_eq_inv_mul,
    Lagrange.basis, Lagrange.basisDivisor, Polynomial.eval_prod, Polynomial.eval_mul,
    Polynomial.eval_C, Polynomial.eval_sub, Polynomial.eval_X]
  --> ⊢ … * (Polynomial.eval (up_solve_knot N q) p * ∏ x ∈ (range N).erase q, (up_solve_knot N q - up_solve_knot N x)⁻¹ * (c - up_solve_knot N x)) = (1 * ∏ x ∈ (range N).erase q, (up_solve_knot N q - up_solve_knot N x)⁻¹ * (c - up_solve_knot N x)) * (zernikeRadial i.fst r * zernikeRadial j.fst r * Polynomial.eval (up_solve_knot N q) p)
  ring

theorem zernikePair_comm (m : ℕ) (i j : Label) : zernikePair m i j = zernikePair m j i := by
  ext r c
  --> r c : ℝ  ⊢ zernikePair m i j r c = zernikePair m j i r c
  unfold zernikePair angularPair
  --> ⊢ zernikeRadial i.fst r * zernikeRadial j.fst r * ((1 - c ^ 2) ^ m * gegenbauer m (i.ell - m) c 1 * gegenbauer m (j.ell - m) c 1 / (√(gegenbauerNorm m (i.ell - m)) * √(gegenbauerNorm m (j.ell - m)) * (2 * π))) = zernikeRadial j.fst r * zernikeRadial i.fst r * ((1 - c ^ 2) ^ m * gegenbauer m (j.ell - m) c 1 * gegenbauer m (i.ell - m) c 1 / (√(gegenbauerNorm m (j.ell - m)) * √(gegenbauerNorm m (i.ell - m)) * (2 * π)))
  ring

theorem sum_square_eq_triangle (L : ℕ) (f : ℕ → ℕ → ℂ) :
    ∑ n ∈ range L, ∑ o ∈ range L, f n o =
      ∑ n ∈ range L, ∑ o ∈ range (n + 1), (f n o + if o < n then f o n else 0) := by
  induction L with
  --> ⊢ ∑ n ∈ range 0, ∑ o ∈ range 0, f n o = ∑ n ∈ range 0, ∑ o ∈ range (n + 1), (f n o + if o < n then f o n else 0)
  | zero => rfl
  | succ L ih =>
    --> ih : ∑ n ∈ range L, ∑ o ∈ range L, f n o = ∑ n ∈ range L, ∑ o ∈ range (n + 1), (f n o + if o < n then f o n else 0)
    --> ⊢ ∑ n ∈ range (L + 1), ∑ o ∈ range (L + 1), f n o = ∑ n ∈ range (L + 1), …
    rw [eq_comm, sum_range_succ, ← ih]
    --> ⊢ ∑ n ∈ range L, ∑ o ∈ range L, f n o + ∑ o ∈ range (L + 1), (f L o + if o < L then f o L else 0) = …
    simp +contextual only [sum_range_succ, sum_add_distrib, mem_range.1, lt_irrefl, ↓reduceIte]
    --> ⊢ ∑ n ∈ range L, ∑ o ∈ range L, f n o + (∑ x ∈ range L, f L x + f L L + (∑ x ∈ range L, f x L + 0)) = ∑ n ∈ range L, ∑ o ∈ range L, f n o + ∑ x ∈ range L, f L x + (∑ x ∈ range L, f x L + f L L)
    ring

namespace AxialProblem

variable (P : AxialProblem)

/-- A matrix element needs its pair of orbitals only at the knots. -/
theorem matrix_eq_sum {m : ℕ} {i j : Label} (hi : i ∈ labels P.degrees m)
    (hj : j ∈ labels P.degrees m) :
    P.matrix m i j = ∑ q ∈ range (2 * P.degrees), P.grid.sum fun r c =>
      (P.kickAt r c - 1) * (knotWeight (2 * P.degrees) c q *
        zernikePair m i j r (up_solve_knot (2 * P.degrees) q) : ℝ) := by
  simp only [matrix, Grid.sum, sum_comm (s := range (2 * P.degrees)), ← mul_sum,
    ← Complex.ofReal_sum, ← zernikePair_eq_sum hi hj]

/-- The density of a matrix, summed one variable at a time, as the numerics do. -/
theorem diagonal_eq_sum (Y : Blocks) (r c : ℝ) :
    (P.blockSum fun m i j => Y m i j * zernikePair m i j r c) =
      ∑ q ∈ range (2 * P.degrees), knotWeight (2 * P.degrees) c q *
        ∑ n ∈ range P.degrees, ∑ o ∈ range (n + 1), ∑ m ∈ range (P.order + 1),
          (min m 1 + 1 : ℕ) * ∑ p ∈ range (up_solve_count m n), ∑ t ∈ range (up_solve_count m o),
            (Y m ⟨n, p⟩ ⟨o, t⟩ + if o < n then Y m ⟨o, t⟩ ⟨n, p⟩ else 0) *
              zernikePair m ⟨n, p⟩ ⟨o, t⟩ r (up_solve_knot (2 * P.degrees) q) := by
  rw [P.blockSum_congr fun m i hi j hj => by rw [zernikePair_eq_sum hi hj]]
  --> ⊢ (P.blockSum fun m i j => Y m i j * ↑(∑ q ∈ range (2 * P.degrees), knotWeight (2 * P.degrees) c q * zernikePair m i j r (up_solve_knot (2 * P.degrees) q))) = …
  simp only [blockSum, orbitalSum, Complex.ofReal_sum, Complex.ofReal_mul, mul_sum (range (2 * _)),
    sum_comm (t := range (2 * P.degrees)), mul_left_comm _ (knotWeight _ _ _ : ℂ)]
  --> ⊢ ∑ y ∈ range (2 * P.degrees), ∑ x ∈ range (P.order + 1), ↑(min x 1 + 1) * ∑ x_1 ∈ labels P.degrees x, ∑ x_2 ∈ labels P.degrees x, ↑(knotWeight (2 * P.degrees) c y) * (Y x x_1 x_2 * ↑(zernikePair x x_1 x_2 r (up_solve_knot (2 * P.degrees) y))) = …
  refine sum_congr rfl fun q _ => ?_
  --> q : ℕ;  x✝ : q ∈ range (2 * P.degrees)
  --> ⊢ ∑ x ∈ range (P.order + 1), ↑(min x 1 + 1) * ∑ x_1 ∈ labels P.degrees x, ∑ x_2 ∈ labels P.degrees x, ↑(knotWeight (2 * P.degrees) c q) * (Y x x_1 x_2 * ↑(zernikePair x x_1 x_2 r (up_solve_knot (2 * P.degrees) q))) = …
  simp only [← mul_sum, mul_left_comm _ (knotWeight _ _ _ : ℂ)]
  --> ⊢ ↑(knotWeight (2 * P.degrees) c q) * ∑ i ∈ range (P.order + 1), ↑(min i 1 + 1) * ∑ i_1 ∈ labels P.degrees i, ∑ i_2 ∈ labels P.degrees i, Y i i_1 i_2 * ↑(zernikePair i i_1 i_2 r (up_solve_knot (2 * P.degrees) q)) = …
  refine congrArg _ ?_
  simp only [labels, sum_sigma, sum_comm (s := range (_ / 2)) (t := range P.degrees),
    mul_sum (range P.degrees), sum_comm (s := range (P.order + 1)) (t := range P.degrees)]
  --> ⊢ ∑ x ∈ range P.degrees, ∑ y ∈ range P.degrees, ∑ x_1 ∈ range (P.order + 1), ↑(min x_1 1 + 1) * ∑ x_2 ∈ range ((x + 2 - x_1) / 2), ∑ s ∈ range ((y + 2 - x_1) / 2), Y x_1 ⟨x, x_2⟩ ⟨y, s⟩ * ↑(zernikePair x_1 ⟨x, x_2⟩ ⟨y, s⟩ r (up_solve_knot (2 * P.degrees) q)) = …
  refine (sum_square_eq_triangle _ _).trans (sum_congr rfl fun n _ => sum_congr rfl fun o _ => ?_)
  --> n : ℕ;  x✝¹ : n ∈ range P.degrees;  o : ℕ;  x✝ : o ∈ range (n + 1)  ⊢ (long)
  split_ifs <;> simp only [add_zero, up_solve_count]
  --> h✝ : o < n  ⊢ (long)
  simp only [add_mul, sum_add_distrib, mul_add, zernikePair_comm _ ⟨o, _⟩ ⟨n, _⟩,
    sum_comm (s := range ((o + 2 - _) / 2))]

end AxialProblem

/-! ### The certificate's problems -/

/-- The rule `q` of the certificate. -/
noncomputable def certifiedRule (q : ℕ) (η : ℝ) : Rule :=
  ⟨up_rule_size q, up_node q, up_weight q, η⟩

/-- The grid of the problem `k`. -/
noncomputable def certifiedGrid (k : ℕ) : Grid :=
  ⟨up_grid_shells, up_grid_edge k, fun s => certifiedRule (up_grid_rule k s 0) (up_grid_eta k s 0),
    fun s => certifiedRule (up_grid_rule k s 1) (up_grid_eta k s 1)⟩

namespace DataChecks

variable (h : DataChecks) (k : ℕ)

/-- The problem `k`. -/
noncomputable def problem : AxialProblem :=
  ⟨h.phase, h.model, certifiedGrid k, up_solve_degrees k, up_solve_order k, up_solve_offset k,
    up_solve_second k, up_near_radius, up_solve_factor k⟩

theorem errors_eq :
    up_grid_entry_error k = (h.problem k).entryError ∧
    ∀ y, up_grid_misfit_error k y = (h.problem k).misfitError y := by
  simp only [up_grid_entry_error, up_grid_misfit_error, up_grid_kick, up_phase, neg_mul_neg,
    up_grid_depth, up_grid_growth, up_sinh, up_cosh, ← sinh_eq, ← cosh_eq, up_density_eq]
  exact ⟨rfl, fun _ => rfl⟩

/-- The numerics' squared misfit at one point of the grid. -/
theorem up_solve_misfit_eq (r c : ℝ) (u g : ℕ → ℝ) :
    up_solve_misfit k r c (u 0) (u 1) (g 0) (g 1) =
      ‖up_solve_scale k * ((ofParts u + 1) * (fermiKernel 1 0 + ofParts g) - fermiKernel 1 0) -
        (h.problem k).modelAt r c‖ ^ 2 := by
  unfold up_solve_misfit
  extract_lets square gaussian term value
  --> square : ℕ → ℝ;  gaussian term : ℕ → ℕ → ℝ;  value : ℕ → ℝ
  --> ⊢ (up_solve_scale k * (u 0 * (up_density + g 0) + g 0 - u 1 * g 1) - value 0) ^ 2 + (up_solve_scale k * (u 1 * (up_density + g 0) + g 1 + u 0 * g 1) - value 1) ^ 2 = …
  have : (h.problem k).modelAt r c = ofParts value := by
    refine (sum_congr rfl fun i _ => ?_).trans (ofParts_sum _ _).symm
    --> i : ℕ;  x✝ : i ∈ range (h.problem k).M.size  ⊢ (long)
    simp only [problem, model, axialGaussian, term, gaussian, square, up_solve_square,
      up_solve_coeff, up_model_a, up_model_b, sum_range_succ, sum_range_zero, ← Complex.ofReal_mul,
      ofParts, ↓reduceIte, one_ne_zero, Nat.sub_zero, Nat.sub_self, Complex.ext_iff,
      Complex.re_ofReal_mul, Complex.im_ofReal_mul, Complex.add_re, Complex.add_im,
      Complex.re_mul_ofReal, Complex.im_mul_ofReal, Complex.conj_re, Complex.conj_im]
    constructor <;> ring
  rw [this, Complex.sq_norm, Complex.normSq_apply, ← sq, ← sq, up_density_eq]
  --> ⊢ (up_solve_scale k * (u 0 * (fermiKernel 1 0 + g 0) + g 0 - u 1 * g 1) - value 0) ^ 2 + (up_solve_scale k * (u 1 * (fermiKernel 1 0 + g 0) + g 1 + u 0 * g 1) - value 1) ^ 2 = (… - ofParts value).re ^ 2 + (↑(up_solve_scale k) * ((ofParts u + 1) * (↑(fermiKernel 1 0) + ofParts g) - ↑(fermiKernel 1 0)) - ofParts value).im ^ 2
  simp only [ofParts, Complex.sub_re, Complex.sub_im, Complex.mul_re, Complex.mul_im,
    Complex.add_re, Complex.add_im, Complex.ofReal_re, Complex.ofReal_im, Complex.one_re,
    Complex.one_im]
  --> ⊢ … = (up_solve_scale k * ((u 0 + 1) * (fermiKernel 1 0 + g 0) - (u 1 + 0) * (0 + g 1) - fermiKernel 1 0) - 0 * ((u 0 + 1) * (0 + g 1) + (u 1 + 0) * (fermiKernel 1 0 + g 0) - 0) - value 0) ^ 2 + (up_solve_scale k * ((u 0 + 1) * (0 + g 1) + (u 1 + 0) * (fermiKernel 1 0 + g 0) - 0) + 0 * ((u 0 + 1) * (fermiKernel 1 0 + g 0) - (u 1 + 0) * (0 + g 1) - fermiKernel 1 0) - value 1) ^ 2
  congr 2 <;> ring

/-- `up_solve` applies `up_solve_margin` to the sums of the solver, for some `S` and `Y`. -/
theorem exists_up_solve_eq (hG : (certifiedGrid k).Fills up_near_radius) :
    let P := h.problem k
    ∃ S Y : Blocks, up_solve k =
      up_solve_margin k (-2 * fermiKernel 1 0 * (P.grid.sum (P.kickAt · · - 1)).re)
        (P.orbitalSum fun m i => (P.matrix m i i).re + P.entryError)
        √(P.blockSum fun m i j => (P.entryError + ‖P.matrix m i j - S m i j‖) ^ 2) (P.blockNorm S)
        (P.blockNorm fun m i j => Y m i j - conj (S m j i))
        (P.blockNorm fun m i j => S m i j + Y m i j + ∑ l ∈ labels P.degrees m, Y m i l * S m l j)
        ((P.grid.sum fun r c => (‖P.misfitAt Y r c (up_solve_scale k)‖ ^ 2 : ℝ)).re +
          P.misfitError (P.blockSum (‖Y · · ·‖))) := by
  intro P
  --> P : AxialProblem  ⊢ (long)
  unfold up_solve
  extract_lets degrees orders knots _ shells _ _ radius volume cosine weight knot lagrange share
    radial radials harmonic harmonics angle kick coarse moment lower matrix size _ direct adjoint _
    _ _ inverse entry total folded block sphere error
  --> degrees orders knots shells : ℕ;  radius volume cosine weight : ℕ → ℕ → ℝ;  knot : ℕ → ℝ
  --> lagrange share radial : ℕ → ℕ → ℕ → ℝ;  radials : ℕ → ℕ → ℕ → ℕ → ℝ;  harmonic : ℕ → ℕ → ℕ → ℝ
  --> harmonics : ℕ → ℕ → ℕ → ℕ → ℝ;  angle : ℕ → ℕ → ℕ → ℝ;  kick coarse moment : ℕ → ℕ → ℕ → ℕ → ℝ
  --> lower matrix : ℕ → ℕ → ℕ → ℕ → ℕ → ℕ → ℝ;  size : ℕ → ℕ
  --> rounded✝ direct adjoint defect✝ series✝ guess✝ inverse : ℕ → ℕ → ℕ → ℕ → ℕ → ℕ → ℕ
  --> entry : ℕ → ℕ → ℕ → ℕ → ℕ → ℕ → ℕ → ℝ;  total : ℕ → ℝ → ℕ → ℝ;  folded : ℕ → ℕ → ℕ → ℕ → ℕ → ℕ → ℝ
  --> block : ℕ → ℕ → ℕ → ℕ → ℝ;  sphere : ℕ → ℕ → ℝ;  error : ℝ  ⊢ (long)
  have hS (m n p o t b) : direct m n p o t b ≤ 2 * up_fixed_one := min_le_left _ _
  have hY (m n p o t b) : inverse m n p o t b ≤ 2 * up_fixed_one := min_le_left _ _
  clear_value direct inverse
  let S : Blocks := fun m i j => ofParts fun b => up_fixed_value (direct m i.1 i.2 j.1 j.2 b)
  let Y : Blocks := fun m i j => ofParts fun b => up_fixed_value (inverse m i.1 i.2 j.1 j.2 b)
  -- The tables on the grid.
  have hsum (F) : P.grid.sum F = ∑ s ∈ range shells, ∑ a ∈ range (up_grid_size k s 0),
      volume s a * ∑ b ∈ range (up_grid_size k s 1), weight s b * F (radius s a) (cosine s b) := rfl
  have hlagrange {s b} (hb : b ∈ range (up_grid_size k s 1)) (q) :
      lagrange s b q = knotWeight (2 * P.degrees) (cosine s b) q := ite_eq_left (mem_range.1 hb)
  have hkick {s a b} (ha : a ∈ range (up_grid_size k s 0)) (hb : b ∈ range (up_grid_size k s 1)) :
      P.kickAt (radius s a) (cosine s b) = ofParts (kick · s a b) + 1 := by
    rw [show P.kickAt _ _ = cis (angle s a b) from
      congrArg cis (ite_eq_left ⟨mem_range.1 ha, mem_range.1 hb⟩).symm]
    --> ⊢ cis (angle s a b) = (ofParts fun x => kick x s a b) + 1
    simp [Complex.ext_iff, ofParts, kick, cis]
  have hpair {s a} (hs : s ∈ range shells) (ha : a ∈ range (up_grid_size k s 0)) (m i j q) :
      zernikePair m i j (radius s a) (up_solve_knot (2 * P.degrees) q) =
        radials i.1 j.1 s a * harmonics m (i.1 - 2 * i.2) (j.1 - 2 * j.2) q := by
    rw [mem_range] at hs ha
    --> hs : s < shells;  ha : a < up_grid_size k s 0
    have hr : 0 < radius s a :=
      lt_of_lt_of_eq (by
          --> ⊢ 0 < (certifiedGrid k).edge s + (certifiedGrid k).half s + (certifiedGrid k).half s * ((certifiedGrid k).radial s).node a
          linarith [(hG.edge s hs).1,
            mul_lt_mul_of_pos_left (abs_lt.1 ((hG.rule s hs).1.1.node a ha).1).1 (hG.half_pos hs)])
        (Grid.radius.eq_1 (certifiedGrid k) s (((certifiedGrid k).radial s).node a)).symm
    simp only [zernikePair, radials, radial, ite_eq_left ha, up_bessel_eq hr,
      ← zernikeRadial_eq _ hr, harmonics, harmonic, up_assoc_legendre_eq, div_mul_div_comm,
      mul_self_sqrt two_pi_pos.le]
    --> ⊢ zernikeRadial i.fst (radius s a) * zernikeRadial j.fst (radius s a) * angularPair m i.ell j.ell (up_solve_knot (2 * P.degrees) q) = zernikeRadial i.fst (radius s a) * zernikeRadial j.fst (radius s a) * (assocLegendre (i.fst - 2 * i.snd) m (knot q) * assocLegendre (j.fst - 2 * j.snd) m (knot q) / (2 * π))
    exact congrArg _ (angularPair_eq (cos_mem_Icc _))
  clear_value radius volume cosine weight lagrange kick radials harmonics
  -- The matrix, and the misfit.
  have hmatrix {m i j} (hi : i ∈ labels P.degrees m) (hj : j ∈ labels P.degrees m) :
      P.matrix m i j = ofParts (matrix m i.1 i.2 j.1 j.2 ·) := by
    wlog hij : j.1 ≤ i.1 generalizing i j
    --> this : ∀ {i j : Label}, i ∈ labels P.degrees m → j ∈ labels P.degrees m → j.fst ≤ i.fst → P.matrix m i j = ofParts fun x => matrix m i.fst i.snd j.fst j.snd x
    --> hij : ¬j.fst ≤ i.fst
    · simpa only [matrix, ite_eq_right hij, ite_eq_left (le_of_not_ge hij), AxialProblem.matrix,
          zernikePair_comm m i j] using
        this hj hi (le_of_not_ge hij)
    --> hij : j.fst ≤ i.fst
    have hp {i} (hi : i ∈ labels P.degrees m) : i.2 < up_solve_count m i.1 :=
      mem_range.1 (mem_sigma.1 hi).2
    simp +contextual only [P.matrix_eq_sum hi hj, hsum, matrix, lower, moment, coarse, share, hij,
      hp hi, hp hj, mem_range.1, and_self, ↓reduceIte, ofParts_sum, ofParts_mul, hkick, hpair,
      hlagrange, mul_sum, Complex.ofReal_mul]
    exact sum_congr rfl fun _ _ =>
      sum_congr rfl fun _ _ => sum_congr rfl fun _ _ => sum_congr rfl fun _ _ => by ring
  -- The misfit is summed over each sphere of the grid.
  have hsphere {s a} (hs : s ∈ range shells) (ha : a ∈ range (up_grid_size k s 0)) :
      sphere s a = ∑ b ∈ range (up_grid_size k s 1),
        weight s b * ‖P.misfitAt Y (radius s a) (cosine s b) (up_solve_scale k)‖ ^ 2 := by
    refine sum_congr rfl fun b hb => congrArg _ ((h.up_solve_misfit_eq k _ _ (kick · s a b) fun i =>
      ∑ q ∈ range knots, lagrange s b q *
        ∑ n ∈ range degrees, ∑ o ∈ range (n + 1), radials n o s a * block i q n o).trans ?_)
    --> b : ℕ;  hb : b ∈ range (up_grid_size k s 1)
    --> ⊢ ‖↑(up_solve_scale k) * (((ofParts fun x => kick x s a b) + 1) * (↑(fermiKernel 1 0) + ofParts fun i => ∑ q ∈ range knots, lagrange s b q * ∑ n ∈ range degrees, ∑ o ∈ range (n + 1), radials n o s a * block i q n o) - ↑(fermiKernel 1 0)) - (h.problem k).modelAt (radius s a) (cosine s b)‖ ^ 2 = …
    rw [AxialProblem.misfitAt, hkick ha hb, P.diagonal_eq_sum]
    refine congrArg (fun g : ℂ =>
      ‖up_solve_scale k * ((ofParts (kick · s a b) + 1) * (fermiKernel 1 0 + g) - fermiKernel 1 0) -
        P.modelAt (radius s a) (cosine s b)‖ ^ 2) ?_
    --> ⊢ (ofParts …) = ∑ q ∈ range (2 * P.degrees), ↑(knotWeight (2 * P.degrees) (cosine s b) q) * ∑ n ∈ range P.degrees, ∑ o ∈ range (n + 1), ∑ m ∈ range (P.order + 1), ↑(min m 1 + 1) * ∑ p ∈ range (up_solve_count m n), ∑ t ∈ range (up_solve_count m o), (Y m ⟨n, p⟩ ⟨o, t⟩ + if o < n then Y m ⟨o, t⟩ ⟨n, p⟩ else 0) * ↑(zernikePair m ⟨n, p⟩ ⟨o, t⟩ (radius s a) (up_solve_knot (2 * P.degrees) q))
    simp +contextual only [block, folded, mem_range.1, mem_range_succ_iff.1, and_self, ↓reduceIte,
      mul_comm _ (harmonics ..), ofParts_sum, ofParts_mul, ofParts_add, hpair hs ha, hlagrange hb,
      mul_sum, Complex.ofReal_mul, Complex.ofReal_natCast, Y]
    repeat refine sum_congr rfl fun _ _ => ?_
    --> x✝¹⁰ : x✝¹¹ ∈ range (2 * P.degrees);  x✝⁸ : x✝⁹ ∈ range P.degrees;  x✝⁶ : x✝⁷ ∈ range (x✝⁹ + 1)
    --> x✝⁴ : x✝⁵ ∈ range (P.order + 1);  x✝² : x✝³ ∈ range (up_solve_count x✝⁵ x✝⁹)
    --> x✝ : x✝¹ ∈ range (up_solve_count x✝⁵ x✝⁷)  ⊢ (long)
    split_ifs
    --> h✝ : x✝⁷ < x✝⁹  ⊢ (long)
    · ring
    --> h✝ : ¬x✝⁷ < x✝⁹  ⊢ (long)
    · rw [show ofParts (fun _ => 0) = 0 from rfl]
      ring
  -- The five norms.
  have htotal (kind) (A : Blocks)
      (hA : ∀ m, ∀ i ∈ labels P.degrees m, ∀ j ∈ labels P.degrees m,
        A m i j = ofParts (entry kind m i.1 i.2 j.1 j.2 ·)) (x n) :
      total kind x n = P.blockSum fun m i j => (x + ‖A m i j‖) ^ n := by
    rw [P.blockSum_congr fun m i hi j hj => by rw [hA m i hi j hj]]
    --> ⊢ total kind x n = P.blockSum fun m i j => (x + ‖ofParts fun x => entry kind m i.fst i.snd j.fst j.snd x‖) ^ n
    simp only [AxialProblem.blockSum, AxialProblem.orbitalSum, labels, sum_sigma]
    --> ⊢ total kind x n = ∑ x_1 ∈ range (P.order + 1), ↑(min x_1 1 + 1) * ∑ x_2 ∈ range P.degrees, ∑ x_3 ∈ range ((x_2 + 2 - x_1) / 2), ∑ x_4 ∈ range P.degrees, ∑ x_5 ∈ range ((x_4 + 2 - x_1) / 2), (x + ‖ofParts fun x => entry kind x_1 x_2 x_3 x_4 x_5 x‖) ^ n
    rfl
  -- It remains to recognise the entries in each norm.
  refine ⟨S, Y, ?_⟩
  rw [htotal 0 (fun m i j => P.matrix m i j - S m i j)
      fun m i hi j hj => by rw [hmatrix hi hj]; /-> m : ℕ;  i : Label;  hi : i ∈ labels P.degrees m;  j : Label;  hj : j ∈ labels P.degrees m  ⊢ (ofParts fun x => matrix m i.fst i.snd j.fst j.snd x) - S m i j = ofParts fun x => entry 0 m i.fst i.snd j.fst j.snd x -/ rfl,
    htotal 1 S fun _ _ _ _ _ => rfl, htotal 2 (fun m i j => Y m i j - conj (S m j i)) ?gap,
    htotal 3 (fun m i j => S m i j + Y m i j + ∑ l ∈ labels P.degrees m, Y m i l * S m l j)
      ?residual,
    htotal 4 Y fun _ _ _ _ _ => rfl]
  case gap =>
    --> ⊢ ∀ (m : ℕ), ∀ i ∈ labels P.degrees m, ∀ j ∈ labels P.degrees m, Y m i j - (starRingEnd ℂ) (S m j i) = ofParts fun x => entry 2 m i.fst i.snd j.fst j.snd x
    exact fun m i _ j _ => Complex.ext rfl (congrArg (_ - ·) (up_fixed_neg_eq (hS ..)).symm)
  case residual =>
    --> ⊢ ∀ (m : ℕ), ∀ i ∈ labels P.degrees m, ∀ j ∈ labels P.degrees m, … = ofParts fun x => entry 3 m i.fst i.snd j.fst j.snd x
    intro m i _ j _
    --> m : ℕ;  i : Label;  a✝¹ : i ∈ labels P.degrees m;  j : Label;  a✝ : j ∈ labels P.degrees m
    simp only [S, Y, up_fixed_complex_eq (hY _ _ _ _ _) (hS _ _ _ _ _), ← ofParts_sum]
    --> ⊢ (((ofParts fun b => up_fixed_value (direct m i.fst i.snd j.fst j.snd b)) + ofParts fun b => up_fixed_value (inverse m i.fst i.snd j.fst j.snd b)) + ofParts fun b => ∑ i_1 ∈ labels P.degrees m, (↑(up_fixed_complex b (inverse m i.fst i.snd i_1.fst i_1.snd 0) (inverse m i.fst i.snd i_1.fst i_1.snd 1) (direct m i_1.fst i_1.snd j.fst j.snd 0) (direct m i_1.fst i_1.snd j.fst j.snd 1)) / ↑up_fixed_one ^ 2 - 2)) = …
    simp only [sum_sub_distrib, ← sum_div, labels, sum_sigma, sum_const, card_sigma, card_range,
      nsmul_eq_mul, mul_comm _ (2 : ℝ), ← Nat.cast_sum]
    --> ⊢ (… + ofParts fun b => ↑(∑ x ∈ range P.degrees, ∑ x_1 ∈ range ((x + 2 - m) / 2), up_fixed_complex b (inverse m i.fst i.snd x x_1 0) (inverse m i.fst i.snd x x_1 1) (direct m x x_1 j.fst j.snd 0) (direct m x x_1 j.fst j.snd 1)) / ↑up_fixed_one ^ 2 - 2 * ↑(∑ x ∈ range P.degrees, (x + 2 - m) / 2)) = …
    rfl
  simp +contextual only [AxialProblem.orbitalSum, hmatrix, hsum, hsphere, hkick, error, zero_add,
    pow_one, (h.errors_eq k).1, (h.errors_eq k).2, Complex.re_sum, Complex.re_ofReal_mul,
    Complex.ofReal_re, add_sub_cancel_right, up_density_eq, sum_sigma']
  rfl

/-- **A positive margin proves the claims** about the problem `k`. -/
theorem isSolved (hP : (h.problem k).Valid)
    (hk : 0 < up_solve_lo k ∧ up_solve_lo k ≤ 1 ∧ 0 < up_solve k) :
    IsSolved (h.phase.kick 1 (up_solve_second k) (axisDipole (up_solve_offset k)))
      (h.model.weighted (up_solve_factor k) (up_solve_second k) (axisDipole (up_solve_offset k)))
      up_near_radius (up_solve_scale k) (up_solve_lo k) (up_solve_hi k) (up_solve_fit k) := by
  obtain ⟨h₀, h₁, hm⟩ := hk
  --> h₀ : 0 < up_solve_lo k;  h₁ : up_solve_lo k ≤ 1;  hm : 0 < up_solve k
  obtain ⟨S, Y, e⟩ := h.exists_up_solve_eq k hP.fills
  --> S Y : Blocks
  simp only [e, up_solve_margin, lt_min_iff, sub_pos, (h.errors_eq k).1, up_density_eq] at hm
  refine hP.isSolved Y _ S h₀ ?_ hm.1.1 hm.1.2.le hm.2.1.le hm.2.2.le
  --> ⊢ |up_solve_scale k| ≤ up_solve_lo k
  unfold up_solve_scale
  --> ⊢ |if k < up_near_nodes then up_solve_lo k else up_solve_lo k ^ 2| ≤ up_solve_lo k
  split_ifs
  --> h✝ : k < up_near_nodes  ⊢ |up_solve_lo k| ≤ up_solve_lo k
  exacts [(abs_of_pos h₀).le, (abs_sq _).trans_le (sq_le h₀.le h₁)]

end DataChecks

end Jellium.OneSided

end Jellium.Upper.OneSided.Tables

section Jellium.Upper.OneSided.Bounds

/-!
# The certificate's model fits the response, for all dipoles

This file reads `Dipoles.py`. The solver has treated a dipole at each node of a rule, and a single
centre. `Near.lean` and `Far.lean` extend its bounds to all lengths, which gives
`DipoleChecks.responseBounds`.
-/

open MeasureTheory Finset Real Jellium.Math Numerics Jellium.Kick
open scoped Shortcuts

namespace Jellium.OneSided

/-- The assertions of `Rules.py`, `Grids.py`, `Solve.py` and `Dipoles.py`. -/
structure DipoleChecks : Prop where
  rules : RuleChecks
  /-- Each grid fills the ball. -/
  grids : ∀ k < up_near_nodes + 1,
    up_grid_edge k 0 = 0 ∧ up_grid_edge k up_grid_shells = up_near_radius ∧
    (∀ s < up_grid_shells, 0 ≤ up_grid_edge k s ∧ up_grid_edge k s < up_grid_edge k (s + 1)) ∧
    ∀ s < up_grid_shells, ∀ axis < 2, up_grid_rule k s axis < up_rules ∧ 0 < up_grid_eta k s axis
  /-- The solver confirms the claims about each problem. -/
  solved : ∀ k < up_near_nodes + 1, 0 < up_solve_lo k ∧ up_solve_lo k ≤ 1 ∧ 0 < up_solve k
  lengths : up_near_rule < up_rules ∧ 0 < up_near_eta ∧ 0 < up_near_reach
  /-- The ball extends well beyond the short dipoles, and the phase is weak. -/
  sizes : up_near_reach ≤ up_far_gap ∧ up_phase 0 < π / 2
  phase_falls : ∀ i < up_phase_size, 20 < up_steepness i * up_near_reach ^ 2
  model_falls : ∀ i < up_model_size, 2 ≤ up_model_a i * up_far_gap ^ 2
  /-- The ends of a long dipole interact weakly enough. -/
  distant : up_far_link / up_far_lo ^ 2 ≤ 1 / 10 ∧ up_far_det ≤ 1 / 10
  misfit : up_near_misfit ≤ up_misfit ^ 2
  variances : up_near_variance 0 ≤ up_variance ∧ up_near_variance 1 ≤ up_exchange

theorem up_far_spread_eq : up_far_spread = spreadTail := by
  unfold up_far_spread up_far_kernel
  --> ⊢ (fun r a => 9 * up_density ^ 2 * (1 + 1 / (2 / 5 * r) ^ 2) / r ^ 4 * rexp (4 / ((a - 10 / r ^ 2) * r ^ 2)) * up_mass (a - 10 / r ^ 2) + up_density * rexp (-(9 / 25 * a) * r ^ 2)) = spreadTail
  rw [up_density_eq]
  --> ⊢ (fun r a => 9 * fermiKernel 1 0 ^ 2 * (1 + 1 / (2 / 5 * r) ^ 2) / r ^ 4 * … * up_mass (a - 10 / r ^ 2) + fermiKernel 1 0 * rexp (-(9 / 25 * a) * r ^ 2)) = spreadTail
  rfl

namespace DataChecks

variable (h : DataChecks)

/-- The numerics compute our bounds on the coupling between the ends of a long dipole. -/
theorem links_eq :
    up_far_link = h.phase.link up_near_reach ∧
    up_far_det = h.phase.detLink up_near_reach up_far_lo := by
  simp only [up_far_det, up_far_link, up_far_first, up_far_second, up_far_square, up_far_meet,
    up_far_spread_eq, GaussianSum.detLink, GaussianSum.link, GaussianSum.contact, one_mul,
    GaussianSum.correlation, GaussianSum.square, GaussianSum.total_pairs, ← mul_sum, up_density_eq,
    zero_pow two_ne_zero, mul_zero, exp_zero, mul_one]
  exact ⟨rfl, rfl⟩

/-- The numerics compute our bounds on the overlap and the response at complex lengths. -/
theorem continuation_eq :
    up_near_overlap = exp (h.phase.logOverlapBound up_near_strip) ∧
    up_near_response = h.phase.responseBound up_near_strip := by
  have : up_near_phase = h.phase.phaseBound up_near_strip := by
    simp only [up_near_phase, up_phase, neg_mul_neg, GaussianSum.phaseBound, GaussianSum.total,
      mul_one]
    --> ⊢ 2 * ∑ x ∈ range up_phase_size, up_height x * rexp (up_steepness x * up_near_strip ^ 2) = 2 * ∑ x ∈ range (h.phase.complexBound up_near_strip).size, (h.phase.complexBound up_near_strip).height x
    rfl
  simp only [up_near_response, up_near_overlap, this, up_cosh, ← cosh_eq, up_far_square, ← mul_sum,
    up_density_eq, GaussianSum.responseBound, GaussianSum.logOverlapBound, GaussianSum.square,
    GaussianSum.total_pairs, one_mul]
  exact ⟨rfl, rfl⟩

theorem up_solve_factor_eq (k : ℕ) :
    up_solve_factor k =
      if k < up_near_nodes then
        fun i => gaussian (h.model.c i) (onAxis (2 * up_solve_offset k)) else h.model.survives := by
  unfold up_solve_factor
  --> ⊢ (fun i => if k < up_near_nodes then rexp (-up_model_c i * (2 * up_solve_offset k) ^ 2) else ↑(if up_model_b i + up_model_c i ≤ 0 then 1 else 0)) = …
  split_ifs <;>
    simp only [gaussian, norm_onAxis, sq_abs, Nat.cast_ite, Nat.cast_one, Nat.cast_zero] <;> rfl

end DataChecks

theorem GaussianModel.abs_factors_le (M : GaussianModel) :
    (∀ d, ∀ i < M.size, |gaussian (M.c i) d| ≤ 1) ∧ ∀ i < M.size, |M.survives i| ≤ 1 :=
  ⟨fun d i hi => (abs_exp _).trans_le (gaussian_le_one (M.valid i hi).2.2 d),
    fun i _ => by unfold survives; /-> ⊢ |if M.b i + M.c i ≤ 0 then 1 else 0| ≤ 1 -/ split_ifs <;> simp⟩

namespace DipoleChecks

variable (c : DipoleChecks) (h : DataChecks)
include c

/-- The rule for the lengths of dipoles. -/
noncomputable def rule : DipoleRule :=
  ⟨certifiedRule up_near_rule up_near_eta, up_near_reach,
    ⟨c.rules.isRule c.lengths.1, c.lengths.2.1⟩, c.lengths.2.2⟩

theorem isWeak : h.phase.IsWeak := by
  have := c.sizes.2
  --> this : up_phase 0 < π / 2
  simp only [up_phase, mul_zero, exp_zero] at this
  --> this : ∑ x ∈ range up_phase_size, up_height x * 1 < π / 2
  exact this

theorem fallsBy {ζ : ℝ} (hζ : ζ ≤ up_near_reach / 2) :
    ζ < up_near_radius ∧ h.phase.FallsBy 10 (up_near_radius - ζ) := by
  have hle := c.sizes.1.trans (sub_le_sub_left hζ _)
  --> hle : up_near_reach ≤ up_near_radius - ζ
  exact ⟨sub_pos.1 (c.lengths.2.2.trans_le hle), fun i hi => ((c.phase_falls i hi).trans_le
    (mul_le_mul_of_nonneg_left (pow_le_pow_left₀ c.lengths.2.2.le hle 2)
      (h.phase_valid i hi).2.le)).trans' (by norm_num)⟩

/-- Each solved length, and the single centre, meets the solver's conditions. -/
theorem valid {k : ℕ} (hk : k < up_near_nodes + 1) : (h.problem k).Valid := by
  obtain ⟨h₁, h₂, h₃, h₄⟩ := c.grids k hk
  --> h₁ : up_grid_edge k 0 = 0;  h₂ : up_grid_edge k up_grid_shells = up_near_radius
  --> h₃ : ∀ s < up_grid_shells, 0 ≤ up_grid_edge k s ∧ up_grid_edge k s < up_grid_edge k (s + 1)
  --> h₄ : ∀ s < up_grid_shells, ∀ axis < 2, up_grid_rule k s axis < up_rules ∧ 0 < up_grid_eta k s axis
  have hζ : up_solve_offset k ∈ Set.Icc 0 (up_near_reach / 2) := by
    unfold up_solve_offset
    --> ⊢ (if k < up_near_nodes then up_near_reach / 4 + up_near_reach / 4 * up_node up_near_rule k else 0) ∈ Set.Icc 0 (up_near_reach / 2)
    split_ifs with hk
    --> hk : k < up_near_nodes
    --> ⊢ up_near_reach / 4 + up_near_reach / 4 * up_node up_near_rule k ∈ Set.Icc 0 (up_near_reach / 2)
    exacts [Set.Ioo_subset_Icc_self (c.rule.offset_mem hk), ⟨le_rfl, (half_pos c.lengths.2.2).le⟩]
  have hr (s hs axis ha) : (certifiedRule (up_grid_rule k s axis) (up_grid_eta k s axis)).Valid :=
    ⟨c.rules.isRule (h₄ s hs axis ha).1, (h₄ s hs axis ha).2⟩
  refine ⟨c.isWeak h, ⟨h₁, h₂, h₃, fun s hs => ⟨hr s hs 0 two_pos, hr s hs 1 one_lt_two⟩⟩,
      ⟨hζ.1, (c.fallsBy h hζ.2).1⟩, ?_, ?_, (c.fallsBy h hζ.2).2⟩ <;>
    simp only [DataChecks.problem, up_solve_second, h.up_solve_factor_eq] <;> split_ifs
  --> h✝ : k < up_near_nodes  ⊢ ↑1 ∈ Set.Icc 0 1
  exacts [by simp, by simp, h.model.abs_factors_le.1 _, h.model.abs_factors_le.2]

/-- The rule over the lengths has the numerics' nodes, weights and error. -/
theorem rule_eq :
    c.rule.strip = up_near_strip ∧ c.rule.unitError = up_near_error ∧
    (∀ k ∈ range up_near_nodes, c.rule.length k = 2 * up_solve_offset k) ∧
    ∀ f, c.rule.sum f = ∑ k ∈ range up_near_nodes, up_near_weight k * f k := by
  have hl (k) (hk : k ∈ range up_near_nodes) : c.rule.length k = 2 * up_solve_offset k :=
    congrArg (2 * ·) (ite_eq_left (mem_range.1 hk)).symm
  simp only [up_near_error, up_near_strip, up_sinh, ← sinh_eq, up_near_weight, up_density_eq]
  --> ⊢ c.rule.strip = up_near_reach / 4 * sinh up_near_eta ∧ c.rule.unitError = up_near_reach / 2 * (36 * π * fermiKernel 1 0 ^ 2 * rexp (2 * (up_near_reach / 4 * sinh up_near_eta)) ^ 2) * up_rule_error up_near_rule up_near_eta ∧ … ∧ ∀ (f : ℕ → ℝ), c.rule.sum f = ∑ x ∈ range up_near_nodes, up_near_reach / 2 * up_weight up_near_rule x * (36 * π * fermiKernel 1 0 ^ 2 * up_bessel 1 (2 * up_solve_offset x) ^ 2) * f x
  refine ⟨rfl, rfl, hl, fun f => sum_congr rfl fun k hk => ?_⟩
  --> f : ℕ → ℝ;  k : ℕ;  hk : k ∈ range up_near_nodes
  --> ⊢ c.rule.D / 2 * c.rule.weight k * radialWeight (c.rule.length k) * f k = up_near_reach / 2 * up_weight up_near_rule k * (36 * π * fermiKernel 1 0 ^ 2 * up_bessel 1 (2 * up_solve_offset k) ^ 2) * f k
  rw [← hl k hk,
    up_bessel_eq (r := c.rule.length k) (mul_pos two_pos (c.rule.offset_mem (mem_range.1 hk)).1)]
  --> ⊢ … = … * (36 * π * fermiKernel 1 0 ^ 2 * bessel 1 (c.rule.length k) ^ 2) * f k
  rfl

/-- **The two-centre problem is solved.** -/
theorem responseBounds :
    ResponseBounds h.phase.eval h.model.eval up_misfit up_variance up_exchange := by
  have hJ := c.isWeak h
  --> hJ : h.phase.IsWeak
  have hD := c.lengths.2.2
  --> hD : 0 < up_near_reach
  obtain ⟨hR, hJR⟩ := c.fallsBy h le_rfl
  --> hR : up_near_reach / 2 < up_near_radius
  --> hJR : h.phase.FallsBy 10 (up_near_radius - up_near_reach / 2)
  have solved (k hk) := h.isSolved k (c.valid h hk) (c.solved k hk)
  --> solved : ∀ k < up_near_nodes + 1, IsSolved (h.phase.kick 1 (up_solve_second k) (axisDipole (up_solve_offset k))) (h.model.weighted (up_solve_factor k) (up_solve_second k) (axisDipole (up_solve_offset k))) up_near_radius (up_solve_scale k) (up_solve_lo k) (up_solve_hi k) (up_solve_fit k)
  obtain ⟨e₁, e₂, e₃, e₄⟩ := c.rule_eq
  --> e₁ : c.rule.strip = up_near_strip;  e₂ : c.rule.unitError = up_near_error
  --> e₃ : ∀ k ∈ range up_near_nodes, c.rule.length k = 2 * up_solve_offset k
  --> e₄ : ∀ (f : ℕ → ℝ), c.rule.sum f = ∑ k ∈ range up_near_nodes, up_near_weight k * f k
  have e₅ : h.model.outerError h.phase up_near_radius (up_near_reach / 2) = up_far_outer := by
    rw [up_far_outer, up_far_spread_eq, up_density_eq]
    --> ⊢ … = √((2 * (fermiKernel 1 0 * up_phase (up_far_gap ^ 2) + 3 * ∑ i ∈ range up_phase_size, up_height i * spreadTail up_far_gap (up_steepness i) + ∑ i ∈ range up_model_size, up_model_modulus i * rexp (-up_model_a i * up_far_gap ^ 2))) ^ 2 * (4 * π * up_near_radius ^ 3 / 5))
    rfl
  -- Short dipoles are solved at the nodes of the rule.
  have near (k) (hk : k < up_near_nodes) :
      IsSolved (dipoleKick h.phase.eval (centred (onAxis (c.rule.length k))))
        (h.model.eval (onAxis (c.rule.length k))) up_near_radius
        (up_solve_lo k) (up_solve_lo k) (up_solve_hi k) (up_solve_fit k) := by
    simpa only [up_solve_second, up_solve_scale, h.up_solve_factor_eq, ite_eq_left hk, Nat.cast_one,
      e₃ k (mem_range.2 hk), funext (h.model.eval_eq_weighted _), GaussianSum.dipoleKick_eq,
      centred_onAxis, axisDipole] using solved k (by omega)
  -- Long ones follow from the last problem, which is a single centre.
  have single := solved _ (Nat.lt_add_one _)
  --> single : IsSolved (h.phase.kick 1 (up_solve_second up_near_nodes) (axisDipole (up_solve_offset up_near_nodes))) (h.model.weighted (up_solve_factor up_near_nodes) (up_solve_second up_near_nodes) (axisDipole (up_solve_offset up_near_nodes))) up_near_radius (up_solve_scale up_near_nodes) (up_solve_lo up_near_nodes) (up_solve_hi up_near_nodes) (up_solve_fit up_near_nodes)
  simp only [up_solve_second, up_solve_scale, up_solve_offset, h.up_solve_factor_eq, lt_irrefl,
    ↓reduceIte, Nat.cast_zero, show axisDipole 0 = 0 by simp [axisDipole, onAxis]] at single
  --> single : IsSolved (h.phase.kick 1 0 0) (h.model.weighted h.model.survives 0 0) up_near_radius (up_solve_lo up_near_nodes ^ 2) (up_solve_lo up_near_nodes) (up_solve_hi up_near_nodes) (up_solve_fit up_near_nodes)
  have h₀ : ‖(0 : Space)‖ ≤ up_near_reach / 2 := norm_zero.trans_le (half_pos hD).le
  have far (d) := hJ.far (d := d) h.model hD c.phase_falls single.pos single.det
    (single.fit.add_compl measurableSet_ball (h.model.normLe_outer hJ hR hJR c.model_falls (by simp)
      h.model.abs_factors_le.2 h₀ h₀ ((Complex.norm_of_nonneg (sq_nonneg _)).trans_le
        ((sq_le single.pos.le (c.solved _ (Nat.lt_add_one _)).2.1).trans single.det.1))))
    (h.links_eq.1 ▸ c.distant.1) (c.distant.2.trans_eq' h.links_eq.2)
  simp only [← up_far_lo.eq_1, ← h.links_eq.1, ← h.links_eq.2, e₅] at far
  -- Together they bound the integrals over all dipoles.
  have variance {n} (hn : n ≤ 1) :=
    (c.rule.integral_variance_le hJ h.model near (fun d hd => (far d hd).1) hn).trans_eq
      (c := up_near_variance n) (by
        --> n : ℕ;  hn : n ≤ 1
        --> ⊢ (c.rule.sum fun k => (1 - up_solve_lo k ^ 2) / c.rule.length k ^ n) + c.rule.unitError * (1 + rexp (h.phase.logOverlapBound c.rule.strip) ^ 2) + |1 - max 0 (up_far_lo ^ 2 - 11 / 10 * up_far_det) ^ 2| / c.rule.D ^ n * c.rule.farWeight = up_near_variance n
        simp +contextual only [DipoleRule.farWeight, e₁, e₂, e₃, e₄, mul_one, ← up_density_eq,
          ← h.continuation_eq.1]
        --> ⊢ ∑ x ∈ range up_near_nodes, up_near_weight x * ((1 - up_solve_lo x ^ 2) / (2 * up_solve_offset x) ^ n) + up_near_error * (1 + up_near_overlap ^ 2) + … * (up_density - ∑ x ∈ range up_near_nodes, up_near_weight x + up_near_error) = up_near_variance n
        rfl)
  --> variance : ∀ {n : ℕ}, n ≤ 1 → ∫ (d : Space), fermiKernel 1 d ^ 2 * (1 - ‖overlap h.phase.eval d‖ ^ 2) / ‖d‖ ^ n ≤ up_near_variance n
  refine ⟨fun d => (hJ.dipole d).isUnit,
    (c.rule.lintegral_misfit_le hJ h.model near (E := up_far_outer) (by linarith) (fun d hd => ?_)
      fun d hd => (far d hd).2).trans
      (ENNReal.ofReal_le_ofReal (c.misfit.trans_eq' ?_)),
    by simpa using (variance zero_le_one).trans c.variances.1,
    by simpa using (variance le_rfl).trans c.variances.2⟩
  --> d : Space;  hd : ‖d‖ < c.rule.D
  --> ⊢ NormLe (volume.restrict (Metric.ball 0 up_near_radius)ᶜ) (fun t => response h.phase.eval d t - h.model.eval d t) up_far_outer
  · have : ‖(2⁻¹ : ℝ) • d‖ ≤ up_near_reach / 2 := by
      rw [norm_smul_of_nonneg (by norm_num)]
      --> ⊢ 2⁻¹ * ‖d‖ ≤ up_near_reach / 2
      linarith [show ‖d‖ < up_near_reach from hd]
    simp only [response, (hJ.dipole _).seaResponse_eq, h.model.eval_eq_weighted, ← e₅]
    --> ⊢ NormLe … (fun t => seaDet 1 (dipoleKick h.phase.eval (centred d)) * transitionDensity 1 (dipoleKick h.phase.eval (centred d)) t - h.model.weighted (fun i => gaussian (h.model.c i) d) 1 (centred d) t) (h.model.outerError h.phase up_near_radius (up_near_reach / 2))
    rw [GaussianSum.dipoleKick_eq]
    --> ⊢ NormLe … (fun t => seaDet 1 (h.phase.kick 1 1 (centred d)) * transitionDensity 1 (h.phase.kick 1 1 (centred d)) t - …) …
    exact h.model.normLe_outer hJ hR hJR c.model_falls (by simp) (h.model.abs_factors_le.1 d) this
      ((norm_neg _).trans_le this) le_rfl
  · simp only [DipoleRule.farWeight, e₁, e₂, e₄, mul_one, kernelTail, ← up_density_eq,
      ← h.continuation_eq.2]
    rfl

end DipoleChecks

end Jellium.OneSided

end Jellium.Upper.OneSided.Bounds

section Jellium.Upper.OneSided.Ball

/-!
# Gaussian integrals against the free density matrix and against its square

The Fourier transform of the density matrix `P` is the Fermi ball. That of `P ^ 2` is proportional
to the volume of the *lens* in which two such balls overlap. It is `ν (1 - S q)`, where `ν` is the
density of one spin and `S` is the structure factor of the free gas. So error functions give the
integral of either against a Gaussian.

We prove the formulas of `Integrals.py`. The main ones are `hat_fermiKernel_mul_gaussian`,
`hat_fermiKernel_sq` and `up_hole_eq`.
-/

open MeasureTheory Metric Real Set Numerics Jellium.Kick Jellium.Math
open scoped Shortcuts RealInnerProductSpace

namespace Jellium.OneSided

variable {a : ℝ}

theorem up_mass_eq : up_mass = gaussianMass := rfl

/-- The numerics' recursion gives the moments of a Gaussian on an interval. -/
theorem up_incomplete_eq (ha : 0 < a) (x : ℝ) (n : ℕ) :
    up_incomplete n a x = ∫ t in 0..x, t ^ n * exp (-a * t ^ 2) := by
  -- Integration by parts lowers the power by two.
  have h (n : ℕ) : n * (∫ t in 0..x, t ^ (n - 1) * exp (-a * t ^ 2)) -
        2 * a * ∫ t in 0..x, t ^ (n + 1) * exp (-a * t ^ 2) =
      x ^ n * exp (-a * x ^ 2) - 0 ^ n * exp (-a * 0 ^ 2) := by
    rw [← intervalIntegral.integral_const_mul, ← intervalIntegral.integral_const_mul,
      ← intervalIntegral.integral_sub,
      intervalIntegral.integral_eq_sub_of_hasDerivAt fun t _ =>
        ((hasDerivAt_pow n t).fun_mul ((hasDerivAt_pow 2 t).const_mul (-a)).exp).congr_deriv
          (by push_cast; /-> t : ℝ;  x✝ : t ∈ uIcc 0 x  ⊢ ↑n * t ^ (n - 1) * rexp (-a * t ^ 2) + t ^ n * (rexp (-a * t ^ 2) * (-a * (2 * t ^ 1))) = ↑n * (t ^ (n - 1) * rexp (-a * t ^ 2)) - 2 * a * (t ^ (n + 1) * rexp (-a * t ^ 2)) -/ ring)]
    --> ⊢ IntervalIntegrable (fun x => ↑n * (x ^ (n - 1) * rexp (-a * x ^ 2)) - 2 * a * (x ^ (n + 1) * rexp (-a * x ^ 2))) volume 0 x
    all_goals exact Continuous.intervalIntegrable (by fun_prop) _ _
  -- The first two moments are the error function and an exponential.
  induction n using Nat.twoStepInduction with
  | zero =>
    --> ⊢ up_incomplete 0 a x = ∫ (t : ℝ) in 0..x, t ^ 0 * rexp (-a * t ^ 2)
    have := intervalIntegral.mul_integral_comp_mul_left (a := 0) (b := x)
      (f := fun t => exp (-t ^ 2)) (c := √a)
    --> this : √a * ∫ (x : ℝ) in 0..x, rexp (-(√a * x) ^ 2) = ∫ (x : ℝ) in √a * 0..√a * x, rexp (-x ^ 2)
    simp only [mul_zero, mul_pow, sq_sqrt ha.le] at this
    --> this : √a * ∫ (x : ℝ) in 0..x, rexp (-(a * x ^ 2)) = ∫ (x : ℝ) in 0..√a * x, rexp (-x ^ 2)
    rw [up_incomplete, ite_eq_left rfl, erf, ← this]
    --> ⊢ √π / (2 * √a) * (2 / √π * (√a * ∫ (x : ℝ) in 0..x, rexp (-(a * x ^ 2)))) = …
    simp only [pow_zero, one_mul, neg_mul]
    --> ⊢ … = ∫ (t : ℝ) in 0..x, rexp (-(a * t ^ 2))
    field_simp
  | one =>
    --> ⊢ up_incomplete 1 a x = ∫ (t : ℝ) in 0..x, t ^ 1 * rexp (-a * t ^ 2)
    rw [up_incomplete, ite_eq_right one_ne_zero, ite_eq_left rfl, div_eq_iff (by positivity)]
    --> ⊢ 1 - rexp (-a * x ^ 2) = (∫ (t : ℝ) in 0..x, t ^ 1 * rexp (-a * t ^ 2)) * (2 * a)
    have := h 0
    --> this : (↑0 * ∫ (t : ℝ) in 0..x, t ^ (0 - 1) * rexp (-a * t ^ 2)) - 2 * a * ∫ (t : ℝ) in 0..x, t ^ (0 + 1) * rexp (-a * t ^ 2) = x ^ 0 * rexp (-a * x ^ 2) - 0 ^ 0 * rexp (-a * 0 ^ 2)
    rw [zero_pow two_ne_zero, mul_zero, exp_zero, Nat.cast_zero] at this
    --> this : (0 * …) - … = x ^ 0 * rexp (-a * x ^ 2) - 0 ^ 0 * 1
    linear_combination this
  | more n ih _ =>
    --> ih : up_incomplete n a x = ∫ (t : ℝ) in 0..x, t ^ n * rexp (-a * t ^ 2)
    --> a✝ : up_incomplete (n + 1) a x = ∫ (t : ℝ) in 0..x, t ^ (n + 1) * rexp (-a * t ^ 2)
    --> ⊢ up_incomplete (n + 2) a x = ∫ (t : ℝ) in 0..x, t ^ (n + 2) * rexp (-a * t ^ 2)
    rw [up_incomplete, ite_eq_right (by omega), ite_eq_right (by omega), div_eq_iff (by positivity),
      Nat.add_sub_cancel, ih]
    --> ⊢ (↑(n + 2 - 1) * ∫ (t : ℝ) in 0..x, t ^ n * rexp (-a * t ^ 2)) - x ^ (n + 2 - 1) * rexp (-a * x ^ 2) = (∫ (t : ℝ) in 0..x, t ^ (n + 2) * rexp (-a * t ^ 2)) * (2 * a)
    have := h (n + 1)
    --> this : (↑(n + 1) * ∫ (t : ℝ) in 0..x, t ^ (n + 1 - 1) * rexp (-a * t ^ 2)) - 2 * a * ∫ (t : ℝ) in 0..x, t ^ (n + 1 + 1) * rexp (-a * t ^ 2) = x ^ (n + 1) * rexp (-a * x ^ 2) - 0 ^ (n + 1) * rexp (-a * 0 ^ 2)
    simp only [Nat.add_one_sub_one, zero_pow n.succ_ne_zero] at this ⊢
    --> this : (↑(n + 1) * ∫ (t : ℝ) in 0..x, t ^ n * rexp (-a * t ^ 2)) - … = x ^ (n + 1) * rexp (-a * x ^ 2) - 0 * rexp (-a * 0 ^ 2)
    --> ⊢ (↑(n + 1) * …) - x ^ (n + 1) * rexp (-a * x ^ 2) = …
    linear_combination this

/-! ### The ball -/

/-- Cylindrical coordinates: the height `z` along `y`, and the squared distance `u` from the
axis. -/
theorem integral_axial (F : ℝ → ℝ → ℝ) (y : Space)
    (hF : Integrable fun k : Space => F (‖k‖ ^ 2) (‖k - y‖ ^ 2)) :
    ∫ k : Space, F (‖k‖ ^ 2) (‖k - y‖ ^ 2) =
      π * ∫ z, ∫ u in Ioi 0, F (z ^ 2 + u) ((z - ‖y‖) ^ 2 + u) := by
  -- Turn `y` onto the first axis, and split space into that axis and a plane.
  obtain ⟨U, hU⟩ : ∃ U : Space ≃ₗᵢ[ℝ] Space, U (.single 0 ‖y‖) = y :=
    ⟨_, Submodule.reflection_sub (by simp)⟩
  let e : ℝ × EuclideanSpace ℝ (Fin 2) ≃ᵐ Space :=
    .trans (.prodCongr (.refl _) (.symm (.toLp 2 _))) <|
      .trans (.symm (.piFinSuccAbove (fun _ => ℝ) 0)) (.trans (.toLp 2 _) U.toMeasurableEquiv)
  have he : MeasurePreserving e (.prod volume volume) :=
    ((U.measurePreserving.comp (PiLp.volume_preserving_toLp _)).comp
      (volume_preserving_piFinSuccAbove (fun _ => ℝ) 0).symm).comp
      ((MeasurePreserving.id _).prod (PiLp.volume_preserving_ofLp _))
  have hn (c z w) : ‖e (z, w) - U (.single 0 c)‖ ^ 2 = (z - c) ^ 2 + ‖w‖ ^ 2 := by
    rw [show e (z, w) = U (.toLp 2 (Fin.insertNth 0 z w.ofLp)) from rfl, ← U.map_sub, U.norm_map]
    --> ⊢ ‖WithLp.toLp 2 (Fin.insertNth 0 z w.ofLp) - EuclideanSpace.single 0 c‖ ^ 2 = (z - c) ^ 2 + ‖w‖ ^ 2
    simp [EuclideanSpace.norm_sq_eq, Fin.sum_univ_succ (n := 2), -Fin.sum_univ_two]
  rw [← he.integral_comp', integral_prod _ (by exact he.integrable_comp_of_integrable hF),
    ← integral_const_mul]
  --> ⊢ ∫ (x : ℝ) (y_1 : EuclideanSpace ℝ (Fin 2)), F (‖e (x, y_1)‖ ^ 2) (‖e (x, y_1) - y‖ ^ 2) = ∫ (a : ℝ), π * ∫ (u : ℝ) in Ioi 0, F (a ^ 2 + u) ((a - ‖y‖) ^ 2 + u)
  refine integral_congr_ae (.of_forall fun z => ?_)
  --> z : ℝ  ⊢ (fun x => ∫ (y_1 : EuclideanSpace ℝ (Fin 2)), …) z = (fun a => …) z
  have h₀ (w) : ‖e (z, w)‖ ^ 2 = z ^ 2 + ‖w‖ ^ 2 := by
    simpa only [(PiLp.single_eq_zero_iff ..).2, U.map_zero, sub_zero] using hn 0 z w
  have h₁ := hn ‖y‖ z
  --> h₁ : ∀ (w : EuclideanSpace ℝ (Fin 2)), ‖e (z, w) - U (EuclideanSpace.single 0 ‖y‖)‖ ^ 2 = (z - ‖y‖) ^ 2 + ‖w‖ ^ 2
  rw [hU] at h₁
  --> h₁ : ∀ (w : EuclideanSpace ℝ (Fin 2)), ‖e (z, w) - y‖ ^ 2 = (z - ‖y‖) ^ 2 + ‖w‖ ^ 2
  simp only [h₀, h₁]
  -- In the plane, use polar coordinates and substitute `u = r ^ 2`.
  --> ⊢ ∫ (y_1 : EuclideanSpace ℝ (Fin 2)), F (z ^ 2 + ‖y_1‖ ^ 2) ((z - ‖y‖) ^ 2 + ‖y_1‖ ^ 2) = π * ∫ (u : ℝ) in Ioi 0, F (z ^ 2 + u) ((z - ‖y‖) ^ 2 + u)
  rw [integral_fun_norm_addHaar volume fun r => F (z ^ 2 + r ^ 2) ((z - ‖y‖) ^ 2 + r ^ 2), eq_comm,
    ← integral_comp_rpow_Ioi_of_pos two_pos]
  --> ⊢ π * ∫ (x : ℝ) in Ioi 0, (2 * x ^ (2 - 1)) • F (z ^ 2 + x ^ 2) ((z - ‖y‖) ^ 2 + x ^ 2) = Module.finrank ℝ (EuclideanSpace ℝ (Fin 2)) • volume.real (ball 0 1) • ∫ (y_1 : ℝ) in Ioi 0, y_1 ^ (Module.finrank ℝ (EuclideanSpace ℝ (Fin 2)) - 1) • F (z ^ 2 + y_1 ^ 2) ((z - ‖y‖) ^ 2 + y_1 ^ 2)
  norm_num [Measure.real, mul_assoc, integral_const_mul, pi_pos.le]
  --> ⊢ π * (2 * ∫ (a : ℝ) in Ioi 0, a * F (z ^ 2 + a ^ 2) ((z - ‖y‖) ^ 2 + a ^ 2)) = 2 * (π * ∫ (y_1 : ℝ) in Ioi 0, y_1 * …)
  ring

theorem integral_Ioi_ite (c : ℝ) (f : ℝ → ℝ) :
    ∫ u in Ioi 0, (if u < c then f u else 0) = if 0 < c then ∫ u in 0..c, f u else 0 := by
  refine (setIntegral_indicator (f := f) (measurableSet_Iio (a := c))).trans ?_
  --> ⊢ ∫ (x : ℝ) in Ioi 0 ∩ Iio c, f x ∂volume = if 0 < c then ∫ (u : ℝ) in 0..c, f u else 0
  split_ifs with h
  --> h : 0 < c  ⊢ ∫ (x : ℝ) in Ioi 0 ∩ Iio c, f x ∂volume = ∫ (x : ℝ) in 0..c, f x
  · rw [Ioi_inter_Iio, intervalIntegral.integral_of_le h.le, integral_Ioc_eq_integral_Ioo]
  --> h : ¬0 < c  ⊢ ∫ (x : ℝ) in Ioi 0 ∩ Iio c, f x ∂volume = 0
  · rw [Ioi_inter_Iio, Ioo_eq_empty h, setIntegral_empty]

theorem integral_ite_abs_lt {c : ℝ} (hc : 0 ≤ c) (f : ℝ → ℝ) :
    ∫ z, (if |z| < c then f z else 0) = ∫ z in -c..c, f z := by
  rw [intervalIntegral.integral_of_le (neg_le_self hc), integral_Ioc_eq_integral_Ioo,
    ← integral_indicator measurableSet_Ioo]
  --> ⊢ (∫ (z : ℝ), if |z| < c then f z else 0) = ∫ (x : ℝ), (Ioo (-c) c).indicator f x ∂volume
  simp only [indicator, mem_Ioo, abs_lt]

/-- The numerics' closed form is the integral of a Gaussian over the slices of the unit ball. -/
theorem up_ball_eq (ha : 0 < a) (y : ℝ) :
    up_ball a y = ∫ z in -1..1, π / a * (1 - exp (-a * (1 - z ^ 2))) * exp (-a * (z - y) ^ 2) := by
  have h (z) : -a * (1 - z ^ 2) + -a * (z - y) ^ 2 = 2 * a * y * z + -a * (1 + y ^ 2) := by ring
  simp only [up_ball, up_incomplete_eq ha, mul_assoc (π / a), one_sub_mul, ← exp_add, h, pow_zero,
    one_mul, intervalIntegral.integral_const_mul]
  --> ⊢ π / a * (((∫ (t : ℝ) in 0..1 - y, rexp (-a * t ^ 2)) - ∫ (t : ℝ) in 0..-1 - y, rexp (-a * t ^ 2)) - if y = 0 then 2 * rexp (-a) else (rexp (-a * (1 - y) ^ 2) - rexp (-a * (1 + y) ^ 2)) / (2 * a * y)) = π / a * ∫ (x : ℝ) in -1..1, rexp (-a * (x - y) ^ 2) - rexp (2 * a * y * x + -a * (1 + y ^ 2))
  rw [intervalIntegral.integral_sub, intervalIntegral.integral_interval_sub_left,
    intervalIntegral.integral_comp_sub_right fun t => exp (-a * t ^ 2)]
  --> ⊢ π / a * ((∫ (x : ℝ) in -1 - y..1 - y, rexp (-a * x ^ 2)) - …) = π / a * ((∫ (x : ℝ) in -1 - y..1 - y, rexp (-a * x ^ 2)) - ∫ (x : ℝ) in -1..1, …)
  · split_ifs with hy
    --> hy : y = 0  ⊢ π / a * (… - 2 * rexp (-a)) = …
    · norm_num [hy]
    --> hy : ¬y = 0  ⊢ π / a * (… - …) = …
    · rw [intervalIntegral.integral_comp_mul_add exp (by positivity), integral_exp, smul_eq_mul]
      --> ⊢ … = π / a * (… - (2 * a * y)⁻¹ * (rexp (2 * a * y * 1 + -a * (1 + y ^ 2)) - rexp (2 * a * y * -1 + -a * (1 + y ^ 2))))
      ring_nf
  --> ⊢ IntervalIntegrable (fun t => rexp (-a * t ^ 2)) volume 0 (1 - y)
  all_goals exact Continuous.intervalIntegrable (by fun_prop) _ _

theorem up_ball_neg (ha : 0 < a) (y : ℝ) : up_ball a (-y) = up_ball a y := by
  have h (f : ℝ → ℝ) : ∫ z in -1..1, f z = ∫ z in -1..1, f (-z) := by simp
  rw [up_ball_eq ha, up_ball_eq ha, h]
  --> ⊢ ∫ (z : ℝ) in -1..1, π / a * (1 - rexp (-a * (1 - (-z) ^ 2))) * rexp (-a * (-z - -y) ^ 2) = ∫ (z : ℝ) in -1..1, π / a * (1 - rexp (-a * (1 - z ^ 2))) * rexp (-a * (z - y) ^ 2)
  simp only [← neg_sub', neg_sq]

theorem indicator_unitBall (f : Space → ℝ) :
    (ball 0 1).indicator f = fun k => if ‖k‖ ^ 2 < 1 then f k else 0 := by
  ext; /-> x✝ : Space  ⊢ (ball 0 1).indicator f x✝ = if ‖x✝‖ ^ 2 < 1 then f x✝ else 0 -/ simp [indicator]

/-- The Fermi ball, blurred by a Gaussian, in closed form. -/
theorem integral_ball_gaussian (ha : 0 < a) (y : Space) :
    ∫ k in ball 0 1, gaussian a (k - y) = up_ball a ‖y‖ := by
  have hi := ((integrable_gaussian ha).comp_sub_right y).indicator
    (measurableSet_ball (x := 0) (ε := 1))
  --> hi : Integrable ((ball 0 1).indicator fun t => gaussian a (t - y)) volume
  rw [← integral_indicator measurableSet_ball]
  --> ⊢ ∫ (x : Space), (ball 0 1).indicator (fun k => gaussian a (k - y)) x = up_ball a ‖y‖
  rw [indicator_unitBall] at hi ⊢
  --> hi : Integrable (fun k => if ‖k‖ ^ 2 < 1 then gaussian a (k - y) else 0) volume
  --> ⊢ ∫ (x : Space), (fun k => if ‖k‖ ^ 2 < 1 then gaussian a (k - y) else 0) x = up_ball a ‖y‖
  refine (integral_axial (fun s t => if s < 1 then exp (-a * t) else 0) y hi).trans ?_
  --> ⊢ (π * ∫ (z : ℝ), ∫ (u : ℝ) in Ioi 0, if z ^ 2 + u < 1 then rexp (-a * ((z - ‖y‖) ^ 2 + u)) else 0) = up_ball a ‖y‖
  simp only [← lt_sub_iff_add_lt', integral_Ioi_ite, sub_pos, sq_lt_one_iff_abs_lt_one,
    integral_ite_abs_lt zero_le_one]
  --> ⊢ π * ∫ (z : ℝ) in -1..1, ∫ (u : ℝ) in 0..1 - z ^ 2, rexp (-a * ((z - ‖y‖) ^ 2 + u)) = up_ball a ‖y‖
  rw [up_ball_eq ha, ← intervalIntegral.integral_const_mul]
  --> ⊢ ∫ (x : ℝ) in -1..1, π * ∫ (u : ℝ) in 0..1 - x ^ 2, rexp (-a * ((x - ‖y‖) ^ 2 + u)) = ∫ (z : ℝ) in -1..1, π / a * (1 - rexp (-a * (1 - z ^ 2))) * rexp (-a * (z - ‖y‖) ^ 2)
  refine intervalIntegral.integral_congr fun z _ => ?_
  --> z : ℝ;  x✝ : z ∈ uIcc (-1) 1  ⊢ π * ∫ (u : ℝ) in 0..1 - z ^ 2, rexp (-a * ((z - ‖y‖) ^ 2 + u)) = …
  simp only [mul_add, exp_add, intervalIntegral.integral_const_mul, integral_exp, smul_eq_mul,
    mul_zero, exp_zero, intervalIntegral.integral_comp_mul_left exp (neg_ne_zero.2 ha.ne')]
  --> ⊢ π * (rexp (-a * (z - ‖y‖) ^ 2) * ((-a)⁻¹ * (rexp (-a * (1 - z ^ 2)) - 1))) = …
  ring

/-- The Fermi ball, blurred by a Gaussian, is an entire function of the distance. This bounds it in
a strip about the real axis. -/
theorem stripBound_ball (ha : 0 < a) (p Y : ℝ) :
    StripBound Y 0 (π / a * exp (a * (p * Y) ^ 2) * 2) fun q => up_ball a (p * q) := by
  -- Each slice of the ball is a Gaussian in `q`, and we may differentiate under their integral.
  let F (q : ℂ) (z : ℝ) : ℂ :=
    (π / a * (1 - exp (-a * (1 - z ^ 2))) : ℝ) * .exp (-a * (z - p * q) ^ 2)
  refine ⟨fun q => by rw [mul_neg, up_ball_neg ha], fun q => ∫ z in -1..1, F q z,
    fun q => ?_, fun q => ?_, fun q hq => ?_⟩
  --> q : ℂ  ⊢ DifferentiableAt ℂ (fun q => ∫ (z : ℝ) in -1..1, F q z) q
  · let F' (x : ℂ × ℝ) := F x.1 x.2 * (2 * a * p * (x.2 - p * x.1))
    have hF (q) : Continuous (F q) := by fun_prop
    have hF' : Continuous F' := by fun_prop
    obtain ⟨C, hC⟩ := ((isCompact_closedBall q 1).prod
      (isCompact_uIcc (a := -1) (b := 1))).exists_bound_of_continuousOn hF'.continuousOn
    --> C : ℝ;  hC : ∀ x ∈ closedBall q 1 ×ˢ uIcc (-1) 1, ‖F' x‖ ≤ C
    refine (intervalIntegral.hasDerivAt_integral_of_dominated_loc_of_deriv_le (F' := F'.curry)
      (closedBall_mem_nhds q one_pos) (.of_forall fun q => (hF q).aestronglyMeasurable)
      ((hF q).intervalIntegrable _ _) (hF'.comp (.prodMk_right q)).aestronglyMeasurable
      (.of_forall fun z hz x hx => hC (x, z) ⟨hx, uIoc_subset_uIcc hz⟩) intervalIntegrable_const
      (.of_forall fun z _ x _ => ?_)).2.differentiableAt
    --> z : ℝ;  x✝¹ : z ∈ uIoc (-1) 1;  x : ℂ;  x✝ : x ∈ closedBall q 1
    --> ⊢ HasDerivAt (fun x => F x z) (Function.curry F' x z) x
    exact (((((hasDerivAt_const_mul (p : ℂ)).const_sub _).fun_pow 2).const_mul _).cexp.const_mul
      _).congr_deriv
      (by push_cast [F', F, Function.curry]; /-> ⊢ ↑π / ↑a * (1 - Complex.exp (-↑a * (1 - ↑z ^ 2))) * (Complex.exp (-↑a * (↑z - ↑p * x) ^ 2) * (-↑a * (2 * (↑z - ↑p * x) ^ 1 * -↑p))) = ↑π / ↑a * (1 - Complex.exp (-↑a * (1 - ↑z ^ 2))) * Complex.exp (-↑a * (↑z - ↑p * x) ^ 2) * (2 * ↑a * ↑p * (↑z - ↑p * x)) -/ ring)
  --> q : ℝ  ⊢ (fun q => ∫ (z : ℝ) in -1..1, F q z) ↑q = ↑(up_ball a (p * q))
  · push_cast [up_ball_eq ha, ← intervalIntegral.integral_ofReal, F]; /-> ⊢ ∫ (z : ℝ) in -1..1, ↑π / ↑a * (1 - Complex.exp (-↑a * (1 - ↑z ^ 2))) * Complex.exp (-↑a * (↑z - ↑p * ↑q) ^ 2) = ∫ (x : ℝ) in -1..1, ↑π / ↑a * (1 - Complex.exp (-↑a * (1 - ↑x ^ 2))) * Complex.exp (-↑a * (↑x - ↑p * ↑q) ^ 2) -/ rfl
  -- Off the real axis, all those Gaussians grow by the same factor.
  --> q : ℂ;  hq : |q.im| ≤ Y
  --> ⊢ ‖(fun q => ∫ (z : ℝ) in -1..1, F q z) q‖ ≤ π / a * rexp (a * (p * Y) ^ 2) * 2 * rexp (-0 * |q.re|)
  refine (intervalIntegral.norm_integral_le_of_norm_le_const (C := π / a * exp (a * (p * Y) ^ 2))
    fun z hz =>
      norm_mul_le_of_le ?_ ((norm_cexp_neg_mul_sq_le (Y := |p| * Y) ha.le ?_).trans ?_)).trans
    (by norm_num)
  --> z : ℝ;  hz : z ∈ uIoc (-1) 1  ⊢ ‖↑(π / a * (1 - rexp (-a * (1 - z ^ 2))))‖ ≤ π / a
  · rw [uIoc_of_le (by norm_num)] at hz
    --> hz : z ∈ Ioc (-1) 1
    have : 0 ≤ 1 - exp (-a * (1 - z ^ 2)) :=
      sub_nonneg.2 (exp_le_one_iff.2 (by linear_combination a * sq_le_sq' hz.1.le hz.2))
    rw [Complex.norm_of_nonneg (by positivity)]
    --> ⊢ π / a * (1 - rexp (-a * (1 - z ^ 2))) ≤ π / a
    exact mul_le_of_le_one_right (by positivity) (sub_le_self _ (exp_pos _).le)
  --> z : ℝ;  hz : z ∈ uIoc (-1) 1  ⊢ |(↑z - ↑p * q).im| ≤ |p| * Y
  · simpa using mul_le_mul_of_nonneg_left hq (abs_nonneg p)
  --> z : ℝ;  hz : z ∈ uIoc (-1) 1
  --> ⊢ rexp (a * (|p| * Y) ^ 2 - a * (↑z - ↑p * q).re ^ 2) ≤ rexp (a * (p * Y) ^ 2)
  · rw [exp_le_exp, mul_pow, sq_abs, mul_pow]
    --> ⊢ a * (p ^ 2 * Y ^ 2) - a * (↑z - ↑p * q).re ^ 2 ≤ a * (p ^ 2 * Y ^ 2)
    exact sub_le_self _ (by positivity)

/-- Damping the density matrix blurs the Fermi ball. -/
theorem hat_fermiKernel_mul_gaussian (ha : 0 < a) (y : Space) :
    hat (fun d => fermiKernel 1 d * gaussian a d) y =
      (up_ball (1 / (4 * a)) ‖y‖ / gaussianMass (1 / (4 * a)) : ℝ) := by
  have h := integral_hat_mul (integrable_fermiWave 1 0) (integrable_fourierWave_mul
    (k := fun _ => y) (x := fun d => d) (isSchwartz_gaussian ha).integrable)
  --> h : ∫ (x : Space), hat (fermiWave 1 0) x * (fourierWave y x * ↑(gaussian a x)) = ∫ (k : Space), fermiWave 1 0 k * hat (fun p => fourierWave y p * ↑(gaussian a p)) k
  have hs (k) : hat (fun d => fourierWave y d * gaussian a d) k =
      gaussianMass a * gaussian (4 * a)⁻¹ (k - -y) := by
    simp only [← hat_gaussian ha, hat, sub_neg_eq_add, fourierWave_comm (k + y), fourierWave_add,
      fourierWave_comm k, fourierWave_comm y, mul_assoc]
  simp only [hat_fermiWave, sub_zero, mul_left_comm _ (fourierWave y _), hs] at h
  --> h : ∫ (x : Space), fourierWave y x * (↑(fermiKernel 1 x) * ↑(gaussian a x)) = ∫ (k : Space), fermiWave 1 0 k * (↑(gaussianMass a) * ↑(gaussian (4 * a)⁻¹ (k - -y)))
  rw [hat, h, ← norm_neg y, ← integral_ball_gaussian (by positivity), ← integral_div,
    ← integral_complex_ofReal, ← integral_indicator measurableSet_ball]
  --> ⊢ ∫ (k : Space), fermiWave 1 0 k * (↑(gaussianMass a) * ↑(gaussian (4 * a)⁻¹ (k - -y))) = ∫ (x : Space), (ball 0 1).indicator (fun x => ↑(gaussian (1 / (4 * a)) (x - -y) / gaussianMass (1 / (4 * a)))) x
  refine integral_congr_ae (.of_forall fun k => ?_)
  --> k : Space  ⊢ (fun k => …) k = (ball 0 1).indicator … k
  have := Complex.ofReal_ne_zero.2 (gaussianMass_pos ha).ne'
  --> this : ↑(gaussianMass a) ≠ 0
  simp only [fermiWave, indicator, ← gaussianMass_mul_dual ha, neg_zero, fourierWave_zero,
    Complex.real_smul, ite_mul, zero_mul, one_div]
  --> ⊢ (if k ∈ ball 0 1 then ↑(gaussianMass a * gaussianMass (4 * a)⁻¹)⁻¹ * 1 * … else 0) = if k ∈ ball 0 1 then ↑(gaussian (4 * a)⁻¹ (k - -y) / gaussianMass (4 * a)⁻¹) else 0
  classical exact if_congr .rfl (by push_cast; field_simp) rfl

/-! ### The lens -/

/-- The volume of the intersection of two unit balls. -/
theorem integral_lens (q : Space) :
    ∫ k : Space, (if ‖k‖ ^ 2 < 1 ∧ ‖k - q‖ ^ 2 < 1 then 1 else 0) =
      4 * π / 3 * (1 - up_structure ‖q‖) := by
  rw [integral_axial (fun s t => if s < 1 ∧ t < 1 then 1 else 0) q <|
      (((integrableOn_const
        (C := (1 : ℝ)) (measure_ball_lt_top (x := (0 : Space)) (r := 1)).ne).integrable_indicator
        measurableSet_ball).indicator (measurableSet_ball (x := q) (ε := 1))).congr
        (.of_forall fun k => by simp [indicator, dist_eq_norm, ← ite_and, and_comm]),
    ← integral_add_right_eq_self _ (‖q‖ / 2)]
  --> ⊢ π * ∫ (x : ℝ), ∫ (u : ℝ) in Ioi 0, if (x + ‖q‖ / 2) ^ 2 + u < 1 ∧ (x + ‖q‖ / 2 - ‖q‖) ^ 2 + u < 1 then 1 else 0 ∂volume = 4 * π / 3 * (1 - up_structure ‖q‖)
  have hq := norm_nonneg q
  --> hq : 0 ≤ ‖q‖
  generalize ‖q‖ = r at *
  -- Measure the height from the middle of the lens. Each slice is then a disc, which the ball with
  -- the farther centre limits.
  --> r : ℝ;  hq : 0 ≤ r
  --> ⊢ π * ∫ (x : ℝ), ∫ (u : ℝ) in Ioi 0, if (x + r / 2) ^ 2 + u < 1 ∧ (x + r / 2 - r) ^ 2 + u < 1 then 1 else 0 ∂volume = 4 * π / 3 * (1 - up_structure r)
  have h₁ (z u : ℝ) :
      (z + r / 2) ^ 2 + u < 1 ∧ (z + r / 2 - r) ^ 2 + u < 1 ↔ u < 1 - (|z| + r / 2) ^ 2 := by
    have := mul_nonneg (abs_nonneg z) hq
    --> this : 0 ≤ |z| * r
    rcases abs_choice z with h | h <;> rw [h] at this ⊢ <;>
      exact ⟨fun ⟨_, _⟩ => by linarith, fun _ => ⟨by linarith, by linarith⟩⟩
  have h₂ (z : ℝ) : 0 < 1 - (|z| + r / 2) ^ 2 ↔ |z| < 1 - r / 2 := by
    rw [sub_pos, sq_lt_one_iff₀ (by positivity), lt_sub_iff_add_lt]
  simp only [h₁, integral_Ioi_ite, h₂, integral_one, sub_zero]
  --> ⊢ π * ∫ (x : ℝ), if |x| < 1 - r / 2 then 1 - (|x| + r / 2) ^ 2 else 0 ∂volume = 4 * π / 3 * (1 - up_structure r)
  rw [integral_comp_abs (f := fun z => if z < 1 - r / 2 then 1 - (z + r / 2) ^ 2 else 0),
    integral_Ioi_ite, up_structure]
  --> ⊢ π * (2 * if 0 < 1 - r / 2 then ∫ (u : ℝ) in 0..1 - r / 2, 1 - (u + r / 2) ^ 2 else 0) = 4 * π / 3 * (1 - (3 / 4 * min r 2 - min r 2 ^ 3 / 16))
  split_ifs with h
  --> h : 0 < 1 - r / 2
  --> ⊢ π * (2 * ∫ (u : ℝ) in 0..1 - r / 2, 1 - (u + r / 2) ^ 2) = 4 * π / 3 * (1 - (3 / 4 * min r 2 - min r 2 ^ 3 / 16))
  · rw [min_eq_left (by linarith), intervalIntegral.integral_comp_add_right fun z => 1 - z ^ 2,
      intervalIntegral.integral_sub intervalIntegrable_const
        (intervalIntegral.intervalIntegrable_pow 2),
      integral_one, integral_pow]
    --> ⊢ π * (2 * (1 - r / 2 + r / 2 - (0 + r / 2) - ((1 - r / 2 + r / 2) ^ (2 + 1) - (0 + r / 2) ^ (2 + 1)) / (↑2 + 1))) = 4 * π / 3 * (1 - (3 / 4 * r - r ^ 3 / 16))
    ring
  --> h : ¬0 < 1 - r / 2  ⊢ π * (2 * 0) = 4 * π / 3 * (1 - (3 / 4 * min r 2 - min r 2 ^ 3 / 16))
  · rw [min_eq_right (by linarith)]; /-> ⊢ π * (2 * 0) = 4 * π / 3 * (1 - (3 / 4 * 2 - 2 ^ 3 / 16)) -/ ring

/-- The structure factor of the free gas. -/
theorem hat_fermiKernel_sq (q : Space) :
    hat (fun r => fermiKernel 1 r ^ 2) q = (up_density * (1 - up_structure ‖q‖) : ℝ) := by
  have h := integral_conj_hat_mul (integrable_fermiWave 1 0) (memLp_fermiWave 1 0 2)
    ((integrable_fermiWave 1 0).comp_add_right (-q))
    ((memLp_fermiWave 1 0 2).comp_measurePreserving (measurePreserving_add_right _ (-q)))
  --> h : ∫ (k : Space), (starRingEnd ℂ) (hat (fermiWave 1 0) k) * hat (fun t => fermiWave 1 0 (t + -q)) k = (2 * π) ^ 3 • ∫ (x : Space), (starRingEnd ℂ) (fermiWave 1 0 x) * fermiWave 1 0 (x + -q)
  simp only [hat_comp_add, hat_fermiWave, sub_zero, Complex.conj_ofReal, neg_neg,
    mul_left_comm _ (fourierWave _ q), ← sq] at h
  --> h : ∫ (k : Space), fourierWave k q * ↑(fermiKernel 1 k) ^ 2 = …
  have hk (k) : starRingEnd ℂ (fermiWave 1 0 k) * fermiWave 1 0 (k + -q) =
      (((2 * π) ^ 3)⁻¹ ^ 2 * if ‖k‖ ^ 2 < 1 ∧ ‖k - q‖ ^ 2 < 1 then 1 else 0 : ℝ) := by
    simp only [fermiWave, indicator, mem_ball_zero_iff, sq_lt_one_iff₀ (norm_nonneg _), ite_and,
      ← sub_eq_add_neg, neg_zero, fourierWave_zero]
    --> ⊢ ((starRingEnd ℂ) (if ‖k‖ < 1 then ((2 * π) ^ 3)⁻¹ • 1 else 0) * if ‖k - q‖ < 1 then ((2 * π) ^ 3)⁻¹ • 1 else 0) = ↑(((2 * π) ^ 3)⁻¹ ^ 2 * if ‖k‖ < 1 then if ‖k - q‖ < 1 then 1 else 0 else 0)
    split_ifs <;> simp [sq, map_ofNat]
  simp only [hat, fourierWave_comm q, h, hk, integral_complex_ofReal, integral_const_mul,
    integral_lens, Complex.real_smul, up_density]
  --> ⊢ ↑((2 * π) ^ 3) * ↑(((2 * π) ^ 3)⁻¹ ^ 2 * (4 * π / 3 * (1 - up_structure ‖q‖))) = ↑(1 / (6 * π ^ 2) * (1 - up_structure ‖q‖))
  rw [← Complex.ofReal_mul, Complex.ofReal_inj]
  --> ⊢ (2 * π) ^ 3 * … = 1 / (6 * π ^ 2) * (1 - up_structure ‖q‖)
  field_simp
  --> ⊢ 4 * (1 - up_structure ‖q‖) * 6 = 2 ^ 3 * 3 * (1 - up_structure ‖q‖)
  ring

/-- The Gaussian moments of `1 - S(q)` for free electrons. -/
theorem up_lens_eq (ha : 0 < a) (n : ℕ) :
    ∫ q : Space, ‖q‖ ^ n * gaussian a q * (1 - up_structure ‖q‖) = up_lens n a := by
  rw [← setIntegral_eq_integral_of_forall_compl_eq_zero (s := ball 0 2) fun q hq => by
    --> q : Space;  hq : q ∉ ball 0 2  ⊢ ‖q‖ ^ n * gaussian a q * (1 - up_structure ‖q‖) = 0
    rw [up_structure, min_eq_right (by simpa using hq)]; /-> ⊢ ‖q‖ ^ n * gaussian a q * (1 - (3 / 4 * 2 - 2 ^ 3 / 16)) = 0 -/ ring]
  --> ⊢ ∫ (x : Space) in ball 0 2, ‖x‖ ^ n * gaussian a x * (1 - up_structure ‖x‖) = up_lens n a
  refine (integral_ball_comp_norm zero_le_two
    fun r => r ^ n * exp (-a * r ^ 2) * (1 - up_structure r)).trans (congrArg _ ?_)
  --> ⊢ ∫ (r : ℝ) in 0..2, r ^ 2 * (r ^ n * rexp (-a * r ^ 2) * (1 - up_structure r)) = up_incomplete (n + 2) a 2 - 3 / 4 * up_incomplete (n + 3) a 2 + up_incomplete (n + 5) a 2 / 16
  simp only [up_incomplete_eq ha]
  --> ⊢ … = ((∫ (t : ℝ) in 0..2, t ^ (n + 2) * rexp (-a * t ^ 2)) - 3 / 4 * ∫ (t : ℝ) in 0..2, t ^ (n + 3) * rexp (-a * t ^ 2)) + (∫ (t : ℝ) in 0..2, t ^ (n + 5) * rexp (-a * t ^ 2)) / 16
  rw [← intervalIntegral.integral_const_mul, ← intervalIntegral.integral_div,
    ← intervalIntegral.integral_sub, ← intervalIntegral.integral_add]
  --> ⊢ … = ∫ (x : ℝ) in 0..2, x ^ (n + 2) * rexp (-a * x ^ 2) - 3 / 4 * (x ^ (n + 3) * rexp (-a * x ^ 2)) + x ^ (n + 5) * rexp (-a * x ^ 2) / 16
  · exact intervalIntegral.integral_congr fun r hr => by
      --> r : ℝ;  hr : r ∈ uIcc 0 2
      --> ⊢ … = r ^ (n + 2) * rexp (-a * r ^ 2) - 3 / 4 * (r ^ (n + 3) * rexp (-a * r ^ 2)) + r ^ (n + 5) * rexp (-a * r ^ 2) / 16
      simp only [up_structure, min_eq_left (hr.2.trans (max_le zero_le_two le_rfl))]; /-> ⊢ r ^ 2 * (r ^ n * rexp (-a * r ^ 2) * (1 - (3 / 4 * r - r ^ 3 / 16))) = … -/ ring
  --> ⊢ IntervalIntegrable (fun x => x ^ (n + 2) * rexp (-a * x ^ 2) - 3 / 4 * (x ^ (n + 3) * rexp (-a * x ^ 2))) volume 0 2
  all_goals exact Continuous.intervalIntegrable (by fun_prop) _ _

theorem integrable_fermiKernel_sq_mul_gaussian (ha : 0 ≤ a) :
    Integrable fun d => fermiKernel 1 d ^ 2 * gaussian a d :=
  (integrable_fermiKernel_sq 1).mul_bdd (Continuous.aestronglyMeasurable (by fun_prop))
    (.of_forall fun d => (abs_of_pos (gaussian_pos a d)).trans_le (gaussian_le_one ha d))

/-- The integral of the exchange hole against a Gaussian. -/
theorem up_hole_eq (ha : 0 ≤ a) : ∫ d, fermiKernel 1 d ^ 2 * gaussian a d = up_hole a := by
  obtain rfl | ha := ha.eq_or_lt
  --> ha : 0 ≤ 0  ⊢ ∫ (d : Space), fermiKernel 1 d ^ 2 * gaussian 0 d = up_hole 0
  · simpa [up_hole, gaussian_zero, up_density_eq] using integral_fermiKernel_sq 1 0
  --> ha : 0 < a
  have hb : 0 < 1 / (4 * a) := by positivity
  have h := integral_gaussian_mul_hat
    (f := fun r => fermiKernel 1 r ^ 2) hb (mod_cast (integrable_fermiKernel_sq 1).ofReal (𝕜 := ℂ))
  --> h : ∫ (k : Space), ↑(gaussian (1 / (4 * a)) k) * hat (fun r => ↑(fermiKernel 1 r) ^ 2) k = ↑(gaussianMass (1 / (4 * a))) * ∫ (x : Space), ↑(gaussian (4 * (1 / (4 * a)))⁻¹ x) * ↑(fermiKernel 1 x) ^ 2
  simp only [hat_fermiKernel_sq, show (4 * (1 / (4 * a)))⁻¹ = a by field_simp] at h
  --> h : ∫ (k : Space), ↑(gaussian (1 / (4 * a)) k) * ↑(up_density * (1 - up_structure ‖k‖)) = ↑(gaussianMass (1 / (4 * a))) * ∫ (x : Space), ↑(gaussian a x) * ↑(fermiKernel 1 x) ^ 2
  simp only [← Complex.ofReal_pow, ← Complex.ofReal_mul, integral_complex_ofReal,
    Complex.ofReal_inj, mul_left_comm _ up_density, integral_const_mul,
    mul_comm (gaussian a _)] at h
  --> h : up_density * ∫ (a_1 : Space), gaussian (1 / (4 * a)) a_1 * (1 - up_structure ‖a_1‖) = gaussianMass (1 / (4 * a)) * ∫ (x : Space), fermiKernel 1 x ^ 2 * gaussian a x
  simp only [up_hole, ite_eq_left ha, ← up_lens_eq hb, pow_zero, one_mul, ← mul_div_assoc, h,
    up_mass_eq, mul_div_cancel_left₀ _ (gaussianMass_pos hb).ne']

/-- The radial moments of a Gaussian. -/
theorem integral_norm_pow_mul_gaussian (ha : 0 < a) (n : ℕ) :
    ∫ d : Space, ‖d‖ ^ n * gaussian a d = 2 * π * Gamma ((n + 3) / 2) / a ^ ((n + 3) / 2 : ℝ) := by
  have h := integral_rpow_mul_exp_neg_mul_rpow two_pos
    (neg_one_lt_zero.trans_le (2 + n).cast_nonneg) ha
  --> h : ∫ (x : ℝ) in Ioi 0, x ^ ↑(2 + n) * rexp (-a * x ^ 2) = a ^ (-(↑(2 + n) + 1) / 2) * (1 / 2) * Gamma ((↑(2 + n) + 1) / 2)
  simp only [rpow_natCast, rpow_two, pow_add, mul_assoc, neg_div, rpow_neg ha.le] at h
  --> h : ∫ (x : ℝ) in Ioi 0, x ^ 2 * (x ^ n * rexp (-a * x ^ 2)) = (a ^ ((↑(2 + n) + 1) / 2))⁻¹ * (1 / 2 * Gamma ((↑(2 + n) + 1) / 2))
  refine (integral_comp_norm_space fun r => r ^ n * exp (-a * r ^ 2)).trans ?_
  --> ⊢ 4 * π * ∫ (r : ℝ) in Ioi 0, r ^ 2 * (r ^ n * rexp (-a * r ^ 2)) = …
  push_cast [h]
  --> ⊢ 4 * π * ((a ^ ((2 + ↑n + 1) / 2))⁻¹ * (1 / 2 * Gamma ((2 + ↑n + 1) / 2))) = …
  ring_nf

theorem integrable_norm_pow_mul_gaussian (ha : 0 < a) (n : ℕ) :
    Integrable fun d : Space => ‖d‖ ^ n * gaussian a d :=
  .of_integral_ne_zero (by rw [integral_norm_pow_mul_gaussian ha]; /-> ⊢ 2 * π * Gamma ((↑n + 3) / 2) / a ^ ((↑n + 3) / 2) ≠ 0 -/ positivity)

-- Left out here: 23 repetitive declarations (kernelOf, multiplyAtZero, isSchwartz_kernelOf, …, conjugateBy_eq_multiply).
end Jellium.OneSided
end Jellium.Upper.OneSided.Ball
section Jellium.Upper.OneSided.Symbol
open MeasureTheory Jellium.Math
open scoped Shortcuts ComplexConjugate Real
namespace Jellium.Kick
variable {f g V : Space → ℂ}

/-- The squared norm in `L²`. -/
noncomputable def sqNorm (f : Space → ℂ) : ℝ := ∫ d, ‖f d‖ ^ 2

theorem sqNorm_nonneg (f : Space → ℂ) : 0 ≤ sqNorm f := integral_nonneg fun _ => sq_nonneg _

/-- Plancherel's theorem for the inverse transform. -/
theorem sqNorm_kernelOf (hg : IsSchwartz g) : sqNorm (kernelOf g) = sqNorm g / (2 * π) ^ 3 := by
  have h := integral_conj_hat_mul hg.integrable (hg.memLp 2) hg.integrable (hg.memLp 2)
  --> h : ∫ (k : Space), (starRingEnd ℂ) (hat g k) * hat g k = (2 * π) ^ 3 • ∫ (x : Space), (starRingEnd ℂ) (g x) * g x
  simp only [Complex.conj_mul', ← Complex.ofReal_pow, integral_complex_ofReal, Complex.real_smul,
    ← Complex.ofReal_mul, Complex.ofReal_inj] at h
  --> h : ∫ (x : Space), ‖hat g x‖ ^ 2 = (2 * π) ^ 3 * ∫ (x : Space), ‖g x‖ ^ 2
  simp only [sqNorm, kernelOf, norm_mul, mul_pow ‖_‖, integral_const_mul, h]
  --> ⊢ ‖↑((2 * π) ^ 3)⁻¹‖ ^ 2 * ((2 * π) ^ 3 * ∫ (x : Space), ‖g x‖ ^ 2) = (∫ (x : Space), ‖g x‖ ^ 2) / (2 * π) ^ 3
  rw [Complex.norm_of_nonneg (by positivity)]
  --> ⊢ ((2 * π) ^ 3)⁻¹ ^ 2 * ((2 * π) ^ 3 * ∫ (x : Space), ‖g x‖ ^ 2) = (∫ (x : Space), ‖g x‖ ^ 2) / (2 * π) ^ 3
  field

/-- The inequality of Cauchy and Schwarz for the pairing `multiplyAtZero`. -/
theorem norm_multiplyAtZero_sq_le (hg : IsSchwartz g) (hf : MemLp f 2) :
    ‖multiplyAtZero g f‖ ^ 2 ≤ sqNorm (kernelOf g) * sqNorm f := by
  have h := integral_mul_norm_le_Lp_mul_Lq .two_two ((isSchwartz_kernelOf hg).memLp _) (g := f)
    (by simpa using hf)
  --> h : ∫ (a : Space), ‖kernelOf g a‖ * ‖f a‖ ≤ (∫ (a : Space), ‖kernelOf g a‖ ^ 2) ^ (1 / 2) * (∫ (a : Space), ‖f a‖ ^ 2) ^ (1 / 2)
  simp only [← norm_mul, Real.rpow_two, ← Real.sqrt_eq_rpow] at h
  --> h : ∫ (a : Space), ‖kernelOf g a * f a‖ ≤ √(∫ (a : Space), ‖kernelOf g a‖ ^ 2) * √(∫ (a : Space), ‖f a‖ ^ 2)
  rw [← Real.le_sqrt (norm_nonneg _) (mul_nonneg (sqNorm_nonneg _) (sqNorm_nonneg _)),
    Real.sqrt_mul (sqNorm_nonneg _)]
  --> ⊢ ‖multiplyAtZero g f‖ ≤ √(sqNorm (kernelOf g)) * √(sqNorm f)
  exact (norm_integral_le_integral_norm _).trans h

/-- The induced multiplier also differs from 1 by a Schwartz function. -/
theorem isSchwartz_pairSymbol (hV : IsSchwartz (V · - 1)) (q : Space) :
    IsSchwartz (pairSymbol V q · - 1) :=
  have h := isSchwartz_conj_sub_one hV (-((2⁻¹ : ℝ) • q))
  (h.add (isSchwartz_mul_symbol (hV.comp_add ((2⁻¹ : ℝ) • q)) h)).congr
    fun _ => by rw [pairSymbol]; /-> ⊢ (starRingEnd ℂ) (V (x✝ + -(2⁻¹ • q))) - 1 + (V (x✝ + 2⁻¹ • q) - 1) * (starRingEnd ℂ) (V (x✝ + -(2⁻¹ • q))) = V (x✝ + 2⁻¹ • q) * (starRingEnd ℂ) (V (x✝ + -(2⁻¹ • q))) - 1 -/ ring

theorem centred_sub (d : Space) : (centred d).1 - (centred d).2 = d := by
  simp only [centred]; module

namespace IsSymbol

variable (hV : IsSymbol V) {q : Space} {F : Dipole → ℂ}
include hV

/-- The action of `V` on a density wave, tested against `g`. -/
theorem multiplyAtZero_conjugateBy (hF : IsBloch q F) (hg : IsSchwartz g) :
    multiplyAtZero g (fun d => conjugateBy hV.weight F (centred d)) =
      multiplyAtZero (fun k => g k * pairSymbol V q k) fun d => F (centred d) := by
  have hf := hF.1.comp centred
  --> hf : IsBdd fun y => F (centred y)
  have h := isSchwartz_conj_sub_one hV.1 (-((2⁻¹ : ℝ) • q))
  --> h : IsSchwartz fun k => (starRingEnd ℂ) (V (k + -(2⁻¹ • q))) - 1
  rw [funext (hV.conjugateBy_centred hF),
    (hf.multiply h).multiplyAtZero_multiply hg (hV.1.comp_add _),
    hf.multiplyAtZero_multiply (isSchwartz_mul_symbol hg (hV.1.comp_add _)) h]
  --> ⊢ (multiplyAtZero (fun k => g k * V (k + 2⁻¹ • q) * (starRingEnd ℂ) (V (k + -(2⁻¹ • q)))) fun y => F (centred y)) = …
  simp only [pairSymbol, mul_assoc]

/-- A kernel that is invariant under translations commutes with the multiplier. -/
theorem conjugateBy_of_invariant (hF : IsBloch 0 F) (r : Space) :
    conjugateBy hV.weight F (centred r) = F (centred r) := by
  simp [hV.conjugateBy_eq_multiply hF, multiply, pairSymbol, Complex.mul_conj', hV.norm_eq,
    multiplyAtZero, kernelOf, hat]

/-- The density that the multiplier creates from a kernel whose diagonal vanishes. -/
theorem conjugateBy_zero (hF : IsBloch q F) (h₀ : F 0 = 0) :
    conjugateBy hV.weight F 0 = multiplyAtZero (pairSymbol V q · - 1) fun d => F (centred d) := by
  simpa only [multiply, centred_zero, h₀, zero_add] using hV.conjugateBy_eq_multiply hF 0

/-- A bound on the density that the multiplier creates from a kernel whose diagonal vanishes, given
a bound `ψ` on the square of that kernel. -/
theorem norm_conjugateBy_zero_sq_le (hF : IsBloch q F) {ψ : Space → ℝ}
    (hψ : Integrable ψ) (h₀ : ψ 0 = 0) (h : ∀ d, ‖F (centred d)‖ ^ 2 ≤ ψ d) :
    ‖conjugateBy hV.weight F 0‖ ^ 2 ≤ sqNorm (kernelOf (pairSymbol V q · - 1)) * ∫ d, ψ d := by
  have hm := (hF.1.comp centred).1
  --> hm : Measurable fun y => F (centred y)
  have hi := hψ.mono' (hm.norm.pow_const 2).aestronglyMeasurable
    (.of_forall (by simpa only [norm_pow, norm_norm]))
  --> hi : Integrable (fun x => ‖F (centred x)‖ ^ 2) volume
  rw [hV.conjugateBy_zero hF (by simpa [h₀, centred_zero] using h 0)]
  --> ⊢ ‖multiplyAtZero (fun x => pairSymbol V q x - 1) fun d => F (centred d)‖ ^ 2 ≤ …
  exact (norm_multiplyAtZero_sq_le (isSchwartz_pairSymbol hV.1 q)
    ((memLp_two_iff_integrable_sq_norm hm.aestronglyMeasurable).2 hi)).trans
    (mul_le_mul_of_nonneg_left (integral_mono hi hψ h) (sqNorm_nonneg _))

end IsSymbol

end Jellium.Kick

end Jellium.Upper.OneSided.Symbol

section Jellium.Upper.Kick.Spectral

/-!
# Bloch transforms of short-ranged kernels

A kernel `f(x, y)` is a function of a *dipole*, the pair of its arguments. A Fourier transform over
the translations of that dipole picks out the part of `f` that transfers the momentum `q`. This is a
density wave, on which `Symbol.lean` can apply a Fourier multiplier. We show that the transform
commutes with convolutions (`shortRange_avg`), and that the moments of the sea are measurable enough
for it.
-/

open MeasureTheory Filter Topology Jellium.Math
open scoped Shortcuts ComplexConjugate ComplexOrder ComplexInnerProductSpace Real

namespace Jellium.Kick

/-- The Fourier transform of `f` with respect to translations of the dipole. -/
noncomputable def bloch (f : Dipole → ℂ) (q : Space) (d : Dipole) : ℂ :=
  hat (fun r => f ((r, r) + d)) q

/-- `f` is integrable over the translations of any dipole, with norm at most `C`. -/
def ShortRange (C : ℝ) (f : Dipole → ℂ) : Prop :=
  ∀ d, Integrable (fun r => f ((r, r) + d)) ∧ ∫ r, ‖f ((r, r) + d)‖ ≤ C

variable {C : ℝ} {f : Dipole → ℂ} {q : Space}

/-- The transform at `q` is bounded, and depends on the dipole's midpoint like a plane wave. -/
theorem ShortRange.isBloch (h : ShortRange C f) (hm : Measurable f) (q : Space) :
    IsBloch q (bloch f q) := …  -- left out, as it's much like another proof

/-- If we displace the ends of kernels `f s` by `D s`, and integrate against a complex measure, the
result still has a short range. This operation commutes with the transform. -/
theorem shortRange_avg {S : Type} [MeasurableSpace S] (W : Weight S) (f : S → Dipole → ℂ)
    (D : S → Dipole)
    (hm : Measurable fun p : S × Dipole => f p.1 (p.2 - D p.1)) (h : ∀ s, ShortRange C (f s)) :
    ShortRange (W.mass * C) (fun d => W.avg fun s => f s (d - D s)) ∧
    ∀ q d, bloch (fun d => W.avg fun s => f s (d - D s)) q d =
      W.avg fun s => bloch (f s) q (d - D s) := …  -- left out, as it's much like another proof

/-- The moments of a measurable family of kicks are measurable and bounded. -/
theorem isBdd_seaMoment {X : Type} [MeasurableSpace X] {u : X → Space → ℂ} (hu : ∀ p, IsKick (u p))
    (hm : Measurable fun p : X × Space => u p.1 p.2) {k : ℕ} {x : X → Fin k → Space}
    (hx : Measurable x) : IsBdd fun p => seaMoment 1 (u p) (x p) (x p) := …  -- left out, as it's much like another proof

end Jellium.Kick

end Jellium.Upper.Kick.Spectral

section Jellium.Upper.OneSided.Spectral

/-!
# The Coulomb energy of a fluctuating density matrix

Let a random density matrix have the stationary covariance `κ`, and the covariance `ρ` with an
external density. At each wave vector, part of its spectral density is explained by that density,
and is known. The rest is positive, so its exchange energy is negative, and its Hartree energy is at
most a multiple of its trace. The integral of the traces is the variance.

The explained part is `m q` times the square of the cross spectrum, where `m q` is at most the
inverse of the spectrum of the external density. The result is `IsStationary.energy_le`, and
`waveEnergy` is what it leaves to be integrated.
-/

open MeasureTheory Filter Topology Jellium.Math
open scoped Shortcuts ComplexConjugate ComplexOrder ComplexInnerProductSpace Real

namespace Jellium.Kick

/-- The covariance `κ` after conjugation by `W`. -/
noncomputable def act₂ (W : Weight Space) (κ : Dipole → Dipole → ℂ) (d d' : Dipole) : ℂ :=
  W.pair.pair.avg fun p => κ (d - p.1) (d' - p.2)

/-- A stationary covariance with integrable correlations. -/
structure IsStationary (κ : Dipole → Dipole → ℂ) : Prop where
  isPSD : IsPSD κ
  isBdd : IsBdd fun p : Dipole × Dipole => κ p.1 p.2
  translate : ∀ a d d', κ ((a, a) + d) ((a, a) + d') = κ d d'
  /-- The covariance is integrable over the position of one dipole, uniformly in its shape and in
  the other dipole. -/
  isLocal : ∃ C, ∀ d', ShortRange C (κ · d')

variable {C m : ℝ} {f ρ : Dipole → ℂ} {κ K : Dipole → Dipole → ℂ} {V : Space → ℂ} {q : Space}

namespace IsStationary

variable (hκ : IsStationary κ)
include hκ

/-- A multiplier keeps a covariance stationary, and acts on each wave vector separately. -/
theorem act₂ (W : Weight Space) :
    IsStationary (act₂ W κ) ∧
    ∀ q d d', bloch (Kick.act₂ W κ · d') q d =
      Kick.act₂ W (fun d d' => bloch (κ · d') q d) d d' := by
  obtain ⟨C, hC⟩ := hκ.isLocal
  --> C : ℝ;  hC : ∀ (d' : Dipole), ShortRange C fun x => κ x d'
  have hm := hκ.isBdd.1
  --> hm : Measurable fun p => κ p.1 p.2
  have h (d') := shortRange_avg W.pair.pair (fun p d => κ d (d' - p.2)) (·.1) (by fun_prop)
    fun _ => hC _
  --> h : ∀ (d' : Dipole), (ShortRange (W.pair.pair.mass * C) fun d => W.pair.pair.avg fun s => κ (d - s.1) (d' - s.2)) ∧ ∀ (q : Space) (d : Dipole), bloch (fun d => W.pair.pair.avg fun s => κ (d - s.1) (d' - s.2)) q d = W.pair.pair.avg fun s => bloch (fun d => κ d (d' - s.2)) q (d - s.1)
  exact ⟨⟨hκ.isPSD.avg hκ.isBdd W.pair (· - ·) (by fun_prop),
      (hκ.isBdd.comp fun p : (Dipole × Dipole) × Dipole × Dipole =>
        (p.1.1 - p.2.1, p.1.2 - p.2.2)).avg _,
      fun a d d' => by simp only [Kick.act₂, add_sub_assoc, hκ.translate], _, fun d' => (h d').1⟩,
    fun q d d' => (h d').2 q d⟩

/-- The integral of the spectral density is at most the variance. -/
theorem integral_spectrum_le (h₀ : ∀ q d, 0 ≤ (bloch (κ · d) q d).re) {ω : Space → ℝ}
    (hω : Measurable ω)
    (hω₀ : ∀ d, 0 ≤ ω d) (hi : Integrable fun d => (κ (centred d) (centred d)).re * ω d) :
    let S (q d : Space) := (bloch (κ · (centred d)) q (centred d)).re * ω d
    (∀ᵐ q, Integrable (S q)) ∧ Integrable (fun q => ∫ d, S q d) ∧
    ∫ q, ∫ d, S q d ≤ (2 * π) ^ 3 * ∫ d, (κ (centred d) (centred d)).re * ω d := by
  intro S
  --> S : Space → Space → ℝ
  --> ⊢ (∀ᵐ (q : Space), Integrable (S q) volume) ∧ Integrable (fun q => ∫ (d : Space), S q d) volume ∧ ∫ (q : Space) (d : Space), S q d ≤ (2 * π) ^ 3 * ∫ (d : Space), (κ (centred d) (centred d)).re * ω d
  obtain ⟨C, hC⟩ := hκ.isLocal
  --> C : ℝ;  hC : ∀ (d' : Dipole), ShortRange C fun x => κ x d'
  have := hκ.isBdd.1
  --> this : Measurable fun p => κ p.1 p.2
  have h (d) := integral_hat_le (hC d d).1 (b := (κ d d).re)
    (fun r => le_of_sq_le_sq
      ((hκ.isPSD.norm_sq_le _ _).trans_eq (by rw [hκ.translate, sq])) (hκ.isPSD.diag d).1) (h₀ · d)
  --> h : ∀ (d : Dipole), Integrable (fun k => (hat (fun r => (fun x => κ x d) ((r, r) + d)) k).re) volume ∧ ∫ (k : Space), (hat (fun r => (fun x => κ x d) ((r, r) + d)) k).re ≤ (2 * π) ^ 3 * (κ d d).re
  have hS₀ (q d) : 0 ≤ S q d := mul_nonneg (h₀ _ _) (hω₀ d)
  have hle (d) : ∫ q, S q d ≤ (2 * π) ^ 3 * ((κ (centred d) (centred d)).re * ω d) := by
    rw [integral_mul_const, ← mul_assoc]
    --> ⊢ (∫ (a : Space), (bloch (fun x => κ x (centred d)) a (centred d)).re) * ω d ≤ (2 * π) ^ 3 * (κ (centred d) (centred d)).re * ω d
    exact mul_le_mul_of_nonneg_right (h _).2 (hω₀ d)
  have hm : Measurable fun p : Space × Space => S p.1 p.2 := by unfold S bloch; /-> ⊢ Measurable fun p => (hat (fun r => (fun x => κ x (centred p.2)) ((r, r) + centred p.2)) p.1).re * ω p.2 -/ fun_prop
  have hS := (integrable_prod_iff' (μ := volume) (ν := volume) hm.aestronglyMeasurable).2
    ⟨.of_forall fun d => (h (centred d)).1.mul_const (ω d),
      (hi.const_mul ((2 * π) ^ 3)).mono'
        hm.norm.stronglyMeasurable.integral_prod_left'.aestronglyMeasurable (.of_forall fun d => by
          --> d : Space
          --> ⊢ ‖∫ (x : Space), ‖S (x, d).1 (x, d).2‖‖ ≤ (2 * π) ^ 3 * ((κ (centred d) (centred d)).re * ω d)
          simpa only [Real.norm_of_nonneg (hS₀ _ _),
            Real.norm_of_nonneg (integral_nonneg (hS₀ · d))] using hle d)⟩
  --> hS : Integrable (fun p => S p.1 p.2) (volume.prod volume)
  refine ⟨hS.prod_right_ae, hS.integral_prod_left, ?_⟩
  --> ⊢ ∫ (q : Space) (d : Space), S q d ≤ (2 * π) ^ 3 * ∫ (d : Space), (κ (centred d) (centred d)).re * ω d
  rw [integral_integral_swap hS, ← integral_const_mul]
  --> ⊢ ∫ (y : Space) (x : Space), S x y ≤ ∫ (a : Space), (2 * π) ^ 3 * ((κ (centred a) (centred a)).re * ω a)
  exact integral_mono hS.integral_prod_right (hi.const_mul _) hle

end IsStationary

/-- After the multiplier, the variance of a density wave is at most a multiple of the trace of the
spectral density `K`. -/
theorem IsSymbol.norm_act₂_le (hV : IsSymbol V) (hK : IsPSD K)
    (hb : IsBdd fun p : Dipole × Dipole => K p.1 p.2)
    (ht : ∀ d' a d, K ((a, a) + d) d' = fourierWave q (-a) * K d d') (h₀ : K 0 0 = 0)
    (hi : Integrable fun d => (K (centred d) (centred d)).re) :
    ‖act₂ hV.weight K 0 0‖ ≤
      sqNorm (kernelOf (pairSymbol V q · - 1)) * ∫ d, (K (centred d) (centred d)).re := by
  -- Apply the bound for one kernel to each of the two arguments in turn.
  have h₁ (d') := hV.norm_conjugateBy_zero_sq_le (F := (K · d')) ⟨hb.comp (·, d'), ht d'⟩
    (hi.mul_const (K d' d').re) (by simp [centred_zero, h₀]) fun _ => hK.norm_sq_le _ _
  --> h₁ : ∀ (d' : Dipole), ‖conjugateBy hV.weight (fun x => K x d') 0‖ ^ 2 ≤ sqNorm (kernelOf fun x => pairSymbol V q x - 1) * ∫ (d : Space), (K (centred d) (centred d)).re * (K d' d').re
  simp only [integral_mul_const, ← mul_assoc] at h₁
  --> h₁ : ∀ (d' : Dipole), … ≤ (… * ∫ (a : Space), (K (centred a) (centred a)).re) * (K d' d').re
  have h₂ := hV.norm_conjugateBy_zero_sq_le (q := q)
    (F := fun d' => conj (conjugateBy hV.weight (K · d') 0))
    ⟨((hb.comp fun p : Dipole × Dipole => (0 - p.2, p.1)).avg _).conjugate, fun a d => by
      --> a : Space;  d : Dipole
      --> ⊢ (starRingEnd ℂ) (conjugateBy hV.weight (fun x => K x ((a, a) + d)) 0) = fourierWave q (-a) * (starRingEnd ℂ) (conjugateBy hV.weight (fun x => K x d) 0)
      simp only [conjugateBy, ← hK.conj_eq (_ + d), ht, map_mul, Weight.avg_const_mul,
        Complex.conj_conj, hK.conj_eq d]⟩
    (hi.const_mul _) (by simp [centred_zero, h₀]) fun d =>
      (congrArg (· ^ 2) (Complex.norm_conj _)).trans_le (h₁ _)
  --> h₂ : ‖conjugateBy hV.weight (fun d' => (starRingEnd ℂ) (conjugateBy hV.weight (fun x => K x d') 0)) 0‖ ^ 2 ≤ sqNorm (kernelOf fun x => pairSymbol V q x - 1) * ∫ (d : Space), (sqNorm (kernelOf fun x => pairSymbol V q x - 1) * ∫ (a : Space), (K (centred a) (centred a)).re) * (K (centred d) (centred d)).re
  rw [act₂, (hb.comp fun p : Dipole × Dipole => (0 - p.1, 0 - p.2)).avg_pair]
  --> ⊢ ‖hV.weight.pair.avg fun s => (starRingEnd ℂ) (hV.weight.pair.avg fun t => (starRingEnd ℂ) (K (0 - (s, t).1, 0 - (s, t).2).1 (0 - (s, t).1, 0 - (s, t).2).2))‖ ≤ …
  simp only [hK.conj_eq]
  --> ⊢ ‖hV.weight.pair.avg fun s => (starRingEnd ℂ) (hV.weight.pair.avg fun t => K (0 - t) (0 - s))‖ ≤ …
  exact le_of_sq_le_sq (h₂.trans_eq (by rw [integral_const_mul]; /-> ⊢ … * ((sqNorm (kernelOf fun x => pairSymbol V q x - 1) * ∫ (a : Space), (K (centred a) (centred a)).re) * ∫ (a : Space), (K (centred a) (centred a)).re) = (sqNorm (kernelOf fun x => pairSymbol V q x - 1) * …) ^ 2 -/ ring))
    (mul_nonneg (sqNorm_nonneg _) (integral_nonneg fun _ => (hK.diag _).1))

/-- The bound on the energy of the wave vector `q`, given the response `τ` and a trial function `F`
for the exchange energy. Its first term is the interaction with the external density. The whole
variance has paid the price `L` for its Hartree energy, so the second term refunds that to the
explained part, and charges its true Hartree energy. The third bounds the exchange energy of that
part. -/
noncomputable def waveEnergy (V : Space → ℂ) (L m : ℝ) (q : Space) (F τ : Space → ℂ) : ℝ :=
  coulombHat q * (multiplyAtZero (pairSymbol V q · - 1) τ).re -
    m * (L * sqNorm τ - coulombHat q / 2 * ‖multiplyAtZero (pairSymbol V q · - 1) τ‖ ^ 2) -
    m * ((multiplyAtZero (fun k => F k * pairSymbol V q k) τ).re -
      (∫ d, ‖d‖ * ‖kernelOf F d‖ ^ 2) / 2)

/-- Completing the square in the exchange energy. -/
theorem exchange_ge {F t : Space → ℂ} {S : Space → ℝ} (hF : IsSchwartz F) (ht : IsBdd t)
    (hm : 0 ≤ m) (hi : Integrable fun d => S d * ‖d‖⁻¹) (h : ∀ d, m * ‖t d‖ ^ 2 ≤ S d) :
    m * ((multiplyAtZero F t).re - (∫ d, ‖d‖ * ‖kernelOf F d‖ ^ 2) / 2) ≤
      (∫ d, S d * ‖d‖⁻¹) / 2 := by
  have hc := isSchwartz_kernelOf hF
  --> hc : IsSchwartz (kernelOf F)
  have i₁ := ht.integrable_mul hc.integrable
  --> i₁ : Integrable (fun x => kernelOf F x * t x) volume
  have i₂ : Integrable fun d => ‖d‖ * ‖kernelOf F d‖ ^ 2 := (hc.mul hc).elim fun g hg => by
    --> g : SchwartzMap Space ℂ;  hg : ⇑g = fun x => kernelOf F x * kernelOf F x
    --> ⊢ Integrable (fun d => ‖d‖ * ‖kernelOf F d‖ ^ 2) volume
    simpa only [hg, pow_one, norm_mul, sq] using g.integrable_pow_mul volume 1
  rw [multiplyAtZero, ← RCLike.re_to_complex, ← integral_re i₁, ← integral_div, ← integral_div,
    ← integral_sub i₁.re (i₂.div_const 2), ← integral_const_mul]
  --> ⊢ ∫ (a : Space), m * (RCLike.re (kernelOf F a * t a) - ‖a‖ * ‖kernelOf F a‖ ^ 2 / 2) ∂volume ≤ ∫ (a : Space), S a * ‖a‖⁻¹ / 2
  refine integral_mono_ae ((i₁.re.sub' (i₂.div_const 2)).const_mul m) (hi.div_const 2)
    ((volume.ae_ne 0).mono fun d hd => ?_)
  --> d : Space;  hd : d ≠ 0  ⊢ (fun a => …) d ≤ (fun a => S a * ‖a‖⁻¹ / 2) d
  linear_combination m * (RCLike.re_le_norm (kernelOf F d * t d) + norm_mul (kernelOf F d) (t d) +
      two_mul_le_add_mul_sq (a := ‖kernelOf F d‖) (b := ‖t d‖) (norm_pos_iff.2 hd) / 2) +
    ‖d‖⁻¹ / 2 * h d

/-- A Coulomb integral in momentum space. -/
theorem integral_coulombHat_mul_re {f : Space → ℂ} (hf : Integrable f) (hb : IsBdd f) :
    Integrable (fun q => coulombHat q * (hat f q).re) ∧
    ∫ q, coulombHat q * (hat f q).re = (2 * π) ^ 3 * (∫ r, f r / ‖r‖).re := by
  obtain ⟨-, hi, h⟩ := integral_coulombHat_mul_hat hf hb.2.choose_spec
  --> hi : Integrable (fun q => ↑(coulombHat q) * hat f q) volume
  --> h : ∫ (q : Space), ↑(coulombHat q) * hat f q = ↑((2 * π) ^ 3) * ∫ (r : Space), f r / ↑‖r‖
  simp only [← Complex.re_ofReal_mul, ← h]
  --> ⊢ Integrable (fun q => (↑(coulombHat q) * hat f q).re) volume ∧ ∫ (q : Space), (↑(coulombHat q) * hat f q).re = (∫ (q : Space), ↑(coulombHat q) * hat f q).re
  exact ⟨hi.re, integral_re hi⟩

/-- **The interaction with the external density, plus the Hartree and exchange energies.** The
hypothesis `hK` says that the unexplained part is positive, and `hL` that its Hartree energy is at
most `L` times its trace. By `hκ₀` and `hρ₀`, the density itself doesn't fluctuate before the
multiplier. -/
theorem IsStationary.energy_le (hκ : IsStationary κ) (hρ : ShortRange C ρ) (hρb : IsBdd ρ)
    (hV : IsSymbol V)
    (hκ₀ : ∀ d, κ d 0 = 0) (hρ₀ : ∀ r, ρ (r, r) = 0) {m E : Space → ℝ} {L : ℝ} (hm : ∀ q, 0 ≤ m q)
    (hK : ∀ q, IsPSD fun d d' => bloch (κ · d') q d - m q * (bloch ρ q d * conj (bloch ρ q d')))
    (hL : ∀ q, coulombHat q / 2 * sqNorm (kernelOf (pairSymbol V q · - 1)) ≤ L)
    (hvar : Integrable fun d => (κ (centred d) (centred d)).re)
    (hx : Integrable fun d => (Kick.act₂ hV.weight κ (centred d) (centred d)).re * ‖d‖⁻¹)
    (hEi : Integrable E)
    (hE : ∀ᵐ q, MemLp (fun d => bloch ρ q (centred d)) 2 ∧
      ∃ F, IsSchwartz F ∧ waveEnergy V L (m q) q F (fun d => bloch ρ q (centred d)) ≤ E q) :
    (∫ r, conjugateBy hV.weight ρ (r, r) / ‖r‖).re +
        (∫ r, Kick.act₂ hV.weight κ (r, r) 0 / ‖r‖).re / 2 -
        (∫ d, (Kick.act₂ hV.weight κ (centred d) (centred d)).re * ‖d‖⁻¹) / 2 ≤
      L * (∫ d, (κ (centred d) (centred d)).re) + (∫ q, E q) / (2 * π) ^ 3 := by
  obtain ⟨hκW, hSW⟩ := hκ.act₂ hV.weight
  --> hκW : IsStationary (Kick.act₂ hV.weight κ)
  --> hSW : ∀ (q : Space) (d d' : Dipole), bloch (fun x => Kick.act₂ hV.weight κ x d') q d = Kick.act₂ hV.weight (fun d d' => bloch (fun x => κ x d') q d) d d'
  obtain ⟨⟨D, hD⟩, D', hD'⟩ := And.intro hκ.isLocal hκW.isLocal
  --> D : ℝ;  hD : ∀ (d' : Dipole), ShortRange D fun x => κ x d';  D' : ℝ
  --> hD' : ∀ (d' : Dipole), ShortRange D' fun x => Kick.act₂ hV.weight κ x d'
  obtain ⟨hρW, hTW⟩ := shortRange_avg hV.weight.pair (fun _ => ρ) (·) (hρb.1.fun_comp (by fun_prop))
    fun _ => hρ
  --> hρW : ShortRange (hV.weight.pair.mass * C) fun d => hV.weight.pair.avg fun s => ρ (d - s)
  --> hTW : ∀ (q : Space) (d : Dipole), bloch (fun d => hV.weight.pair.avg fun s => ρ (d - s)) q d = hV.weight.pair.avg fun s => bloch ρ q (d - s)
  have hT := hρ.isBloch hρb.1
  --> hT : ∀ (q : Space), IsBloch q (bloch ρ q)
  have hκm := hκ.isBdd.1
  --> hκm : Measurable fun p => κ p.1 p.2
  choose hKb hsub using fun q => IsBdd.sub_rankOne (K := fun d d' => bloch (κ · d') q d)
    ⟨by unfold bloch; fun_prop, D, fun _ => (norm_hat_le _ _).trans (hD _ _).2⟩ (hT q).1 (m q)
  --> hKb : ∀ (q : Space), IsBdd fun p => bloch (fun x => κ x p.2) q p.1 - ↑(m q) * (bloch ρ q p.1 * (starRingEnd ℂ) (bloch ρ q p.2))
  --> hsub : ∀ (q : Space) {S : Type} [inst : MeasurableSpace S] (W : Weight S) {D D' : S → Dipole}, Measurable D → Measurable D' → (W.pair.avg fun p => bloch (fun x => κ x (D' p.2)) q (D p.1) - ↑(m q) * (bloch ρ q (D p.1) * (starRingEnd ℂ) (bloch ρ q (D' p.2)))) = (W.pair.avg fun p => bloch (fun x => κ x (D' p.2)) q (D p.1)) - ↑(m q) * ((W.avg fun x => bloch ρ q (D x)) * (starRingEnd ℂ) (W.avg fun x => bloch ρ q (D' x)))
  have hre (q) (a b : ℂ) : (a - m q * (b * conj b)).re = a.re - m q * ‖b‖ ^ 2 := by
    rw [Complex.mul_conj', ← Complex.ofReal_pow, ← Complex.ofReal_mul, Complex.sub_re,
      Complex.ofReal_re]
  have hKW (q d) := (congrArg Complex.re
    (hsub q hV.weight.pair (measurable_const_sub d) (measurable_const_sub d))).trans (hre q _ _)
  -- The multiplier keeps the unexplained part positive.
  --> hKW : ∀ (q : Space) (d : Space × Space), (hV.weight.pair.pair.avg fun p => bloch (fun x => κ x (d - p.2)) q (d - p.1) - ↑(m q) * (bloch ρ q (d - p.1) * (starRingEnd ℂ) (bloch ρ q (d - p.2)))).re = (hV.weight.pair.pair.avg fun p => bloch (fun x => κ x (d - p.2)) q (d - p.1)).re - m q * ‖hV.weight.pair.avg fun x => bloch ρ q (d - x)‖ ^ 2
  have hlow (q d) : m q * ‖conjugateBy hV.weight (bloch ρ q) d‖ ^ 2 ≤
      (bloch (Kick.act₂ hV.weight κ · d) q d).re := by
    rw [hSW]
    --> ⊢ … ≤ (Kick.act₂ hV.weight (fun d d' => bloch (fun x => κ x d') q d) d d).re
    exact sub_nonneg.1
      ((((hK q).avg (hKb q) hV.weight.pair (· - ·) (by fun_prop)).diag d).1.trans_eq (hKW q d))
  have hpos (q) (b : ℂ) := mul_nonneg (hm q) (sq_nonneg ‖b‖)
  -- Write the variance and all three energies as integrals over wave vectors.
  --> hpos : ∀ (q : Space) (b : ℂ), 0 ≤ m q * ‖b‖ ^ 2
  obtain ⟨a₁, i₁, h₁⟩ := hκ.integral_spectrum_le
    (fun q d => (hpos q _).trans (sub_nonneg.1 (((hK q).diag d).1.trans_eq (hre q _ _))))
    measurable_const (fun _ => zero_le_one) (hvar.mul_const 1)
  --> a₁ : ∀ᵐ (q : Space), Integrable ((fun q d => (bloch (fun x => κ x (centred d)) q (centred d)).re * 1) q) volume
  --> i₁ : Integrable (fun q => ∫ (d : Space), (fun q d => (bloch (fun x => κ x (centred d)) q (centred d)).re * 1) q d) volume
  --> h₁ : ∫ (q : Space) (d : Space), (fun q d => (bloch (fun x => κ x (centred d)) q (centred d)).re * 1) q d ≤ (2 * π) ^ 3 * ∫ (d : Space), (κ (centred d) (centred d)).re * 1
  obtain ⟨a₂, i₂, h₂⟩ := hκW.integral_spectrum_le (fun q d => (hpos q _).trans (hlow q d))
    measurable_norm.fun_inv (fun _ => by positivity) hx
  --> a₂ : ∀ᵐ (q : Space), Integrable ((fun q d => (bloch (fun x => Kick.act₂ hV.weight κ x (centred d)) q (centred d)).re * ‖d‖⁻¹) q) volume
  --> i₂ : Integrable (fun q => ∫ (d : Space), (fun q d => (bloch (fun x => Kick.act₂ hV.weight κ x (centred d)) q (centred d)).re * ‖d‖⁻¹) q d) volume
  --> h₂ : ∫ (q : Space) (d : Space), (fun q d => (bloch (fun x => Kick.act₂ hV.weight κ x (centred d)) q (centred d)).re * ‖d‖⁻¹) q d ≤ (2 * π) ^ 3 * ∫ (d : Space), (Kick.act₂ hV.weight κ (centred d) (centred d)).re * ‖d‖⁻¹
  obtain ⟨i₃, h₃⟩ := integral_coulombHat_mul_re (hρW 0).1
    ((hρb.comp fun p : Space × Dipole => (p.1, p.1) + 0 - p.2).avg _)
  --> i₃ : Integrable (fun q => coulombHat q * (hat (fun r => (fun d => hV.weight.pair.avg fun s => ρ (d - s)) ((r, r) + 0)) q).re) volume
  --> h₃ : ∫ (q : Space), coulombHat q * (hat (fun r => (fun d => hV.weight.pair.avg fun s => ρ (d - s)) ((r, r) + 0)) q).re = (2 * π) ^ 3 * (∫ (r : Space), (fun d => hV.weight.pair.avg fun s => ρ (d - s)) ((r, r) + 0) / ↑‖r‖).re
  obtain ⟨i₄, h₄⟩ :=
    integral_coulombHat_mul_re (hD' 0 0).1 (hκW.isBdd.comp fun r : Space => ((r, r) + 0, 0))
  --> i₄ : Integrable (fun q => coulombHat q * (hat (fun r => (fun x => Kick.act₂ hV.weight κ x 0) ((r, r) + 0)) q).re) volume
  --> h₄ : ∫ (q : Space), coulombHat q * (hat (fun r => (fun x => Kick.act₂ hV.weight κ x 0) ((r, r) + 0)) q).re = (2 * π) ^ 3 * (∫ (r : Space), (fun x => Kick.act₂ hV.weight κ x 0) ((r, r) + 0) / ↑‖r‖).re
  simp only [mul_one] at a₁ i₁ h₁
  --> a₁ : ∀ᵐ (q : Space), Integrable (fun d => (bloch (fun x => κ x (centred d)) q (centred d)).re) volume
  --> i₁ : Integrable (fun q => ∫ (d : Space), (bloch (fun x => κ x (centred d)) q (centred d)).re) volume
  --> h₁ : ∫ (q : Space) (d : Space), … ≤ (2 * π) ^ 3 * ∫ (d : Space), (κ (centred d) (centred d)).re
  have hL₀ := (mul_nonneg (div_nonneg (coulombHat_nonneg 0) zero_le_two) (sqNorm_nonneg _)).trans
    (hL 0)
  -- At each of them, bound the Hartree energy of that part by its trace, and drop its exchange
  -- energy.
  --> hL₀ : 0 ≤ L
  have key := integral_mono_ae (i₃.fun_add (i₄.div_const 2))
    (((i₁.const_mul L).fun_add (i₂.div_const 2)).fun_add hEi) <| by
      filter_upwards [a₁, a₂, hE] with q a₁ a₂ ⟨hτ, F, hF, hE⟩
      --> q : Space;  a₁ : Integrable (fun d => (bloch (fun x => κ x (centred d)) q (centred d)).re) volume
      --> a₂ : Integrable (fun d => (bloch (fun x => Kick.act₂ hV.weight κ x (centred d)) q (centred d)).re * ‖d‖⁻¹) volume
      --> hτ : MemLp (fun d => bloch ρ q (centred d)) 2 volume;  F : Space → ℂ;  hF : IsSchwartz F
      --> hE : (waveEnergy V L (m q) q F fun d => bloch ρ q (centred d)) ≤ E q
      --> ⊢ coulombHat q * (hat (fun r => hV.weight.pair.avg fun s => ρ ((r, r) + 0 - s)) q).re + coulombHat q * (hat (fun r => Kick.act₂ hV.weight κ ((r, r) + 0) 0) q).re / 2 ≤ (L * ∫ (d : Space), (bloch (fun x => κ x (centred d)) q (centred d)).re) + (∫ (d : Space), (bloch (fun x => Kick.act₂ hV.weight κ x (centred d)) q (centred d)).re * ‖d‖⁻¹) / 2 + E q
      have hT₀ : bloch ρ q 0 = 0 := by simp [bloch, hρ₀, hat]
      have hτ₂ := hτ.norm.integrable_sq.const_mul (m q)
      --> hτ₂ : Integrable (fun x => m q * ‖bloch ρ q (centred x)‖ ^ 2) volume
      have hH := (Complex.re_le_norm _).trans <| hV.norm_act₂_le (q := q) (hK q) (hKb q)
        (fun d' a d => by rw [((hD d').isBloch (by fun_prop) q).2, (hT q).2]; /-> d' : Dipole;  a : Space;  d : Dipole  ⊢ fourierWave q (-a) * bloch (fun x => κ x d') q d - ↑(m q) * (fourierWave q (-a) * bloch ρ q d * (starRingEnd ℂ) (bloch ρ q d')) = fourierWave q (-a) * (bloch (fun x => κ x d') q d - ↑(m q) * (bloch ρ q d * (starRingEnd ℂ) (bloch ρ q d'))) -/ ring)
        (by rw [hT₀]; simp [bloch, hκ₀, hat]) (by simpa only [hre] using a₁.sub' hτ₂)
      --> hH : (Kick.act₂ hV.weight (fun d d' => bloch (fun x => κ x d') q d - ↑(m q) * (bloch ρ q d * (starRingEnd ℂ) (bloch ρ q d'))) 0 0).re ≤ sqNorm (kernelOf fun x => pairSymbol V q x - 1) * ∫ (d : Space), (bloch (fun x => κ x (centred d)) q (centred d) - ↑(m q) * (bloch ρ q (centred d) * (starRingEnd ℂ) (bloch ρ q (centred d)))).re
      have htr :=
        (fun (f : Space → ℝ) (h : ∀ d, 0 ≤ f d) => integral_nonneg (μ := volume) (f := f) h) _
          (fun d => (Complex.nonneg_iff.1 ((hK q).diag (centred d))).1)
      --> htr : 0 ≤ ∫ (x : Space), (bloch (fun x_1 => κ x_1 (centred x)) q (centred x) - ↑(m q) * (bloch ρ q (centred x) * (starRingEnd ℂ) (bloch ρ q (centred x)))).re
      have hX := exchange_ge (t := fun d => conjugateBy hV.weight (bloch ρ q) (centred d)) hF
        (((hT q).1.comp fun p : Space × Dipole => centred p.1 - p.2).avg _) (hm q) a₂
        fun _ => hlow q _
      --> hX : m q * ((multiplyAtZero F fun d => conjugateBy hV.weight (bloch ρ q) (centred d)).re - (∫ (d : Space), ‖d‖ * ‖kernelOf F d‖ ^ 2) / 2) ≤ (∫ (d : Space), (bloch (fun x => Kick.act₂ hV.weight κ x (centred d)) q (centred d)).re * ‖d‖⁻¹) / 2
      rw [waveEnergy, ← hV.multiplyAtZero_conjugateBy (hT q) hF,
        ← hV.conjugateBy_zero (hT q) hT₀] at hE
      --> hE : coulombHat q * (conjugateBy hV.weight (bloch ρ q) 0).re - m q * ((L * sqNorm fun d => bloch ρ q (centred d)) - coulombHat q / 2 * ‖conjugateBy hV.weight (bloch ρ q) 0‖ ^ 2) - m q * ((multiplyAtZero F fun d => conjugateBy hV.weight (bloch ρ q) (centred d)).re - (∫ (d : Space), ‖d‖ * ‖kernelOf F d‖ ^ 2) / 2) ≤ E q
      replace hH := (hKW q 0).ge.trans hH
      --> hH : (hV.weight.pair.pair.avg fun p => bloch (fun x => κ x (0 - p.2)) q (0 - p.1)).re - m q * ‖hV.weight.pair.avg fun x => bloch ρ q (0 - x)‖ ^ 2 ≤ …
      simp only [hre, integral_sub a₁ hτ₂, integral_const_mul] at hH htr
      --> hH : … ≤ … * (∫ (a : Space), (bloch (fun x => κ x (centred a)) q (centred a)).re ∂volume - m q * ∫ (a : Space), ‖bloch ρ q (centred a)‖ ^ 2 ∂volume)
      --> htr : 0 ≤ ∫ (a : Space), (bloch (fun x => κ x (centred a)) q (centred a)).re ∂volume - m q * ∫ (a : Space), ‖bloch ρ q (centred a)‖ ^ 2 ∂volume
      have hv := coulombHat_nonneg q
      --> hv : 0 ≤ coulombHat q
      rw [show hat _ q = _ from hTW q 0, show hat _ q = _ from hSW q 0 0]
      --> ⊢ coulombHat q * (hV.weight.pair.avg fun s => bloch ρ q (0 - s)).re + coulombHat q * (Kick.act₂ hV.weight (fun d d' => bloch (fun x => κ x d') q d) 0 0).re / 2 ≤ …
      simp only [conjugateBy, Kick.act₂.eq_1 _ _ 0, sqNorm.eq_1 fun d => bloch ρ q _] at hE hX ⊢
      --> hX : m q * ((multiplyAtZero F fun d => hV.weight.pair.avg fun p => bloch ρ q (centred d - p)).re - …) ≤ …
      --> hE : coulombHat q * (hV.weight.pair.avg fun p => bloch ρ q (0 - p)).re - m q * ((L * ∫ (d : Space), ‖bloch ρ q (centred d)‖ ^ 2) - coulombHat q / 2 * ‖hV.weight.pair.avg fun p => bloch ρ q (0 - p)‖ ^ 2) - m q * ((multiplyAtZero F fun d => hV.weight.pair.avg fun p => bloch ρ q (centred d - p)).re - …) ≤ E q
      --> ⊢ … + coulombHat q * (hV.weight.pair.pair.avg fun p => bloch (fun x => κ x (0 - p.2)) q (0 - p.1)).re / 2 ≤ …
      linear_combination hE + hX + coulombHat q / 2 * hH + mul_le_mul_of_nonneg_right (hL q) htr
  -- Integrate.
  rw [integral_add i₃ (i₄.div_const 2),
    integral_add ((i₁.const_mul L).fun_add (i₂.div_const 2)) hEi,
    integral_add (i₁.const_mul L) (i₂.div_const 2), integral_div, integral_div, integral_const_mul,
    h₃, h₄] at key
  rw [← sub_le_iff_le_add', le_div_iff₀ (by positivity)]
  --> ⊢ (… - L * …) * (2 * π) ^ 3 ≤ ∫ (q : Space), E q
  simp only [add_zero, conjugateBy] at key ⊢
  --> key : (2 * π) ^ 3 * (∫ (r : Space), (hV.weight.pair.avg fun s => ρ ((r, r) - s)) / ↑‖r‖).re + (2 * π) ^ 3 * (∫ (r : Space), Kick.act₂ hV.weight κ (r, r) 0 / ↑‖r‖).re / 2 ≤ (L * ∫ (a : Space) (d : Space), (bloch (fun x => κ x (centred d)) a (centred d)).re) + (∫ (a : Space) (d : Space), (bloch (fun x => Kick.act₂ hV.weight κ x (centred d)) a (centred d)).re * ‖d‖⁻¹) / 2 + ∫ (a : Space), E a
  --> ⊢ ((∫ (r : Space), (hV.weight.pair.avg fun p => ρ ((r, r) - p)) / ↑‖r‖).re + … - … - …) * (2 * π) ^ 3 ≤ ∫ (q : Space), E q
  linear_combination key + L * h₁ + h₂ / 2

end Jellium.Kick

end Jellium.Upper.OneSided.Spectral

section Jellium.Upper.OneSided.Errors

/-!
# The errors from approximating the response and the multiplier

We can evaluate `waveEnergy` only for a model of the response, and for a polynomial `W` in place of
the unimodular multiplier `V`. At each wave vector, the difference is at most a sum of products of
two norms (`waveEnergy_le`), which Cauchy and Schwarz will integrate. `WaveIntegralLe` does the
bookkeeping of such integrals, and spares us from proving that the integrands are measurable.
-/

open MeasureTheory Real Jellium.Math Jellium.Kick
open scoped Shortcuts ComplexConjugate ComplexInnerProductSpace

namespace Jellium.OneSided

/-- The upper integral of `f` over wave vectors, divided by `(2 π) ^ 3`, is at most `a`. -/
def WaveIntegralLe (f : Space → ℝ) (a : ℝ) : Prop :=
  ∃ E, Integrable E ∧ f ≤ᵐ[volume] E ∧ (∫ q, E q) / (2 * π) ^ 3 ≤ a

namespace WaveIntegralLe

variable {f g : Space → ℝ} {a b : ℝ}

theorem of_integral (h : ∫ q, f q = a) (ha : 0 < a) : WaveIntegralLe f (a / (2 * π) ^ 3) :=
  ⟨f, .of_integral_ne_zero (h ▸ ha.ne'), .rfl, h ▸ le_rfl⟩

theorem mono (h : WaveIntegralLe f a) (hg : ∀ q, g q ≤ f q) (hb : a ≤ b := by exact le_rfl) :
    WaveIntegralLe g b :=
  h.imp fun _ h => ⟨h.1, h.2.1.mono fun q => (hg q).trans, h.2.2.trans hb⟩

theorem add :
    WaveIntegralLe f a → WaveIntegralLe g b → WaveIntegralLe (fun q => f q + g q) (a + b) :=
  fun ⟨_, i, h, e⟩ ⟨_, i', h', e'⟩ =>
    ⟨_, i.add i', h.add_le_add h', by rw [integral_add' i i', add_div]; /-> ⊢ (∫ (a : Space), w✝¹ a ∂volume) / (2 * π) ^ 3 + (∫ (a : Space), w✝ a ∂volume) / (2 * π) ^ 3 ≤ a + b -/ exact add_le_add e e'⟩

theorem const_mul : WaveIntegralLe f a → 0 ≤ b → WaveIntegralLe (b * f ·) (b * a) :=
  fun ⟨_, i, h, e⟩ hb => ⟨_, i.const_mul b, h.mono fun _ h => mul_le_mul_of_nonneg_left h hb, by
    --> ⊢ (∫ (q : Space), b * w✝ q) / (2 * π) ^ 3 ≤ b * a
    rw [integral_const_mul, mul_div_assoc]; /-> ⊢ b * ((∫ (a : Space), w✝ a) / (2 * π) ^ 3) ≤ b * a -/ exact mul_le_mul_of_nonneg_left e hb⟩

theorem sum {n : ℕ} {a : ℕ → ℝ} {f : ℕ → Space → ℝ} (h : ∀ i < n, WaveIntegralLe (f i) (a i)) :
    WaveIntegralLe (fun q => ∑ i ∈ .range n, f i q) (∑ i ∈ .range n, a i) := by
  induction n with
  --> h : ∀ i < 0, WaveIntegralLe (f i) (a i)
  --> ⊢ WaveIntegralLe (fun q => ∑ i ∈ Finset.range 0, f i q) (∑ i ∈ Finset.range 0, a i)
  | zero => exact ⟨0, integrable_zero _ _ _, .rfl, by simp⟩
  | succ n ih =>
    --> ih : (∀ i < n, WaveIntegralLe (f i) (a i)) → WaveIntegralLe (fun q => ∑ i ∈ Finset.range n, f i q) (∑ i ∈ Finset.range n, a i)
    --> h : ∀ i < n + 1, WaveIntegralLe (f i) (a i)
    --> ⊢ WaveIntegralLe (fun q => ∑ i ∈ Finset.range (n + 1), f i q) (∑ i ∈ Finset.range (n + 1), a i)
    simpa only [Finset.sum_range_succ] using (ih fun i hi => h i (by omega)).add (h n (by omega))

/-- The Cauchy–Schwarz inequality. -/
theorem sqrt_mul (hf : WaveIntegralLe (f · ^ 2) a) (hg : WaveIntegralLe (g · ^ 2) b) :
    WaveIntegralLe (fun q => f q * g q) (√a * √b) := by
  have key {f : Space → ℝ} {a} : WaveIntegralLe (f · ^ 2) a →
      ∃ E : Space → ℝ, MemLp E 2 ∧ (∀ᵐ q, |f q| ≤ E q) ∧
        √(∫ q, E q ^ 2) / √((2 * π) ^ 3) ≤ √a := fun ⟨E, i, h, e⟩ =>
    have hE : E =ᵐ[volume] fun q => √(E q) ^ 2 :=
      h.mono fun q h => (sq_sqrt ((sq_nonneg _).trans h)).symm
    ⟨_,
      (memLp_two_iff_integrable_sq (continuous_sqrt.comp_aestronglyMeasurable i.1)).2 (i.congr hE),
      h.mono fun _ => abs_le_sqrt, by
        --> hf : WaveIntegralLe (fun x => f✝ x ^ 2) a✝;  E : Space → ℝ;  i : Integrable E volume
        --> h : (fun x => f x ^ 2) ≤ᵐ[volume] E;  e : (∫ (q : Space), E q) / (2 * π) ^ 3 ≤ a
        --> hE : E =ᵐ[volume] fun q => √(E q) ^ 2  ⊢ √(∫ (q : Space), √(E q) ^ 2) / √((2 * π) ^ 3) ≤ √a
        rw [← integral_congr_ae hE, ← sqrt_div' _ (by positivity)]; /-> ⊢ √((∫ (a : Space), E a) / (2 * π) ^ 3) ≤ √a -/ exact sqrt_le_sqrt e⟩
  obtain ⟨⟨E, i, h, e⟩, E', i', h', e'⟩ := And.intro (key hf) (key hg)
  --> E : Space → ℝ;  i : MemLp E 2 volume;  h : ∀ᵐ (q : Space), |f q| ≤ E q
  --> e : √(∫ (q : Space), E q ^ 2) / √((2 * π) ^ 3) ≤ √a;  E' : Space → ℝ;  i' : MemLp E' 2 volume
  --> h' : ∀ᵐ (q : Space), |g q| ≤ E' q;  e' : √(∫ (q : Space), E' q ^ 2) / √((2 * π) ^ 3) ≤ √b
  refine ⟨_, i.integrable_mul i',
    (h.and h').mono fun q h => (le_abs_self _).trans (norm_mul_le_of_le (α := ℝ) h.1 h.2),
    le_trans ?_ (mul_le_mul e e' (by positivity) (sqrt_nonneg _))⟩
  --> ⊢ (∫ (q : Space), (E * E') q) / (2 * π) ^ 3 ≤ √(∫ (q : Space), E q ^ 2) / √((2 * π) ^ 3) * (√(∫ (q : Space), E' q ^ 2) / √((2 * π) ^ 3))
  rw [div_mul_div_comm, mul_self_sqrt (by positivity)]
  --> ⊢ … ≤ √(∫ (q : Space), E q ^ 2) * √(∫ (q : Space), E' q ^ 2) / (2 * π) ^ 3
  refine div_le_div_of_nonneg_right ?_ (by positivity)
  --> ⊢ ∫ (q : Space), (E * E') q ≤ √(∫ (q : Space), E q ^ 2) * √(∫ (q : Space), E' q ^ 2)
  simpa [sqrt_eq_rpow] using integral_mul_le_Lp_mul_Lq_of_nonneg (f := E)
    (g := E') .two_two (h.mono fun _ => (abs_nonneg _).trans)
    (h'.mono fun _ => (abs_nonneg _).trans) (by simpa) (by simpa)

end WaveIntegralLe

/-- Plancherel's theorem in one of two variables. -/
theorem waveIntegralLe_sqNorm_hat {δ : Space → Space → ℂ} {ε : ℝ} (hm : Measurable ↿δ)
    (hi : ∀ d, Integrable (δ d))
    (h₂ : ∀ d, MemLp (δ d) 2) (h : ∫⁻ d, ∫⁻ t, ‖δ d t‖ₑ ^ 2 ≤ .ofReal (ε ^ 2)) :
    (∀ᵐ q, MemLp (fun d => hat (δ d) q) 2) ∧
    WaveIntegralLe (fun q => sqNorm fun d => hat (δ d) q) (ε ^ 2) := by
  have hm' : Measurable fun p : Space × Space => hat (δ p.2) p.1 :=
    measurable_hat (by fun_prop) measurable_fst
  have hl : ∫⁻ p, ‖hat (δ p.2) p.1‖ₑ ^ 2 ∂(.prod volume volume) ≤
      .ofReal ((2 * π) ^ 3 * ε ^ 2) := by
    simp only [lintegral_prod_symm' _ (hm'.enorm.pow_const 2), lintegral_enorm_hat_sq (hi _) (h₂ _)]
    --> ⊢ ∫⁻ (y : Space), ENNReal.ofReal ((2 * π) ^ 3) * ∫⁻ (x : Space), ‖δ y x‖ₑ ^ 2 ∂volume ≤ …
    rw [lintegral_const_mul' _ _ ENNReal.ofReal_ne_top, ENNReal.ofReal_mul (by positivity)]
    --> ⊢ ENNReal.ofReal ((2 * π) ^ 3) * ∫⁻ (a : Space), ∫⁻ (x : Space), ‖δ a x‖ₑ ^ 2 ∂volume ≤ ENNReal.ofReal ((2 * π) ^ 3) * ENNReal.ofReal (ε ^ 2)
    gcongr
  have hI : Integrable (fun p => ‖hat (δ p.2) p.1‖ ^ 2) (.prod volume volume) :=
    ⟨(hm'.norm.pow_const 2).aestronglyMeasurable, by
      --> ⊢ HasFiniteIntegral (fun p => ‖hat (δ p.2) p.1‖ ^ 2) (volume.prod volume)
      simpa only [HasFiniteIntegral, enorm_pow, enorm_norm] using hl.trans_lt ENNReal.ofReal_lt_top⟩
  refine ⟨hI.prod_right_ae.mono fun q => (memLp_two_iff_integrable_sq_norm
      (measurable_hat hm measurable_const).aestronglyMeasurable).2,
    _, hI.integral_prod_left, .rfl, ?_⟩
  --> ⊢ (∫ (q : Space) (y : Space), ‖hat (δ (q, y).2) (q, y).1‖ ^ 2) / (2 * π) ^ 3 ≤ ε ^ 2
  rwa [← integral_prod _ hI, div_le_iff₀' (by positivity),
    ← ENNReal.ofReal_le_ofReal_iff (by positivity),
    ← lintegral_enorm_sq_eq ((memLp_two_iff_integrable_sq_norm hm'.aestronglyMeasurable).2 hI)]

/-- The norm of `4π / q²` that is dual to the weight `max (4π / q²) 4π`. -/
theorem waveIntegralLe_coulombHat_sq_div :
    WaveIntegralLe (fun q => coulombHat q ^ 2 / max (coulombHat q) (4 * π)) (4 / π) := by
  refine ((WaveIntegralLe.of_integral (integral_coulombHat_near one_pos) (by positivity)).add
    ((WaveIntegralLe.of_integral (integral_coulombHat_far one_pos) (by positivity)).const_mul
      (b := (4 * π)⁻¹) (by positivity))).mono
    (fun q => ?_) (le_of_eq (by field_simp; /-> ⊢ 4 * (1 + 1) = 2 ^ 3 -/ norm_num))
  --> q : Space
  --> ⊢ … ≤ (if ‖q‖ ≤ 1 then coulombHat q else 0) + (4 * π)⁻¹ * if ‖q‖ ≤ 1 then 0 else coulombHat q ^ 2
  split_ifs
  --> h✝ : ‖q‖ ≤ 1  ⊢ coulombHat q ^ 2 / max (coulombHat q) (4 * π) ≤ coulombHat q + (4 * π)⁻¹ * 0
  · rw [mul_zero, add_zero, div_le_iff₀ (by positivity), sq]
    --> ⊢ coulombHat q * coulombHat q ≤ coulombHat q * max (coulombHat q) (4 * π)
    exact mul_le_mul_of_nonneg_left (le_max_left _ _) (coulombHat_nonneg q)
  --> h✝ : ¬‖q‖ ≤ 1  ⊢ coulombHat q ^ 2 / max (coulombHat q) (4 * π) ≤ 0 + (4 * π)⁻¹ * coulombHat q ^ 2
  · rw [zero_add, inv_mul_eq_div]
    --> ⊢ coulombHat q ^ 2 / max (coulombHat q) (4 * π) ≤ coulombHat q ^ 2 / (4 * π)
    exact div_le_div_of_nonneg_left (sq_nonneg _) (by positivity) (le_max_right _ _)

/-- With one Gaussian for each of `n` octaves, we exceed the Coulomb interaction down to
`‖q‖ = 2⁻ⁿ`. -/
theorem max_coulombHat_le (q : Space) (n : ℕ) :
    max (coulombHat q) (4 * π) ≤
      4 * π * (1 + ∑ i ∈ .range n, 4 * exp 1 * 4 ^ i * gaussian (4 ^ i) q) +
        if ‖q‖ ≤ (1 / 2) ^ n then coulombHat q else 0 := by
  have hv := coulombHat_nonneg q
  --> hv : 0 ≤ coulombHat q
  have hπ : 0 ≤ 4 * π := by positivity
  induction n with
  | zero =>
    --> ⊢ max (coulombHat q) (4 * π) ≤ 4 * π * (1 + ∑ i ∈ Finset.range 0, …) + if ‖q‖ ≤ (1 / 2) ^ 0 then coulombHat q else 0
    rw [Finset.sum_range_zero, add_zero, mul_one, pow_zero]
    --> ⊢ max (coulombHat q) (4 * π) ≤ 4 * π + if ‖q‖ ≤ 1 then coulombHat q else 0
    split_ifs with h
    --> h : ‖q‖ ≤ 1  ⊢ max (coulombHat q) (4 * π) ≤ 4 * π + coulombHat q
    · exact max_le (by linarith) (by linarith)
    --> h : ¬‖q‖ ≤ 1  ⊢ max (coulombHat q) (4 * π) ≤ 4 * π + 0
    · exact (max_le (div_le_self hπ (one_le_pow₀ (not_le.1 h).le)) le_rfl).trans (add_zero _).ge
  | succ n ih =>
    --> ih : max (coulombHat q) (4 * π) ≤ 4 * π * (1 + ∑ i ∈ Finset.range n, 4 * rexp 1 * 4 ^ i * gaussian (4 ^ i) q) + if ‖q‖ ≤ (1 / 2) ^ n then coulombHat q else 0
    --> ⊢ max (coulombHat q) (4 * π) ≤ 4 * π * (1 + ∑ i ∈ Finset.range (n + 1), …) + if ‖q‖ ≤ (1 / 2) ^ (n + 1) then coulombHat q else 0
    rw [Finset.sum_range_succ]
    --> ⊢ max (coulombHat q) (4 * π) ≤ 4 * π * (1 + (∑ x ∈ Finset.range n, 4 * rexp 1 * 4 ^ x * gaussian (4 ^ x) q + 4 * rexp 1 * 4 ^ n * gaussian (4 ^ n) q)) + …
    have : 0 ≤ 4 * π * (4 * exp 1 * 4 ^ n * gaussian (4 ^ n) q) := by unfold gaussian; /-> ⊢ 0 ≤ 4 * π * (4 * rexp 1 * 4 ^ n * rexp (-4 ^ n * ‖q‖ ^ 2)) -/ positivity
    split_ifs at ih ⊢ with h₁ h₂ h₂ <;> try linarith
    --> h₁ : ¬‖q‖ ≤ (1 / 2) ^ (n + 1);  h₂ : ‖q‖ ≤ (1 / 2) ^ n
    --> ih : max (coulombHat q) (4 * π) ≤ … + coulombHat q  ⊢ max (coulombHat q) (4 * π) ≤ … + 0
    have hs (n : ℕ) : ((1 / 2 : ℝ) ^ n) ^ 2 = 1 / 4 ^ n := by
      rw [pow_right_comm, ← one_div_pow]; /-> ⊢ ((1 / 2) ^ 2) ^ n = (1 / 4) ^ n -/ norm_num
    have b₁ := pow_le_pow_left₀ (norm_nonneg q) ‹‖q‖ ≤ _› 2
    --> b₁ : ‖q‖ ^ 2 ≤ ((1 / 2) ^ n) ^ 2
    have b₂ := div_le_div_of_nonneg_left hπ (by positivity)
      (pow_le_pow_left₀ (by positivity) (not_le.1 ‹¬‖q‖ ≤ (1 / 2) ^ (n + 1)›).le 2)
    --> b₂ : 4 * π / ‖q‖ ^ 2 ≤ 4 * π / ((1 / 2) ^ (n + 1)) ^ 2
    rw [hs, le_div_iff₀ (by positivity)] at b₁
    --> b₁ : ‖q‖ ^ 2 * 4 ^ n ≤ 1
    rw [hs, div_div_eq_mul_div, ← coulombHat] at b₂
    --> b₂ : coulombHat q ≤ 4 * π * 4 ^ (n + 1) / 1
    have b₃ : 1 ≤ exp 1 * gaussian (4 ^ n) q := by
      rw [gaussian, ← exp_add]; /-> ⊢ 1 ≤ rexp (1 + -4 ^ n * ‖q‖ ^ 2) -/ exact one_le_exp (by linarith)
    linear_combination ih + b₂ + 16 * π * 4 ^ n * b₃

section Hilbert

variable {H : Type} [NormedAddCommGroup H] [InnerProductSpace ℂ H] {v L m : ℝ} {c : H}

/-! ### One wave vector -/

/-- A quadratic form between `0` and `L` lies above its tangent. -/
theorem quadratic_sub_le (hv : 0 ≤ v) (hL : v * ‖c‖ ^ 2 ≤ L) (t δ : H) :
    L * ‖t‖ ^ 2 - v * ‖⟪c, t⟫‖ ^ 2 - 2 * (L * ‖t‖ * ‖δ‖) ≤
      L * ‖t + δ‖ ^ 2 - v * ‖⟪c, t + δ⟫‖ ^ 2 := by
  have hL₀ : 0 ≤ L := le_trans (by positivity) hL
  have hw : ‖(v : ℂ) • ⟪c, t⟫ • c - (L : ℂ) • t‖ ≤ L * ‖t‖ :=
    le_of_sq_le_sq (by
      --> ⊢ ‖↑v • ⟪c, t⟫ • c - ↑L • t‖ ^ 2 ≤ (L * ‖t‖) ^ 2
      rw [norm_sub_sq (𝕜 := ℂ), inner_smul_right]
      --> ⊢ ‖↑v • ⟪c, t⟫ • c‖ ^ 2 - 2 * RCLike.re (↑L * ⟪↑v • ⟪c, t⟫ • c, t⟫) + ‖↑L • t‖ ^ 2 ≤ (L * ‖t‖) ^ 2
      simp only [inner_smul_left, Complex.conj_mul', Complex.conj_ofReal, RCLike.re_to_complex,
        Complex.re_ofReal_mul, ← Complex.ofReal_pow, Complex.ofReal_re, norm_smul,
        Complex.norm_of_nonneg hv, Complex.norm_of_nonneg hL₀]
      --> ⊢ (v * (‖⟪c, t⟫‖ * ‖c‖)) ^ 2 - 2 * (L * (v * ‖⟪c, t⟫‖ ^ 2)) + (L * ‖t‖) ^ 2 ≤ (L * ‖t‖) ^ 2
      linear_combination v * ‖⟪c, t⟫‖ ^ 2 * (hL + hL₀)) (by positivity)
  have h := (re_inner_le_norm (𝕜 := ℂ) _ δ).trans (mul_le_mul_of_nonneg_right hw (norm_nonneg _))
  --> h : RCLike.re ⟪↑v • ⟪c, t⟫ • c - ↑L • t, δ⟫ ≤ L * ‖t‖ * ‖δ‖
  simp only [inner_sub_left, inner_smul_left, Complex.conj_ofReal, RCLike.re_to_complex,
    Complex.sub_re, Complex.re_ofReal_mul] at h
  --> h : v * ((starRingEnd ℂ) ⟪c, t⟫ * ⟪c, δ⟫).re - L * ⟪t, δ⟫.re ≤ L * ‖t‖ * ‖δ‖
  simp only [inner_add_right, norm_add_sq (𝕜 := ℂ), RCLike.inner_apply', RCLike.re_to_complex]
  --> ⊢ … ≤ L * (‖t‖ ^ 2 + 2 * ⟪t, δ⟫.re + ‖δ‖ ^ 2) - v * (‖⟪c, t⟫‖ ^ 2 + 2 * ((starRingEnd ℂ) ⟪c, t⟫ * ⟪c, δ⟫).re + ‖⟪c, δ⟫‖ ^ 2)
  linear_combination 2 * h + ‖δ‖ ^ 2 * hL +
    v * pow_le_pow_left₀ (norm_nonneg _) (norm_inner_le_norm (𝕜 := ℂ) c δ) 2

/-- How the energy of one wave changes with its three vectors. It is concave in the response `t`, so
an error `δ` in that costs only at first order. -/
theorem inner_energy_le (hv : 0 ≤ v) (hm : 0 ≤ m) (hL : v / 2 * ‖c‖ ^ 2 ≤ L) (c' g g' t δ : H) :
    v * ⟪c, t + δ⟫.re - m * (L * ‖t + δ‖ ^ 2 - v / 2 * ‖⟪c, t + δ⟫‖ ^ 2) - m * ⟪g, t + δ⟫.re ≤
      v * ⟪c', t⟫.re - m * (L * ‖t‖ ^ 2 - v / 2 * ‖⟪c', t⟫‖ ^ 2) - m * ⟪g', t⟫.re +
        (v * ‖c‖ + 2 * L * m * ‖t‖ + m * ‖g‖) * ‖δ‖ +
        (v * ‖c - c'‖ * (1 + m * ‖c‖ * ‖t‖) + m * ‖g - g'‖) * ‖t‖ := by
  have cs (x y : H) := abs_le.1 ((Complex.abs_re_le_norm _).trans (norm_inner_le_norm x y))
  --> cs : ∀ (x y : H), -(‖x‖ * ‖y‖) ≤ ⟪x, y⟫.re ∧ ⟪x, y⟫.re ≤ ‖x‖ * ‖y‖
  have h₁ := (cs (c - c') t).2
  --> h₁ : ⟪c - c', t⟫.re ≤ ‖c - c'‖ * ‖t‖
  have h₂ := (cs (g - g') t).1
  --> h₂ : -(‖g - g'‖ * ‖t‖) ≤ ⟪g - g', t⟫.re
  have h₃ := norm_inner_le_norm (𝕜 := ℂ) (c - c') t
  --> h₃ : ‖⟪c - c', t⟫‖ ≤ ‖c - c'‖ * ‖t‖
  have h₄ := quadratic_sub_le (by positivity) hL t δ
  --> h₄ : L * ‖t‖ ^ 2 - v / 2 * ‖⟪c, t⟫‖ ^ 2 - 2 * (L * ‖t‖ * ‖δ‖) ≤ L * ‖t + δ‖ ^ 2 - v / 2 * ‖⟪c, t + δ⟫‖ ^ 2
  simp only [inner_sub_left, inner_add_right, Complex.sub_re, Complex.add_re] at h₁ h₂ h₃ h₄ ⊢
  --> h₁ : ⟪c, t⟫.re - ⟪c', t⟫.re ≤ ‖c - c'‖ * ‖t‖;  h₂ : -(‖g - g'‖ * ‖t‖) ≤ ⟪g, t⟫.re - ⟪g', t⟫.re
  --> h₃ : ‖⟪c, t⟫ - ⟪c', t⟫‖ ≤ ‖c - c'‖ * ‖t‖
  --> h₄ : L * ‖t‖ ^ 2 - v / 2 * ‖⟪c, t⟫‖ ^ 2 - 2 * (L * ‖t‖ * ‖δ‖) ≤ L * ‖t + δ‖ ^ 2 - v / 2 * ‖⟪c, t⟫ + ⟪c, δ⟫‖ ^ 2
  --> ⊢ v * (⟪c, t⟫.re + ⟪c, δ⟫.re) - m * (L * ‖t + δ‖ ^ 2 - v / 2 * ‖⟪c, t⟫ + ⟪c, δ⟫‖ ^ 2) - m * (⟪g, t⟫.re + ⟪g, δ⟫.re) ≤ …
  linear_combination v * (h₁ + (cs c δ).2) + m * (h₂ + h₄ + (cs g δ).1) +
    m * v * (sq_nonneg (‖⟪c, t⟫‖ - ‖⟪c', t⟫‖) / 2 +
      mul_le_mul ((norm_sub_norm_le _ _).trans h₃) (norm_inner_le_norm (𝕜 := ℂ) c t) (norm_nonneg _)
        (by positivity))

end Hilbert

variable {f g V W F τ δ : Space → ℂ}

theorem inner_toLp (hf : MemLp f 2) (hg : MemLp g 2) :
    ⟪hf.toLp f, hg.toLp g⟫ = ∫ x, conj (f x) * g x :=
  integral_congr_ae ((hf.coeFn_toLp.and hg.coeFn_toLp).mono fun x h => by
    --> ⊢ (fun a => ⟪↑↑(MemLp.toLp f hf) a, ↑↑(MemLp.toLp g hg) a⟫) x = (fun x => (starRingEnd ℂ) (f x) * g x) x
    simp only [h, RCLike.inner_apply'])

theorem norm_toLp_eq (hf : MemLp f 2) : ‖hf.toLp f‖ = √(sqNorm f) := by
  simp only [norm_eq_sqrt_re_inner (𝕜 := ℂ) (hf.toLp f), inner_toLp, Complex.conj_mul',
    ← Complex.ofReal_pow, integral_complex_ofReal, RCLike.re_to_complex, Complex.ofReal_re, sqNorm]

theorem sqNorm_le_mul (hg : MemLp g 2) {a : ℝ} (h : ∀ k, ‖f k‖ ^ 2 ≤ a * ‖g k‖ ^ 2) :
    sqNorm f ≤ a * sqNorm g :=
  (integral_mono_of_nonneg (.of_forall fun _ => sq_nonneg _) (hg.norm.integrable_sq.const_mul a)
    (.of_forall h)).trans (integral_const_mul ..).le

/-- **The cost of replacing `V` by `W`, and `τ + δ` by `τ`.** The two induced symbols differ by at
most `D` in `L²`, and by at most `η` everywhere. The weight `w` shares the Coulomb factor between
the two norms of each product. -/
theorem waveEnergy_le (hV : IsSymbol V) (hW : IsSchwartz (W · - 1)) (hF : IsSchwartz F)
    (hτ : MemLp τ 2) (hδ : MemLp δ 2)
    {q : Space} {L m D η γ w : ℝ} (hm : 0 ≤ m) (hw : 3 ≤ w) (hvw : coulombHat q ≤ w ^ 2)
    (hL : coulombHat q / 2 * sqNorm (kernelOf (pairSymbol V q · - 1)) ≤ L)
    (hγ : w * √(sqNorm (kernelOf (pairSymbol V q · - 1))) ≤ γ)
    (hD : √((sqNorm fun k => pairSymbol V q k - pairSymbol W q k) / (2 * π) ^ 3) ≤ D)
    (hη : ∀ k, ‖pairSymbol V q k - pairSymbol W q k‖ ≤ η) :
    waveEnergy V L m q F (τ + δ) ≤
      waveEnergy W L m q F τ + √(sqNorm δ) *
          (γ * (coulombHat q / w) + 2 * L * (m * √(sqNorm τ)) + m * √(sqNorm (kernelOf F))) +
        w * √(sqNorm τ) * (D * (coulombHat q / w + γ * (m * √(sqNorm τ))) +
          η / 3 * (m * √(sqNorm (kernelOf F)))) := by
  -- Each symbol is a vector in `L²` over the dipoles, so `inner_energy_le` applies.
  obtain ⟨vec, hi, hn, hs⟩ : ∃ vec : ∀ {g}, IsSchwartz g → Lp ℂ 2 (volume : Measure Space),
      (∀ {g f} (hg : IsSchwartz g) (hf : MemLp f 2 volume),
        ⟪vec hg, hf.toLp f⟫ = multiplyAtZero g f) ∧
      (∀ {g} (hg : IsSchwartz g), ‖vec hg‖ = √(sqNorm (kernelOf g))) ∧
      ∀ {g f} (hg : IsSchwartz g) (hf : IsSchwartz f), vec hg - vec hf = vec (hg.sub hf) := by
    refine ⟨fun hg => ((isSchwartz_kernelOf hg).conjugate.memLp 2).toLp _, fun _ _ => ?_,
      fun _ => ?_, fun hg hf => ?_⟩
    --> x✝¹ : IsSchwartz g✝;  x✝ : MemLp f✝ 2 volume
    --> ⊢ ⟪(fun {g} hg => MemLp.toLp (fun x => (starRingEnd ℂ) (kernelOf g x)) ⋯) x✝¹, MemLp.toLp f✝ x✝⟫ = multiplyAtZero g✝ f✝
    · simp only [inner_toLp, Complex.conj_conj, multiplyAtZero]
    --> x✝ : IsSchwartz g✝
    --> ⊢ ‖(fun {g} hg => MemLp.toLp (fun x => (starRingEnd ℂ) (kernelOf g x)) ⋯) x✝‖ = √(sqNorm (kernelOf g✝))
    · simp only [norm_toLp_eq, sqNorm, Complex.norm_conj]
    --> hg : IsSchwartz g✝;  hf : IsSchwartz f✝
    --> ⊢ (fun {g} hg => MemLp.toLp (fun x => (starRingEnd ℂ) (kernelOf g x)) ⋯) hg - (fun {g} hg => MemLp.toLp (fun x => (starRingEnd ℂ) (kernelOf g x)) ⋯) hf = (fun {g} hg => MemLp.toLp (fun x => (starRingEnd ℂ) (kernelOf g x)) ⋯) ⋯
    · simp only [← MemLp.toLp_sub, kernelOf, hat_sub hg.integrable hf.integrable, mul_sub, map_sub,
        Pi.sub_def]
  have hc := isSchwartz_pairSymbol hV.1 q
  --> hc : IsSchwartz fun x => pairSymbol V q x - 1
  have hc' := isSchwartz_pairSymbol hW q
  --> hc' : IsSchwartz fun x => pairSymbol W q x - 1
  have hg := isSchwartz_mul_symbol hF hc
  --> hg : IsSchwartz fun k => F k * pairSymbol V q k
  have hg' := isSchwartz_mul_symbol hF hc'
  --> hg' : IsSchwartz fun k => F k * pairSymbol W q k
  have hv := coulombHat_nonneg q
  --> hv : 0 ≤ coulombHat q
  have hη₀ := (norm_nonneg _).trans (hη 0)
  --> hη₀ : 0 ≤ η
  have h := inner_energy_le (c := vec hc) (L := L) hv hm (by rwa [hn, sq_sqrt (sqNorm_nonneg _)])
    (vec hc') (vec hg) (vec hg') (hτ.toLp τ) (hδ.toLp δ)
  -- Plancherel's theorem gives the norms of those vectors from the symbols.
  have h₁ : ‖vec hc - vec hc'‖ ≤ D := by
    rw [hs, hn, sqNorm_kernelOf (hc.sub hc')]; /-> ⊢ √((sqNorm fun x => pairSymbol V q x - 1 - (pairSymbol W q x - 1)) / (2 * π) ^ 3) ≤ D -/ simpa only [sub_sub_sub_cancel_right]
  have h₂ : ‖vec hg‖ = √(sqNorm (kernelOf F)) := by
    rw [hn, sqNorm_kernelOf hg, sqNorm_kernelOf hF]
    --> ⊢ √((sqNorm fun k => F k * pairSymbol V q k) / (2 * π) ^ 3) = √(sqNorm F / (2 * π) ^ 3)
    simp only [sqNorm, pairSymbol, norm_mul, Complex.norm_conj, hV.norm_eq, mul_one]
  have h₃ : ‖vec hg - vec hg'‖ ≤ η * √(sqNorm (kernelOf F)) := by
    rw [hs, hn, sqNorm_kernelOf (hg.sub hg'), sqNorm_kernelOf hF, ← sqrt_sq hη₀,
      ← sqrt_mul (sq_nonneg _), ← mul_div_assoc]
    --> ⊢ √((sqNorm fun x => F x * pairSymbol V q x - F x * pairSymbol W q x) / (2 * π) ^ 3) ≤ √(η ^ 2 * sqNorm F / (2 * π) ^ 3)
    refine sqrt_le_sqrt
      (div_le_div_of_nonneg_right (sqNorm_le_mul (hF.memLp 2) fun k => ?_) (by positivity))
    --> k : Space  ⊢ ‖F k * pairSymbol V q k - F k * pairSymbol W q k‖ ^ 2 ≤ η ^ 2 * ‖F k‖ ^ 2
    rw [← mul_sub, ← mul_pow, mul_comm]
    --> ⊢ ‖(pairSymbol V q k - pairSymbol W q k) * F k‖ ^ 2 ≤ (η * ‖F k‖) ^ 2
    exact pow_le_pow_left₀ (norm_nonneg _) (norm_mul_le_of_le (hη k) le_rfl) 2
  -- Share the Coulomb factor between the two sides of each product, by the weight `w`.
  simp only [← MemLp.toLp_add, hi, norm_toLp_eq, sq_sqrt (sqNorm_nonneg _), h₂] at h
  rw [← hn hc] at hγ
  --> hγ : w * ‖vec hc‖ ≤ γ
  have hD₀ := (norm_nonneg _).trans h₁
  --> hD₀ : 0 ≤ D
  have hp := div_mul_cancel₀ (coulombHat q) (b := w) (by positivity)
  --> hp : coulombHat q / w * w = coulombHat q
  unfold waveEnergy
  linear_combination h + coulombHat q * (1 + m * ‖vec hc‖ * √(sqNorm τ)) * √(sqNorm τ) * h₁ +
    m * √(sqNorm τ) * (h₃ + η / 3 * √(sqNorm (kernelOf F)) * hw) +
    √(sqNorm δ) * (coulombHat q / w) * hγ + D * m * √(sqNorm τ) ^ 2 * (‖vec hc‖ * hvw + w * hγ) -
    (√(sqNorm δ) * ‖vec hc‖ + D * √(sqNorm τ)) * hp

end Jellium.OneSided

end Jellium.Upper.OneSided.Errors

section Jellium.Upper.OneSided.Unimodular

/-!
# The multiplier `W / |W|`

A multiplier must have the modulus 1 exactly, but we can integrate only a polynomial `W` in the
Gaussian `x = exp (-β k ^ 2)`. So we choose one whose modulus is nearly 1, and divide by that
modulus.

This file reads `Polynomial.py`. The quotient is admissible (`isSymbol`) and close to `W`
(`distance_le`). Its effect on a long wave is of order `q`, which cancels Coulomb's pole
(`le_flat`).
-/

open MeasureTheory Filter Topology Real Numerics Jellium.Math Jellium.Kick
open Finset (range sum_congr)
open scoped Shortcuts ComplexConjugate ComplexInnerProductSpace ContDiff

namespace Jellium.OneSided

/-- The polynomial `W`. -/
noncomputable def polySymbol (k : Space) : ℂ :=
  ∑ j ∈ range (up_degree + 1), Complex.mk (up_poly_re j) (up_poly_im j) * gaussian (j * up_beta) k

/-- The symbol `W / |W|`. -/
noncomputable def unitSymbol (k : Space) : ℂ := polySymbol k / ‖polySymbol k‖

theorem polySymbol_sub_one (k : Space) :
    polySymbol k - 1 =
      ∑ j ∈ range up_degree, Complex.mk (up_poly_re (j + 1)) (up_poly_im (j + 1)) *
        gaussian ((j + 1 : ℕ) * up_beta) k := by
  rw [polySymbol, Finset.sum_range_succ', sub_eq_iff_eq_add, Nat.cast_zero, zero_mul, gaussian_zero,
    Complex.ofReal_one, mul_one]
  --> ⊢ ∑ k_1 ∈ range up_degree, { re := up_poly_re (k_1 + 1), im := up_poly_im (k_1 + 1) } * ↑(gaussian (↑(k_1 + 1) * up_beta) k) + { re := up_poly_re 0, im := up_poly_im 0 } = … + 1
  rfl

theorem up_outer_eq (j l : ℕ) (x y : ℝ) :
    Complex.mk (up_poly_re j) (up_poly_im j) * x *
        conj (Complex.mk (up_poly_re l) (up_poly_im l) * y) =
      Complex.mk (up_outer_re j l) (up_outer_im j l) * (x * y : ℝ) := by
  rw [map_mul, Complex.conj_ofReal, mul_mul_mul_comm, Complex.ofReal_mul]
  --> ⊢ … * (starRingEnd ℂ) … * (↑x * ↑y) = … * (↑x * ↑y)
  exact congrArg (· * _) (by simp [Complex.ext_iff, up_outer_re, up_outer_im, neg_add_eq_sub])

theorem polySymbol_mul_conj (k p : Space) :
    polySymbol k * conj (polySymbol p) = ∑ j ∈ range (up_degree + 1), ∑ l ∈ range (up_degree + 1),
      Complex.mk (up_outer_re j l) (up_outer_im j l) *
        (gaussian (j * up_beta) k * gaussian (l * up_beta) p : ℝ) := by
  simp only [polySymbol, map_sum, Finset.sum_mul_sum, up_outer_eq]

/-- The numerics bound the polynomial `(|W|² - 1) / x` on each of many short intervals. -/
theorem abs_le_up_defect_below {x : ℝ} (h₀ : 0 ≤ x) (i : ℕ) (h : x < i / 2048) :
    |∑ n ∈ range (2 * up_degree), up_modulus (n + 1) * x ^ n| ≤ up_defect_below i := by
  induction i with
  --> h : x < ↑0 / 2048  ⊢ |∑ n ∈ range (2 * up_degree), up_modulus (n + 1) * x ^ n| ≤ up_defect_below 0
  | zero => simp [h₀.not_gt] at h
  | succ i ih =>
    --> ih : x < ↑i / 2048 → |∑ n ∈ range (2 * up_degree), up_modulus (n + 1) * x ^ n| ≤ up_defect_below i
    --> h : x < ↑(i + 1) / 2048
    --> ⊢ |∑ n ∈ range (2 * up_degree), up_modulus (n + 1) * x ^ n| ≤ up_defect_below (i + 1)
    rw [up_defect_below, ite_eq_right i.succ_ne_zero, Nat.add_sub_cancel, le_max_iff]
    --> ⊢ … ≤ up_defect_below i ∨ |∑ n ∈ range (2 * up_degree), up_modulus (n + 1) * x ^ n| ≤ ∑ r ∈ range (2 * up_degree), |∑ n ∈ range (2 * up_degree), up_modulus (n + 1) * ((↑i / 2048) ^ (n - r) * ↑(n.choose r))| * (1 / 2048) ^ r
    refine (lt_or_ge x (i / 2048)).imp ih fun hx => ?_
    --> hx : ↑i / 2048 ≤ x
    --> ⊢ |∑ n ∈ range (2 * up_degree), up_modulus (n + 1) * x ^ n| ≤ ∑ r ∈ range (2 * up_degree), |∑ n ∈ range (2 * up_degree), up_modulus (n + 1) * ((↑i / 2048) ^ (n - r) * ↑(n.choose r))| * (1 / 2048) ^ r
    have hT (n) (hn : n ∈ range (2 * up_degree)) : up_modulus (n + 1) * x ^ n =
        ∑ r ∈ range (2 * up_degree),
          up_modulus (n + 1) * ((i / 2048) ^ (n - r) * n.choose r) * (x - i / 2048) ^ r := by
      conv_lhs => rw [← sub_add_cancel x (i / 2048), add_pow, Finset.mul_sum]
      --> ⊢ ∑ i_1 ∈ range (n + 1), up_modulus (n + 1) * ((x - ↑i / 2048) ^ i_1 * (↑i / 2048) ^ (n - i_1) * ↑(n.choose i_1)) = …
      exact Finset.sum_subset_zero_on_sdiff (Finset.range_mono (Finset.mem_range.1 hn))
        (fun r hr => by simp [Nat.choose_eq_zero_of_lt (n := n) (k := r)
          (by simpa using (Finset.mem_sdiff.1 hr).2)]) fun _ _ => by ring
    rw [sum_congr rfl hT, Finset.sum_comm]
    --> ⊢ |∑ y ∈ range (2 * up_degree), ∑ x_1 ∈ range (2 * up_degree), up_modulus (x_1 + 1) * ((↑i / 2048) ^ (x_1 - y) * ↑(x_1.choose y)) * (x - ↑i / 2048) ^ y| ≤ …
    refine (Finset.abs_sum_le_sum_abs _ _).trans (Finset.sum_le_sum fun r _ => ?_)
    --> r : ℕ;  x✝ : r ∈ range (2 * up_degree)
    --> ⊢ |∑ x_1 ∈ range (2 * up_degree), up_modulus (x_1 + 1) * ((↑i / 2048) ^ (x_1 - r) * ↑(x_1.choose r)) * (x - ↑i / 2048) ^ r| ≤ …
    rw [← Finset.sum_mul, abs_mul, abs_pow, abs_of_nonneg (sub_nonneg.2 hx)]
    --> ⊢ |∑ i_1 ∈ range (2 * up_degree), up_modulus (i_1 + 1) * ((↑i / 2048) ^ (i_1 - r) * ↑(i_1.choose r))| * (x - ↑i / 2048) ^ r ≤ …
    exact mul_le_mul_of_nonneg_left
      (pow_le_pow_left₀ (sub_nonneg.2 hx) (by push_cast at h; linarith) r) (abs_nonneg _)

theorem up_defect_nonneg : 0 ≤ up_defect :=
  (abs_nonneg _).trans (abs_le_up_defect_below le_rfl 2049 (by norm_num))

/-- Temperate growth survives composition with a function that is smooth on a compact range. -/
theorem temperate_comp_of_mem_Icc {f : Space → ℝ} {a b : ℝ} (hf : f.HasTemperateGrowth)
    (hab : a < b) (h : ∀ x, f x ∈ Set.Icc a b) (g : ℝ → ℝ) (hg : ∀ x ≥ a, ContDiffAt ℝ ∞ g x) :
    (fun x => (g (f x) : ℂ)).HasTemperateGrowth := by
  have hu := uniqueDiffOn_Icc hab
  --> hu : UniqueDiffOn ℝ (Set.Icc a b)
  replace hg : ContDiffOn ℝ ∞ g (.Icc a b) := fun x hx => (hg x hx.1).contDiffWithinAt
  choose C hC using fun n : ℕ => isCompact_Icc.exists_bound_of_continuousOn
    (hg.continuousOn_iteratedFDerivWithin (m := n) (mod_cast le_top) hu)
  --> C : ℕ → ℝ;  hC : ∀ (n : ℕ), ∀ x ∈ Set.Icc a b, ‖iteratedFDerivWithin ℝ n g (Set.Icc a b) x‖ ≤ C n
  refine Complex.ofRealCLM.hasTemperateGrowth.comp (.comp' (Set.range_subset_iff.2 h) hu hg
    (fun N => ⟨0, |partialSups C N|, abs_nonneg _, fun n hn x hx => ?_⟩) hf)
  --> N n : ℕ;  hn : n ≤ N;  x : ℝ;  hx : x ∈ Set.Icc a b
  --> ⊢ ‖iteratedFDerivWithin ℝ n g (Set.Icc a b) x‖ ≤ |(partialSups C) N| * (1 + ‖x‖) ^ 0
  simpa using (hC n x hx).trans ((le_partialSups_of_le C hn).trans (le_abs_self _))

/-- If `G t / t` increases when `t` is quartered, it is at most its limit. -/
theorem le_deriv_mul_of_quarter {G : ℝ → ℝ} {D t : ℝ} (hG : HasDerivAt G D 0) (h₀ : G 0 = 0)
    (h : ∀ t ≥ 0, G (4 * t) ≤ 4 * G t) (ht : 0 ≤ t) : G t ≤ t * D := by
  have hl := hG.hasFDerivAt.lim t (c := fun n : ℕ => (4 : ℝ) ^ n)
    (tendsto_norm_atTop_atTop.comp (tendsto_pow_atTop_atTop_of_one_lt (by norm_num)))
  --> hl : Tendsto (fun n => 4 ^ n • (G (0 + (4 ^ n)⁻¹ • t) - G 0)) atTop (𝓝 ((ContinuousLinearMap.toSpanSingleton ℝ D) t))
  simp only [h₀, sub_zero, zero_add, smul_eq_mul] at hl
  --> hl : Tendsto (fun n => 4 ^ n * G ((4 ^ n)⁻¹ * t)) atTop (𝓝 ((ContinuousLinearMap.toSpanSingleton ℝ D) t))
  simpa using (monotone_nat_of_le_succ fun n => by
    --> n : ℕ  ⊢ 4 ^ n * G ((4 ^ n)⁻¹ * t) ≤ 4 ^ (n + 1) * G ((4 ^ (n + 1))⁻¹ * t)
    linear_combination (norm := (ring_nf; /-> ⊢ 0 ≤ 0 -/ rfl))
      4 ^ n * h ((4 ^ (n + 1))⁻¹ * t) (by positivity)).ge_of_tendsto hl 0

/-- The assertion of `Polynomial.py`. -/
structure PolynomialChecks : Prop where
  beta_pos : 0 < up_beta
  defect_lt : up_defect < 1

namespace PolynomialChecks

variable (h : PolynomialChecks) (q k : Space)
include h

theorem isSchwartz : IsSchwartz (polySymbol · - 1) := by
  simp only [polySymbol_sub_one]
  --> ⊢ IsSchwartz fun x => ∑ j ∈ range up_degree, { re := up_poly_re (j + 1), im := up_poly_im (j + 1) } * ↑(gaussian (↑(j + 1) * up_beta) x)
  exact .sum fun j _ => (isSchwartz_gaussian (mul_pos (by positivity) h.1)).const_mul _

/-- The modulus of `W` differs from 1 by at most a small Gaussian. -/
theorem defect_le : |‖polySymbol k‖ ^ 2 - 1| ≤ up_defect * gaussian up_beta k := by
  have hb (j : ℕ) : gaussian (j * up_beta) k = gaussian up_beta k ^ j := by
    rw [gaussian, gaussian, ← exp_nat_mul]; /-> ⊢ rexp (-(↑j * up_beta) * ‖k‖ ^ 2) = rexp (↑j * (-up_beta * ‖k‖ ^ 2)) -/ ring_nf
  have h₁ : ‖polySymbol k‖ ^ 2 =
      ∑ n ∈ range (2 * up_degree + 1), up_modulus n * gaussian up_beta k ^ n := by
    rw [← Complex.ofReal_re (_ ^ 2), Complex.ofReal_pow, ← Complex.mul_conj', polySymbol_mul_conj]
    --> ⊢ (∑ j ∈ range (up_degree + 1), ∑ l ∈ range (up_degree + 1), { re := up_outer_re j l, im := up_outer_im j l } * ↑(gaussian (↑j * up_beta) k * gaussian (↑l * up_beta) k)).re = …
    simp only [Complex.re_sum, Complex.re_mul_ofReal, up_modulus, Finset.sum_mul, ite_mul, zero_mul,
      hb, Finset.sum_comm (s := range (2 * up_degree + 1)), Finset.sum_ite_eq, pow_add]
    --> ⊢ ∑ x ∈ range (up_degree + 1), ∑ x_1 ∈ range (up_degree + 1), up_outer_re x x_1 * (gaussian up_beta k ^ x * gaussian up_beta k ^ x_1) = ∑ x ∈ range (up_degree + 1), ∑ x_1 ∈ range (up_degree + 1), if x + x_1 ∈ range (2 * up_degree + 1) then up_outer_re x x_1 * (gaussian up_beta k ^ x * gaussian up_beta k ^ x_1) else 0
    exact sum_congr rfl fun j hj => sum_congr rfl fun l hl =>
      (ite_eq_left (by simp only [Finset.mem_range] at *; omega)).symm
  have h₀ : up_modulus 0 = 1 := by simp [up_modulus, ite_and, up_outer_re, up_poly_re, up_poly_im]
  rw [h₁, Finset.sum_range_succ', h₀, pow_zero, mul_one, add_sub_cancel_right]
  --> ⊢ |∑ k_1 ∈ range (2 * up_degree), up_modulus (k_1 + 1) * gaussian up_beta k ^ (k_1 + 1)| ≤ up_defect * gaussian up_beta k
  simp only [pow_succ, ← mul_assoc, ← Finset.sum_mul, abs_mul, abs_of_pos (gaussian_pos _ _)]
  --> ⊢ |∑ i ∈ range (2 * up_degree), up_modulus (i + 1) * gaussian up_beta k ^ i| * gaussian up_beta k ≤ up_defect * gaussian up_beta k
  exact mul_le_mul_of_nonneg_right (abs_le_up_defect_below (gaussian_pos _ _).le 2049
    ((gaussian_le_one h.1.le k).trans_lt (by norm_num))) (gaussian_pos _ _).le

/-- A product of two moduli of `W` differs from 1 by at most a small Gaussian. -/
theorem abs_norm_mul_sub_le (p : Space) :
    |‖polySymbol k‖ * ‖polySymbol p‖ - 1| ≤
      up_defect * max (gaussian up_beta k) (gaussian up_beta p) := by
  wlog hp : ‖polySymbol k‖ ≤ ‖polySymbol p‖
  --> this : PolynomialChecks → ∀ (k p : Space), ‖polySymbol k‖ ≤ ‖polySymbol p‖ → |‖polySymbol k‖ * ‖polySymbol p‖ - 1| ≤ up_defect * max (gaussian up_beta k) (gaussian up_beta p)
  --> hp : ¬‖polySymbol k‖ ≤ ‖polySymbol p‖
  · rw [mul_comm, max_comm]; /-> ⊢ |‖polySymbol p‖ * ‖polySymbol k‖ - 1| ≤ up_defect * max (gaussian up_beta p) (gaussian up_beta k) -/ exact this h p k (not_le.1 hp).le
  --> hp : ‖polySymbol k‖ ≤ ‖polySymbol p‖
  rw [mul_max_of_nonneg _ _ up_defect_nonneg]
  --> ⊢ |‖polySymbol k‖ * ‖polySymbol p‖ - 1| ≤ max (up_defect * gaussian up_beta k) (up_defect * gaussian up_beta p)
  exact (abs_le_max_abs_abs (by linear_combination ‖polySymbol k‖ * hp)
    (by linear_combination ‖polySymbol p‖ * hp)).trans
    (max_le_max (h.defect_le k) (h.defect_le p))

theorem abs_norm_mul_sub_le' (p : Space) : |‖polySymbol k‖ * ‖polySymbol p‖ - 1| ≤ up_defect :=
  (h.abs_norm_mul_sub_le k p).trans (mul_le_of_le_one_right up_defect_nonneg
    (max_le (gaussian_le_one h.1.le k) (gaussian_le_one h.1.le p)))

theorem norm_ne_zero : ‖polySymbol k‖ ≠ 0 :=
  fun h₀ => by simpa [h₀, h.2.not_ge] using h.abs_norm_mul_sub_le' k k

theorem polySymbol_mul (p : Space) :
    polySymbol k * conj (polySymbol p) =
      (‖polySymbol k‖ * ‖polySymbol p‖ : ℝ) * (unitSymbol k * conj (unitSymbol p)) := by
  rw [unitSymbol, unitSymbol, map_div₀, Complex.conj_ofReal, div_mul_div_comm, ← Complex.ofReal_mul,
    mul_div_cancel₀ _
      (Complex.ofReal_ne_zero.2 (mul_ne_zero (h.norm_ne_zero k) (h.norm_ne_zero p)))]

/-- Dividing by the modulus gives an admissible multiplier. -/
theorem isSymbol : IsSymbol unitSymbol := by
  refine ⟨?_, by simp [unitSymbol, polySymbol, gaussian_neg], fun k => by
    --> k : Space  ⊢ ‖unitSymbol k‖ = 1
    rw [unitSymbol, norm_div, Complex.norm_real, norm_norm, div_self (h.norm_ne_zero k)]⟩
  --> ⊢ IsSchwartz fun x => unitSymbol x - 1
  have hW : polySymbol.HasTemperateGrowth := by
    simpa [Pi.add_def] using h.isSchwartz.temperate.add (.const 1)
  have ht := temperate_comp_of_mem_Icc (f := (‖polySymbol ·‖ ^ 2)) (a := 1 - up_defect) (b := 2)
    ((Function.hasTemperateGrowth_norm_sq ℂ).comp hW) (by linarith [up_defect_nonneg])
    fun k => by have := abs_le.1 (h.abs_norm_mul_sub_le' k k); /-> k : Space;  this : -up_defect ≤ ‖polySymbol k‖ * ‖polySymbol k‖ - 1 ∧ ‖polySymbol k‖ * ‖polySymbol k‖ - 1 ≤ up_defect  ⊢ ‖polySymbol k‖ ^ 2 ∈ Set.Icc (1 - up_defect) 2 -/ constructor <;> linarith [h.2]
  -- Write `W / |W| - 1` as `(W - 1 - (|W| ^ 2 - 1) / (1 + |W|)) / |W|`, in which `W - 1` and
  -- `|W| ^ 2 - 1` are Schwartz functions.
  --> ht : ∀ (g : ℝ → ℝ), (∀ x ≥ 1 - up_defect, ContDiffAt ℝ ∞ g x) → Function.HasTemperateGrowth fun x => ↑(g (‖polySymbol x‖ ^ 2))
  refine (((h.isSchwartz.sub ((isSchwartz_pairSymbol h.isSchwartz 0).temperate_mul
    (ht (fun x => (1 + √x)⁻¹) fun x hx => ?_))).temperate_mul
    (ht (fun x => (√x)⁻¹) fun x hx => ?_))).congr fun k => ?_
  --> x : ℝ;  hx : x ≥ 1 - up_defect  ⊢ ContDiffAt ℝ ∞ (fun x => (1 + √x)⁻¹) x
  iterate 2 have := (sub_pos.2 h.2).trans_le hx; fun_prop (disch := positivity)
  --> k : Space
  --> ⊢ ↑(√(‖polySymbol k‖ ^ 2))⁻¹ * (polySymbol k - 1 - ↑(1 + √(‖polySymbol k‖ ^ 2))⁻¹ * (pairSymbol polySymbol 0 k - 1)) = unitSymbol k - 1
  have := Complex.ofReal_ne_zero.2 (h.norm_ne_zero k)
  --> this : ↑‖polySymbol k‖ ≠ 0
  have : (1 + ‖polySymbol k‖ : ℂ) ≠ 0 := by norm_cast; /-> ⊢ ¬1 + ‖polySymbol k‖ = 0 -/ positivity
  push_cast [pairSymbol, smul_zero, neg_zero, add_zero, Complex.mul_conj', sqrt_sq (norm_nonneg _),
    unitSymbol]
  --> ⊢ (↑‖polySymbol k‖)⁻¹ * (polySymbol k - 1 - (1 + ↑‖polySymbol k‖)⁻¹ * (↑‖polySymbol k‖ ^ 2 - 1)) = polySymbol k / ↑‖polySymbol k‖ - 1
  field_simp
  --> ⊢ (polySymbol k - 1) * (1 + ↑‖polySymbol k‖) - (↑‖polySymbol k‖ ^ 2 - 1) = (1 + ↑‖polySymbol k‖) * (polySymbol k - ↑‖polySymbol k‖)
  ring

theorem norm_pairSymbol_sub :
    ‖pairSymbol unitSymbol q k - pairSymbol polySymbol q k‖ =
      |‖polySymbol (k + (2⁻¹ : ℝ) • q)‖ * ‖polySymbol (k + -((2⁻¹ : ℝ) • q))‖ - 1| := by
  rw [norm_sub_rev, pairSymbol, pairSymbol, h.polySymbol_mul, ← sub_one_mul]
  --> ⊢ ‖(↑(‖polySymbol (k + 2⁻¹ • q)‖ * ‖polySymbol (k + -(2⁻¹ • q))‖) - 1) * (unitSymbol (k + 2⁻¹ • q) * (starRingEnd ℂ) (unitSymbol (k + -(2⁻¹ • q))))‖ = …
  simp only [norm_mul, Complex.norm_conj, h.isSymbol.norm_eq, mul_one]
  --> ⊢ ‖↑(‖polySymbol (k + 2⁻¹ • q)‖ * ‖polySymbol (k + -(2⁻¹ • q))‖) - 1‖ = |‖polySymbol (k + 2⁻¹ • q)‖ * ‖polySymbol (k + -(2⁻¹ • q))‖ - 1|
  norm_cast

/-- The polynomial is nearly unimodular, so normalising it changes little. -/
theorem distance_le :
    √((sqNorm fun k => pairSymbol unitSymbol q k - pairSymbol polySymbol q k) / (2 * π) ^ 3) ≤
      up_distance := by
  have hi := (integrable_gaussian (add_pos h.1 h.1)).comp_add_right
  --> hi : ∀ (g : Space), Integrable (fun t => gaussian (up_beta + up_beta) (t + g)) volume
  refine sqrt_le_sqrt (div_le_div_of_nonneg_right
    ((integral_mono_of_nonneg (.of_forall fun _ => sq_nonneg _)
      (((hi ((2⁻¹ : ℝ) • q)).fun_add (hi (-((2⁻¹ : ℝ) • q)))).const_mul (up_defect ^ 2))
      (.of_forall fun k => ?_)).trans_eq ?_) (by positivity))
  --> k : Space
  --> ⊢ ‖(fun k => …) k‖ ^ 2 ≤ (fun x => up_defect ^ 2 * (gaussian (up_beta + up_beta) (x + 2⁻¹ • q) + gaussian (up_beta + up_beta) (x + -(2⁻¹ • q)))) k
  · simp only [h.norm_pairSymbol_sub, gaussian_add, ← sq]
    --> ⊢ |‖polySymbol (k + 2⁻¹ • q)‖ * ‖polySymbol (k + -(2⁻¹ • q))‖ - 1| ^ 2 ≤ up_defect ^ 2 * (gaussian up_beta (k + 2⁻¹ • q) ^ 2 + gaussian up_beta (k + -(2⁻¹ • q)) ^ 2)
    refine (pow_le_pow_left₀ (abs_nonneg _) (h.abs_norm_mul_sub_le _ _) 2).trans ?_
    --> ⊢ (up_defect * max (gaussian up_beta (k + 2⁻¹ • q)) (gaussian up_beta (k + -(2⁻¹ • q)))) ^ 2 ≤ …
    rw [mul_pow, max_def]
    --> ⊢ up_defect ^ 2 * (if gaussian up_beta (k + 2⁻¹ • q) ≤ gaussian up_beta (k + -(2⁻¹ • q)) then gaussian up_beta (k + -(2⁻¹ • q)) else gaussian up_beta (k + 2⁻¹ • q)) ^ 2 ≤ …
    exact mul_le_mul_of_nonneg_left (by split_ifs <;> simp [sq_nonneg]) (sq_nonneg _)
  --> ⊢ ∫ (a : Space), up_defect ^ 2 * (gaussian (up_beta + up_beta) (a + 2⁻¹ • q) + gaussian (up_beta + up_beta) (a + -(2⁻¹ • q))) = up_defect ^ 2 * (2 * up_mass (up_beta + up_beta))
  · rw [integral_const_mul, integral_add (hi _) (hi _), integral_add_right_eq_self,
      integral_add_right_eq_self, integral_gaussian_eq_mass (add_pos h.1 h.1), two_mul]
    --> ⊢ up_defect ^ 2 * (gaussianMass (up_beta + up_beta) + gaussianMass (up_beta + up_beta)) = up_defect ^ 2 * (up_mass (up_beta + up_beta) + up_mass (up_beta + up_beta))
    rfl

/-- The distance between two translates of `W`. -/
theorem sqNorm_translate_le (p : Space) :
    (sqNorm fun k => polySymbol (k + q) - polySymbol (k + p)) ≤
      min (‖q - p‖ ^ 2 * (2 * up_sobolev 1)) (4 * up_sobolev 0) := by
  let b (j : ℕ) : ℝ := (j + 1 : ℕ) * up_beta
  have hb (j) : 0 < b j := mul_pos (by positivity) h.1
  let φ (t : ℝ) := ∑ j ∈ range up_degree, ∑ l ∈ range up_degree,
    up_outer_re (j + 1) (l + 1) * (exp (-(b j * b l / (b j + b l)) * t) * up_mass (b j + b l))
  -- The inner product of two translates is a known function `φ` of their squared distance.
  obtain ⟨T, hT, hn⟩ : ∃ T : Space → Lp ℂ 2 (volume : Measure Space),
      (∀ q p, RCLike.re ⟪T q, T p⟫ = φ (‖q - p‖ ^ 2)) ∧
      (sqNorm fun k => polySymbol (k + q) - polySymbol (k + p)) = ‖T q - T p‖ ^ 2 := by
    refine ⟨fun p => ((h.isSchwartz.comp_add p).memLp 2).toLp _, fun q p => ?_, by
      --> ⊢ … = ‖(fun p => MemLp.toLp (fun x => polySymbol (x + p) - 1) ⋯) q - (fun p => MemLp.toLp (fun x => polySymbol (x + p) - 1) ⋯) p‖ ^ 2
      simp only [← MemLp.toLp_sub, norm_toLp_eq, sq_sqrt (sqNorm_nonneg _), Pi.sub_def,
        sub_sub_sub_cancel_right]⟩
    --> ⊢ RCLike.re ⟪(fun p => MemLp.toLp (fun x => polySymbol (x + p) - 1) ⋯) q, (fun p => MemLp.toLp (fun x => polySymbol (x + p) - 1) ⋯) p⟫ = φ (‖q - p‖ ^ 2)
    rw [inner_toLp, ← integral_sub_right_eq_self _ p]
    --> ⊢ RCLike.re (∫ (x : Space), (starRingEnd ℂ) (polySymbol (x - p + q) - 1) * (polySymbol (x - p + p) - 1) ∂volume) = φ (‖q - p‖ ^ 2)
    simp only [mul_comm (conj _), sub_add_cancel, sub_add_eq_add_sub _ p q, add_sub_assoc]
    --> ⊢ RCLike.re (∫ (x : Space), (polySymbol x - 1) * (starRingEnd ℂ) (polySymbol (x + (q - p)) - 1) ∂volume) = φ (‖q - p‖ ^ 2)
    simp only [polySymbol_sub_one, map_sum, Finset.sum_mul_sum, up_outer_eq, φ,
      ← Finset.sum_product']
    --> ⊢ RCLike.re (∫ (x : Space), ∑ x_1 ∈ range up_degree ×ˢ range up_degree, { re := up_outer_re (x_1.1 + 1) (x_1.2 + 1), im := up_outer_im (x_1.1 + 1) (x_1.2 + 1) } * ↑(gaussian (↑(x_1.1 + 1) * up_beta) x * gaussian (↑(x_1.2 + 1) * up_beta) (x + (q - p))) ∂volume) = ∑ x ∈ range up_degree ×ˢ range up_degree, up_outer_re (x.1 + 1) (x.2 + 1) * (rexp (-(b x.1 * b x.2 / (b x.1 + b x.2)) * ‖q - p‖ ^ 2) * up_mass (b x.1 + b x.2))
    rw [integral_finsetSum _ fun i _ => .const_mul (by
      --> i : ℕ × ℕ;  x✝ : i ∈ range up_degree ×ˢ range up_degree
      --> ⊢ Integrable (fun x => ↑(gaussian (↑(i.1 + 1) * up_beta) x * gaussian (↑(i.2 + 1) * up_beta) (x + (q - p)))) volume
      simp only [Complex.ofReal_mul]
      --> ⊢ Integrable (fun x => ↑(gaussian (↑(i.1 + 1) * up_beta) x) * ↑(gaussian (↑(i.2 + 1) * up_beta) (x + (q - p)))) volume
      exact ((isSchwartz_gaussian (hb _)).mul
        ((isSchwartz_gaussian (hb _)).comp_add _)).integrable) _, map_sum]
    --> ⊢ ∑ x ∈ range up_degree ×ˢ range up_degree, RCLike.re (∫ (a : Space), { re := up_outer_re (x.1 + 1) (x.2 + 1), im := up_outer_im (x.1 + 1) (x.2 + 1) } * ↑(gaussian (↑(x.1 + 1) * up_beta) a * gaussian (↑(x.2 + 1) * up_beta) (a + (q - p))) ∂volume) = …
    refine sum_congr rfl fun i _ => ?_
    --> i : ℕ × ℕ;  x✝ : i ∈ range up_degree ×ˢ range up_degree
    --> ⊢ RCLike.re (∫ (a : Space), { re := up_outer_re (i.1 + 1) (i.2 + 1), im := up_outer_im (i.1 + 1) (i.2 + 1) } * ↑(gaussian (↑(i.1 + 1) * up_beta) a * gaussian (↑(i.2 + 1) * up_beta) (a + (q - p))) ∂volume) = up_outer_re (i.1 + 1) (i.2 + 1) * (rexp (-(b i.1 * b i.2 / (b i.1 + b i.2)) * ‖q - p‖ ^ 2) * up_mass (b i.1 + b i.2))
    rw [integral_const_mul, integral_complex_ofReal,
      integral_gaussian_mul_gaussian (add_pos (hb _) (hb _))]
    --> ⊢ RCLike.re (… * ↑(gaussian (b i.1 * b i.2 / (b i.1 + b i.2)) (q - p) * gaussianMass (b i.1 + b i.2))) = …
    exact Complex.re_mul_ofReal _ _
  have h₀ (q) : ‖T q‖ ^ 2 = φ 0 := by
    rw [← inner_self_eq_norm_sq (𝕜 := ℂ), hT, sub_self, norm_zero, zero_pow two_ne_zero]
  have hd (q p) : ‖T q - T p‖ ^ 2 = 2 * (φ 0 - φ (‖q - p‖ ^ 2)) := by
    rw [norm_sub_sq (𝕜 := ℂ), h₀, h₀, hT]; /-> ⊢ φ 0 - 2 * φ (‖q - p‖ ^ 2) + φ 0 = 2 * (φ 0 - φ (‖q - p‖ ^ 2)) -/ ring
  have tri (x y : Lp ℂ 2 (volume : Measure Space)) :=
    (pow_le_pow_left₀ (norm_nonneg _) (norm_sub_le x y) 2).trans add_sq_le
  -- By the triangle inequality, the distance per unit shift is largest for small shifts.
  --> tri : ∀ (x y : ↥(Lp ℂ 2 volume)), ‖x - y‖ ^ 2 ≤ 2 * (‖x‖ ^ 2 + ‖y‖ ^ 2)
  refine hn.trans_le (le_min
    ((hd q p).trans_le (le_deriv_mul_of_quarter (G := fun t => 2 * (φ 0 - φ t))
      (.const_mul 2 ?_) (by ring) (fun t ht => ?_) (sq_nonneg _))) ((tri _ _).trans_eq ?_))
  --> ⊢ HasDerivAt (fun t => φ 0 - φ t) (up_sobolev 1) 0
  · refine ((HasDerivAt.fun_sum fun j _ => .fun_sum fun l _ =>
      ((hasDerivAt_const_mul _).exp.mul_const _).const_mul _).const_sub _).congr_deriv ?_
    --> ⊢ -∑ i ∈ range up_degree, ∑ i_1 ∈ range up_degree, up_outer_re (i + 1) (i_1 + 1) * (rexp (-(b i * b i_1 / (b i + b i_1)) * 0) * -(b i * b i_1 / (b i + b i_1)) * up_mass (b i + b i_1)) = up_sobolev 1
    simp [up_sobolev, up_sobolev_term, b]
  --> t : ℝ;  ht : t ≥ 0  ⊢ 2 * (φ 0 - φ (4 * t)) ≤ 4 * (2 * (φ 0 - φ t))
  · obtain ⟨x, hx⟩ := exists_norm_eq Space (sqrt_nonneg t)
    --> x : Space;  hx : ‖x‖ = √t
    have := tri (T x - T 0) (T (-x) - T 0)
    --> this : ‖T x - T 0 - (T (-x) - T 0)‖ ^ 2 ≤ 2 * (‖T x - T 0‖ ^ 2 + ‖T (-x) - T 0‖ ^ 2)
    simp only [sub_sub_sub_cancel_right, hd, sub_zero, norm_neg, sub_neg_eq_add, ← two_smul ℝ x,
      norm_smul, mul_pow, hx, sq_sqrt ht] at this
    --> this : 2 * (φ 0 - φ (‖2‖ ^ 2 * t)) ≤ 2 * (2 * (φ 0 - φ t) + 2 * (φ 0 - φ t))
    norm_num at this
    --> this : φ 0 ≤ 2 * (φ 0 - φ t) + 2 * (φ 0 - φ t) + φ (4 * t)
    linarith
  --> ⊢ 2 * (‖T q‖ ^ 2 + ‖T p‖ ^ 2) = 4 * up_sobolev 0
  · rw [h₀, h₀, show φ 0 = up_sobolev 0 by simp [φ, up_sobolev, up_sobolev_term, b]]; /-> ⊢ 2 * (up_sobolev 0 + up_sobolev 0) = 4 * up_sobolev 0 -/ ring

/-- The effect on a density wave is bounded, and is of order `q` for long waves. -/
theorem sqNorm_pairSymbol_le :
    2 * π * sqNorm (kernelOf (pairSymbol unitSymbol q · - 1)) ≤ ‖q‖ ^ 2 * up_flat ∧
    2 * π * sqNorm (kernelOf (pairSymbol unitSymbol q · - 1)) ≤ up_cap := by
  have hη := sub_pos.2 h.2
  -- Dividing two numbers of nearly unit modulus by their moduli can barely increase their distance.
  --> hη : 0 < 1 - up_defect
  have key (k p) : ‖unitSymbol k * conj (unitSymbol p) - 1‖ ^ 2 ≤
      (1 - up_defect)⁻¹ * ‖polySymbol k - 1 - (polySymbol p - 1)‖ ^ 2 := by
    rw [le_inv_mul_iff₀ hη, sub_sub_sub_cancel_right]
    --> ⊢ (1 - up_defect) * ‖unitSymbol k * (starRingEnd ℂ) (unitSymbol p) - 1‖ ^ 2 ≤ ‖polySymbol k - polySymbol p‖ ^ 2
    refine (mul_le_mul_of_nonneg_right (sub_le_of_abs_sub_le_left (h.abs_norm_mul_sub_le' k p))
      (sq_nonneg _)).trans ?_
    --> ⊢ ‖polySymbol k‖ * ‖polySymbol p‖ * … ≤ ‖polySymbol k - polySymbol p‖ ^ 2
    simp only [Complex.sq_norm, Complex.normSq_sub, h.polySymbol_mul, Complex.re_ofReal_mul,
      map_one]
    --> ⊢ ‖polySymbol k‖ * ‖polySymbol p‖ * (Complex.normSq (unitSymbol k * (starRingEnd ℂ) (unitSymbol p)) + 1 - 2 * (… * 1).re) ≤ Complex.normSq (polySymbol k) + Complex.normSq (polySymbol p) - 2 * (‖polySymbol k‖ * ‖polySymbol p‖ * (unitSymbol k * (starRingEnd ℂ) (unitSymbol p)).re)
    simp only [← Complex.sq_norm, norm_mul, Complex.norm_conj, h.isSymbol.norm_eq, mul_one]
    --> ⊢ ‖polySymbol k‖ * ‖polySymbol p‖ * (1 ^ 2 + 1 - 2 * …) ≤ ‖polySymbol k‖ ^ 2 + ‖polySymbol p‖ ^ 2 - 2 * (‖polySymbol k‖ * ‖polySymbol p‖ * (unitSymbol k * (starRingEnd ℂ) (unitSymbol p)).re)
    linear_combination sq_nonneg (‖polySymbol k‖ - ‖polySymbol p‖)
  have h₁ := sqNorm_le_mul (f := (pairSymbol unitSymbol q · - 1))
    (((h.isSchwartz.comp_add (Kick.centred q).1).sub
      (h.isSchwartz.comp_add (Kick.centred q).2)).memLp 2) fun k => key _ _
  --> h₁ : (sqNorm fun x => pairSymbol unitSymbol q x - 1) ≤ (1 - up_defect)⁻¹ * sqNorm fun x => polySymbol (x + (centred q).1) - 1 - (polySymbol (x + (centred q).2) - 1)
  have h₂ := h.sqNorm_translate_le (Kick.centred q).1 (Kick.centred q).2
  --> h₂ : (sqNorm fun k => polySymbol (k + (centred q).1) - polySymbol (k + (centred q).2)) ≤ min (‖(centred q).1 - (centred q).2‖ ^ 2 * (2 * up_sobolev 1)) (4 * up_sobolev 0)
  simp only [sub_sub_sub_cancel_right, centred_sub, le_min_iff] at h₁ h₂
  --> h₁ : … ≤ (1 - up_defect)⁻¹ * sqNorm fun x => polySymbol (x + (centred q).1) - polySymbol (x + (centred q).2)
  --> h₂ : … ≤ ‖q‖ ^ 2 * (2 * up_sobolev 1) ∧ (sqNorm fun k => polySymbol (k + (centred q).1) - polySymbol (k + (centred q).2)) ≤ 4 * up_sobolev 0
  rw [sqNorm_kernelOf (isSchwartz_pairSymbol h.isSymbol.1 q), up_flat, up_cap]
  --> ⊢ 2 * π * ((sqNorm …) / (2 * π) ^ 3) ≤ ‖q‖ ^ 2 * (2 * π * (2 * up_sobolev 1 / (1 - up_defect) / (2 * π) ^ 3)) ∧ 2 * π * ((sqNorm …) / (2 * π) ^ 3) ≤ 2 * π * (4 * up_sobolev 0 / (1 - up_defect) / (2 * π) ^ 3)
  exact ⟨by linear_combination 2 * π / (2 * π) ^ 3 * (h₁ + (1 - up_defect)⁻¹ * h₂.1),
    by linear_combination 2 * π / (2 * π) ^ 3 * (h₁ + (1 - up_defect)⁻¹ * h₂.2)⟩

theorem flat_nonneg : 0 ≤ up_flat := by
  simpa using
    (mul_nonneg two_pi_pos.le (sqNorm_nonneg _)).trans (h.sqNorm_pairSymbol_le (.single 0 1)).1

/-- **The Hartree energy of a fluctuation** is at most `up_flat` times its trace, at every wave
vector. -/
theorem le_flat :
    coulombHat q / 2 * sqNorm (kernelOf (pairSymbol unitSymbol q · - 1)) ≤ up_flat := by
  rw [coulombHat]
  --> ⊢ 4 * π / ‖q‖ ^ 2 / 2 * sqNorm (kernelOf fun x => pairSymbol unitSymbol q x - 1) ≤ up_flat
  linear_combination inv_mul_le_of_le_mul₀ (sq_nonneg _) h.flat_nonneg (h.sqNorm_pairSymbol_le q).1

end PolynomialChecks

end Jellium.OneSided

end Jellium.Upper.OneSided.Unimodular

section Jellium.Upper.OneSided.Atoms

/-!
# The model of the response and the trial function are sums of Gaussians in `q` and `d`

An *atom* is `exp (-s q ^ 2 - c d ^ 2 - i ξ q · d)`. The Fourier transform of a product of two
Gaussians about the ends of a dipole is a multiple of an atom, and the product of two atoms is an
atom. Hence the squared norms in `Terms.py` are double sums of closed forms
(`TermChecks.waveIntegralLe_tau` and `TermChecks.waveIntegralLe_trial`). The numerics call the
transformed model *tau*.
-/

open MeasureTheory Real Numerics Jellium.Kick Jellium.Math
open Finset (range sum_congr mem_range)
open scoped Shortcuts ComplexConjugate

namespace Jellium.OneSided

variable {a b μ : ℝ}

/-- A Gaussian in the wave vector and the dipole. -/
noncomputable def atom (s c ξ : ℝ) (q d : Space) : ℂ :=
  gaussian s q * gaussian c d * fourierWave q (ξ • d)

theorem atom_comm (s c ξ : ℝ) (q d : Space) : atom s c ξ q d = atom c s ξ d q := by
  rw [atom, atom, ← fourierWave_smul, fourierWave_comm]; /-> ⊢ ↑(gaussian s q) * ↑(gaussian c d) * fourierWave d (ξ • q) = ↑(gaussian c d) * ↑(gaussian s q) * fourierWave d (ξ • q) -/ ring

theorem atom_mul (s c ξ s' c' ξ' : ℝ) (q d : Space) :
    atom s c ξ q d * atom s' c' ξ' q d = atom (s + s') (c + c') (ξ + ξ') q d := by
  simp only [atom, gaussian_add, add_smul, fourierWave_add, Complex.ofReal_mul]; /-> ⊢ ↑(gaussian s q) * ↑(gaussian c d) * fourierWave q (ξ • d) * (↑(gaussian s' q) * ↑(gaussian c' d) * fourierWave q (ξ' • d)) = ↑(gaussian s q) * ↑(gaussian s' q) * (↑(gaussian c d) * ↑(gaussian c' d)) * (fourierWave q (ξ • d) * fourierWave q (ξ' • d)) -/ ring

theorem gaussian_mul_atom (μ s c ξ : ℝ) (q d : Space) :
    gaussian μ q * atom s c ξ q d = atom (μ + s) c ξ q d := by
  simp only [atom, gaussian_add, Complex.ofReal_mul, mul_assoc]

/-- Integrating an atom over `q` leaves a narrower Gaussian in `d`. -/
theorem integral_atom {ω : Space → ℝ} {s c : ℝ} (hs : 0 < s)
    (hω : Integrable fun d => ω d * gaussian c d) (ξ : ℝ) :
    Integrable (fun p => ω p.2 * atom s c ξ p.1 p.2) (.prod volume volume) ∧
    ∫ p, ω p.2 * atom s c ξ p.1 p.2 ∂(.prod volume volume) =
      (gaussianMass s * ∫ d, ω d * gaussian (c + ξ ^ 2 / (4 * s)) d : ℝ) := by
  have h (q d) : ω d * atom s c ξ q d =
      fourierWave (ξ • d) q * (gaussian s q * (ω d * gaussian c d : ℝ)) := by
    push_cast [atom, fourierWave_comm q]; /-> ⊢ ↑(ω d) * (↑(gaussian s q) * ↑(gaussian c d) * fourierWave (ξ • d) q) = fourierWave (ξ • d) q * (↑(gaussian s q) * (↑(ω d) * ↑(gaussian c d))) -/ ring
  have hi : Integrable (fun p => ω p.2 * atom s c ξ p.1 p.2) (.prod volume volume) := by
    simp only [h]
    --> ⊢ Integrable (fun p => fourierWave (ξ • p.2) p.1 * (↑(gaussian s p.1) * ↑(ω p.2 * gaussian c p.2))) (volume.prod volume)
    exact integrable_fourierWave_mul ((isSchwartz_gaussian hs).integrable.mul_prod hω.ofReal)
  refine ⟨hi, ?_⟩
  --> ⊢ ∫ (p : Space × Space), ↑(ω p.2) * atom s c ξ p.1 p.2 ∂volume.prod volume = ↑(gaussianMass s * ∫ (d : Space), ω d * gaussian (c + ξ ^ 2 / (4 * s)) d)
  rw [integral_prod_symm _ hi, ← integral_const_mul, ← integral_complex_ofReal]
  --> ⊢ ∫ (y : Space) (x : Space), ↑(ω (x, y).2) * atom s c ξ (x, y).1 (x, y).2 = ∫ (x : Space), ↑(gaussianMass s * (ω x * gaussian (c + ξ ^ 2 / (4 * s)) x))
  refine integral_congr_ae (.of_forall fun d => ?_)
  --> d : Space  ⊢ (fun y => ∫ (x : Space), …) d = (fun x => …) d
  simp only [h, ← mul_assoc, integral_mul_const]
  --> ⊢ (∫ (a : Space), fourierWave (ξ • d) a * ↑(gaussian s a)) * ↑(ω d * gaussian c d) = ↑(gaussianMass s * ω d * gaussian (c + ξ ^ 2 / (4 * s)) d)
  rw [← hat, hat_gaussian hs, gaussian_smul, gaussian_add, inv_mul_eq_div]
  --> ⊢ ↑(gaussianMass s) * ↑(gaussian (ξ ^ 2 / (4 * s)) d) * ↑(ω d * gaussian c d) = ↑(gaussianMass s * ω d * (gaussian c d * gaussian (ξ ^ 2 / (4 * s)) d))
  push_cast; /-> ⊢ … * (↑(ω d) * ↑(gaussian c d)) = ↑(gaussianMass s) * ↑(ω d) * (↑(gaussian c d) * ↑(gaussian (ξ ^ 2 / (4 * s)) d)) -/ ring

/-- The weighted norm of a sum of atoms. As `t` has either sign, this is an equality. -/
theorem waveIntegralLe_gram {ω : Space → ℝ} {Ω : ℝ → ℝ} {n : ℕ} {x y w s c ξ : ℕ → ℝ} (hμ : 0 ≤ μ)
    (hs : ∀ i < n, 0 < s i)
    (hω : ∀ i < n, ∀ j < n, ∀ γ ≥ c i + c j,
      Integrable (fun d => ω d * gaussian γ d) ∧ ∫ d, ω d * gaussian γ d = Ω γ) (t : ℝ) :
    WaveIntegralLe (fun q =>
        t * (gaussian μ q * ∫ d,
          ω d * ‖∑ i ∈ range n, Complex.mk (x i) (y i) * (w i * atom (s i) (c i) (ξ i) q d)‖ ^ 2))
      (t * ((∑ i ∈ range n, ∑ j ∈ range n, (x i * x j + y i * y j) * (w i * w j) *
          (up_mass (μ + (s i + s j)) * Ω (c i + c j + (ξ i - ξ j) ^ 2 / (4 * (μ + (s i + s j)))))) /
        (2 * π) ^ 3)) := by
  simp only [← mem_range] at hs hω
  --> hs : ∀ i ∈ range n, 0 < s i;  hω : ∀ i ∈ range n, ∀ j ∈ range n, …
  have hS (i hi j hj) := add_pos_of_nonneg_of_pos hμ (add_pos (hs i hi) (hs j hj))
  -- The product of two atoms is an atom, so the square is a double sum of known integrals.
  --> hS : ∀ i ∈ range n, ∀ j ∈ range n, 0 < μ + (s i + s j)
  have h (i hi j hj) := integral_atom (hS i hi j hj) (hω i hi j hj _ le_rfl).1 (ξ i - ξ j)
  --> h : ∀ i ∈ range n, ∀ j ∈ range n, Integrable (fun p => ↑(ω p.2) * atom (μ + (s i + s j)) (c i + c j) (ξ i - ξ j) p.1 p.2) (volume.prod volume) ∧ ∫ (p : Space × Space), ↑(ω p.2) * atom (μ + (s i + s j)) (c i + c j) (ξ i - ξ j) p.1 p.2 ∂volume.prod volume = ↑(gaussianMass (μ + (s i + s j)) * ∫ (d : Space), ω d * gaussian (c i + c j + (ξ i - ξ j) ^ 2 / (4 * (μ + (s i + s j)))) d)
  have i₁ (i hi j hj) := (h i hi j hj).1.const_mul
    (Complex.mk (x i) (y i) * conj (Complex.mk (x j) (y j)) * (w i * w j : ℝ))
  --> i₁ : ∀ i ∈ range n, ∀ j ∈ range n, Integrable (fun x_1 => { re := x i, im := y i } * (starRingEnd ℂ) { re := x j, im := y j } * ↑(w i * w j) * (↑(ω x_1.2) * atom (μ + (s i + s j)) (c i + c j) (ξ i - ξ j) x_1.1 x_1.2)) (volume.prod volume)
  have i₂ (i hi) := integrable_finsetSum _ (i₁ i hi)
  --> i₂ : ∀ i ∈ range n, Integrable (fun a => ∑ i_1 ∈ range n, { re := x i, im := y i } * (starRingEnd ℂ) { re := x i_1, im := y i_1 } * ↑(w i * w i_1) * (↑(ω a.2) * atom (μ + (s i + s i_1)) (c i + c i_1) (ξ i - ξ i_1) a.1 a.2)) (volume.prod volume)
  have i₃ := integrable_finsetSum _ i₂
  --> i₃ : Integrable (fun a => ∑ i ∈ range n, ∑ i_1 ∈ range n, { re := x i, im := y i } * (starRingEnd ℂ) { re := x i_1, im := y i_1 } * ↑(w i * w i_1) * (↑(ω a.2) * atom (μ + (s i + s i_1)) (c i + c i_1) (ξ i - ξ i_1) a.1 a.2)) (volume.prod volume)
  refine ⟨_, i₃.re.integral_prod_left.const_mul t,
    .of_forall fun q => le_of_eq (congrArg (t * ·) ?_), le_of_eq ?_⟩
  --> q : Space
  --> ⊢ gaussian μ q * … = ∫ (y_1 : Space), RCLike.re (∑ i ∈ range n, ∑ i_1 ∈ range n, { re := x i, im := y i } * (starRingEnd ℂ) { re := x i_1, im := y i_1 } * ↑(w i * w i_1) * (↑(ω (q, y_1).2) * atom (μ + (s i + s i_1)) (c i + c i_1) (ξ i - ξ i_1) (q, y_1).1 (q, y_1).2))
  · rw [← integral_const_mul]
    --> ⊢ ∫ (a : Space), gaussian μ q * (ω a * ‖∑ i ∈ range n, { re := x i, im := y i } * (↑(w i) * atom (s i) (c i) (ξ i) q a)‖ ^ 2) = …
    refine integral_congr_ae (.of_forall fun d =>
      (Complex.ofReal_re _).symm.trans (congrArg Complex.re ?_))
    --> d : Space
    --> ⊢ ↑((fun a => …) d) = ∑ i ∈ range n, ∑ i_1 ∈ range n, … * (↑(ω (q, d).2) * atom (μ + (s i + s i_1)) (c i + c i_1) (ξ i - ξ i_1) (q, d).1 (q, d).2)
    push_cast
    --> ⊢ ↑(gaussian μ q) * (↑(ω d) * ↑‖∑ i ∈ range n, { re := x i, im := y i } * (↑(w i) * atom (s i) (c i) (ξ i) q d)‖ ^ 2) = ∑ x_1 ∈ range n, ∑ x_2 ∈ range n, { re := x x_1, im := y x_1 } * (starRingEnd ℂ) { re := x x_2, im := y x_2 } * (↑(w x_1) * ↑(w x_2)) * (↑(ω d) * atom (μ + (s x_1 + s x_2)) (c x_1 + c x_2) (ξ x_1 - ξ x_2) q d)
    rw [← Complex.mul_conj', map_sum, Finset.sum_mul_sum]
    --> ⊢ ↑(gaussian μ q) * (↑(ω d) * ∑ i ∈ range n, ∑ j ∈ range n, … * (starRingEnd ℂ) ({ re := x j, im := y j } * (↑(w j) * atom (s j) (c j) (ξ j) q d))) = …
    simp only [Finset.mul_sum, ← gaussian_mul_atom μ, sub_eq_add_neg, ← atom_mul]
    --> ⊢ ∑ x_1 ∈ range n, ∑ i ∈ range n, ↑(gaussian μ q) * (↑(ω d) * ({ re := x x_1, im := y x_1 } * (↑(w x_1) * atom (s x_1) (c x_1) (ξ x_1) q d) * (starRingEnd ℂ) ({ re := x i, im := y i } * …))) = ∑ x_1 ∈ range n, ∑ x_2 ∈ range n, … * (↑(ω d) * (↑(gaussian μ q) * (atom (s x_1) (c x_1) (ξ x_1) q d * atom (s x_2) (c x_2) (-ξ x_2) q d)))
    refine sum_congr rfl fun i _ => sum_congr rfl fun j _ => ?_
    --> i : ℕ;  x✝¹ : i ∈ range n;  j : ℕ;  x✝ : j ∈ range n
    --> ⊢ ↑(gaussian μ q) * (↑(ω d) * ({ re := x i, im := y i } * … * (starRingEnd ℂ) ({ re := x j, im := y j } * (↑(w j) * atom (s j) (c j) (ξ j) q d)))) = { re := x i, im := y i } * (starRingEnd ℂ) { re := x j, im := y j } * (↑(w i) * ↑(w j)) * (↑(ω d) * (↑(gaussian μ q) * (atom (s i) (c i) (ξ i) q d * atom (s j) (c j) (-ξ j) q d)))
    simp only [atom, map_mul, Complex.conj_ofReal, conj_fourierWave, neg_smul]
    ring
  -- Integrate it term by term.
  --> ⊢ (∫ (q : Space), t * ∫ (y_1 : Space), RCLike.re (∑ i ∈ range n, ∑ i_1 ∈ range n, { re := x i, im := y i } * (starRingEnd ℂ) { re := x i_1, im := y i_1 } * ↑(w i * w i_1) * (↑(ω (q, y_1).2) * atom (μ + (s i + s i_1)) (c i + c i_1) (ξ i - ξ i_1) (q, y_1).1 (q, y_1).2))) / (2 * π) ^ 3 = t * …
  rw [integral_const_mul, ← integral_prod _ i₃.re, integral_re i₃, integral_finsetSum _ i₂, map_sum,
    mul_div_assoc]
  --> ⊢ t * ((∑ x_1 ∈ range n, RCLike.re (∫ (a : Space × Space), ∑ i ∈ range n, { re := x x_1, im := y x_1 } * (starRingEnd ℂ) { re := x i, im := y i } * ↑(w x_1 * w i) * (↑(ω a.2) * atom (μ + (s x_1 + s i)) (c x_1 + c i) (ξ x_1 - ξ i) a.1 a.2) ∂volume.prod volume)) / (2 * π) ^ 3) = …
  refine congrArg (fun z => t * (z / _)) (sum_congr rfl fun i hi => ?_)
  --> i : ℕ;  hi : i ∈ range n
  --> ⊢ RCLike.re (∫ (a : Space × Space), ∑ i_1 ∈ range n, { re := x i, im := y i } * (starRingEnd ℂ) { re := x i_1, im := y i_1 } * ↑(w i * w i_1) * (↑(ω a.2) * atom (μ + (s i + s i_1)) (c i + c i_1) (ξ i - ξ i_1) a.1 a.2) ∂volume.prod volume) = …
  rw [integral_finsetSum _ (i₁ i hi), map_sum]
  --> ⊢ ∑ x_1 ∈ range n, RCLike.re (∫ (a : Space × Space), { re := x i, im := y i } * (starRingEnd ℂ) { re := x x_1, im := y x_1 } * ↑(w i * w x_1) * (↑(ω a.2) * atom (μ + (s i + s x_1)) (c i + c x_1) (ξ i - ξ x_1) a.1 a.2) ∂volume.prod volume) = …
  refine sum_congr rfl fun j hj => ?_
  --> j : ℕ;  hj : j ∈ range n
  --> ⊢ RCLike.re (∫ (a : Space × Space), { re := x i, im := y i } * (starRingEnd ℂ) { re := x j, im := y j } * ↑(w i * w j) * (↑(ω a.2) * atom (μ + (s i + s j)) (c i + c j) (ξ i - ξ j) a.1 a.2) ∂volume.prod volume) = …
  have := hS i hi j hj
  --> this : 0 < μ + (s i + s j)
  rw [integral_const_mul, (h i hi j hj).2,
    (hω i hi j hj _ (le_add_of_nonneg_right (by positivity))).2, RCLike.re_to_complex,
    Complex.re_mul_ofReal, Complex.re_mul_ofReal]
  --> ⊢ ({ re := x i, im := y i } * …).re * (w i * w j) * (gaussianMass (μ + (s i + s j)) * …) = (x i * x j + y i * y j) * (w i * w j) * (up_mass (μ + (s i + s j)) * Ω (c i + c j + (ξ i - ξ j) ^ 2 / (4 * (μ + (s i + s j)))))
  simp [up_mass_eq]

/-! ### Two Gaussians -/

/-- A product of Gaussians about the two ends of `d`. -/
noncomputable def endGaussians (a b : ℝ) (d t : Space) : ℂ :=
  (gaussian a (t + (2⁻¹ : ℝ) • d) * gaussian b (t + -((2⁻¹ : ℝ) • d)) : ℝ)

/-- The product of two Gaussians is a Gaussian. -/
theorem endGaussians_eq (h : 0 < a + b) (d : Space) :
    endGaussians a b d =
      fun t => (gaussian (up_reduced a b) d * gaussian (a + b) (t + -(up_skew a b • d)) : ℂ) := by
  ext t
  --> t : Space
  --> ⊢ endGaussians a b d t = ↑(gaussian (up_reduced a b) d) * ↑(gaussian (a + b) (t + -(up_skew a b • d)))
  rw [endGaussians, show t + -((2⁻¹ : ℝ) • d) = t + (2⁻¹ : ℝ) • d + -d by module,
    gaussian_mul_gaussian h.ne', gaussian_neg, Complex.ofReal_mul, up_skew]
  --> ⊢ ↑(gaussian (a * b / (a + b)) d) * ↑(gaussian (a + b) (t + 2⁻¹ • d + (b / (a + b)) • -d)) = ↑(gaussian (up_reduced a b) d) * ↑(gaussian (a + b) (t + -((b / (a + b) - 1 / 2) • d)))
  exact congrArg (fun x => _ * (gaussian _ x : ℂ)) (by module)

theorem isSchwartz_endGaussians (h : 0 < a + b) (d : Space) : IsSchwartz (endGaussians a b d) :=
  endGaussians_eq h d ▸ ((isSchwartz_gaussian h).comp_add _).const_mul _

theorem hat_endGaussians (h : 0 < a + b) (d q : Space) :
    hat (endGaussians a b d) q =
      up_mass (a + b) * atom (up_dual a b) (up_reduced a b) (up_skew a b) q d := by
  rw [endGaussians_eq h, hat_const_mul, hat_comp_add (gaussian _ ·), hat_gaussian h, neg_neg, atom,
    up_dual, one_div, up_mass_eq]
  --> ⊢ ↑(gaussian (up_reduced a b) d) * (fourierWave q (up_skew a b • d) * (↑(gaussianMass (a + b)) * ↑(gaussian (4 * (a + b))⁻¹ q))) = ↑(gaussianMass (a + b)) * (↑(gaussian (4 * (a + b))⁻¹ q) * ↑(gaussian (up_reduced a b) d) * fourierWave q (up_skew a b • d))
  ring

theorem kernelOf_endGaussians (h : 0 < a + b) (q d : Space) :
    kernelOf (endGaussians a b q) d = (up_mass (a + b) / (2 * π) ^ 3 : ℝ) *
      atom (up_reduced a b) (up_dual a b) (up_skew a b) q d := by
  rw [kernelOf, hat_endGaussians h, atom_comm, ← mul_assoc, ← Complex.ofReal_mul, inv_mul_eq_div]

theorem kernelOf_sum {ι : Type} {s : Finset ι} {g : ι → Space → ℂ} (h : ∀ i ∈ s, IsSchwartz (g i))
    (c : ι → ℂ) (d : Space) :
    kernelOf (fun k => ∑ i ∈ s, c i * g i k) d = ∑ i ∈ s, c i * kernelOf (g i) d := by
  simp only [kernelOf, hat_sum fun i hi => (h i hi).integrable.const_mul (c i), hat_const_mul,
    Finset.mul_sum, mul_left_comm]

/-- Two exponents that are nonnegative and not both zero. -/
structure Exponents (a b : ℝ) : Prop where
  left : 0 ≤ a
  right : 0 ≤ b
  pos : 0 < a + b

theorem Exponents.dual (h : Exponents a b) : 0 < up_dual a b := one_div_pos.2 (mul_pos four_pos h.3)

theorem Exponents.reduced (h : Exponents a b) : 0 ≤ up_reduced a b :=
  div_nonneg (mul_nonneg h.1 h.2) h.3.le

/-! ### The model and the trial function -/

/-- One term of the Fourier transform of the model. -/
noncomputable def modelAtom (a b c : ℝ) (q d : Space) : ℂ :=
  up_mass (a + b) * atom (up_dual a b) (c + up_reduced a b) (up_skew a b) q d

/-- The Fourier transform of the model, times the free density matrix. -/
noncomputable def modelWave (q d : Space) : ℂ :=
  fermiKernel 1 d * ∑ i ∈ range up_tau_size,
    Complex.mk (up_tau_re i) (up_tau_im i) * modelAtom (up_tau_a i) (up_tau_b i) (up_tau_c i) q d

/-- The trial function for the exchange energy. -/
noncomputable def trialWave (q k : Space) : ℂ :=
  ∑ i ∈ range up_trial_size,
    gaussian (up_trial_s i) q * Complex.mk (up_trial_re i) (up_trial_im i) *
      endGaussians (up_trial_j i * up_beta) (up_trial_k i * up_beta) q k

/-- The checker lists the terms of the model together with their mirror images. -/
theorem sum_tau (f : ℝ → ℝ → ℝ → ℂ) : ∑ i ∈ range up_tau_size,
      Complex.mk (up_tau_re i) (up_tau_im i) * f (up_tau_a i) (up_tau_b i) (up_tau_c i) =
    ∑ i ∈ range up_model_size,
      (Complex.mk (up_model_re i) (up_model_im i) * f (up_model_a i) (up_model_b i) (up_model_c i) +
        Complex.mk (up_model_re i) (-up_model_im i) *
          f (up_model_b i) (up_model_a i) (up_model_c i)) := by
  rw [up_tau_size, Finset.sum_range_add, ← Finset.sum_add_distrib]
  --> ⊢ ∑ x ∈ range up_model_size, ({ re := up_tau_re x, im := up_tau_im x } * f (up_tau_a x) (up_tau_b x) (up_tau_c x) + { re := up_tau_re (up_model_size + x), im := up_tau_im (up_model_size + x) } * f (up_tau_a (up_model_size + x)) (up_tau_b (up_model_size + x)) (up_tau_c (up_model_size + x))) = …
  exact sum_congr rfl fun i hi => by
    --> i : ℕ;  hi : i ∈ range up_model_size
    --> ⊢ { re := up_tau_re i, im := up_tau_im i } * f (up_tau_a i) (up_tau_b i) (up_tau_c i) + { re := up_tau_re (up_model_size + i), im := up_tau_im (up_model_size + i) } * f (up_tau_a (up_model_size + i)) (up_tau_b (up_model_size + i)) (up_tau_c (up_model_size + i)) = … + …
    simp [up_tau_re, up_tau_im, up_tau_a, up_tau_b, up_tau_c, mem_range.1 hi]

/-- The transform of a Gaussian is at most its integral. -/
theorem Exponents.norm_modelAtom_le {c : ℝ} (h : Exponents a b) (hc : 0 ≤ c) (q d : Space) :
    ‖modelAtom a b c q d‖ ≤ up_mass (a + b) := by
  simp only [modelAtom, atom, norm_mul, norm_gaussian, norm_fourierWave, mul_one, up_mass_eq,
    Complex.norm_of_nonneg (gaussianMass_pos h.3).le]
  --> ⊢ gaussianMass (a + b) * (gaussian (up_dual a b) q * gaussian (c + up_reduced a b) d) ≤ gaussianMass (a + b)
  exact mul_le_of_le_one_right (gaussianMass_pos h.3).le
    ((mul_le_of_le_one_left (gaussian_pos _ _).le (gaussian_le_one h.dual.le q)).trans
      (gaussian_le_one (add_nonneg hc h.reduced) d))

/-- The assertions of `Terms.py` and of the files that it imports. -/
structure TermChecks : Prop extends DataChecks, PolynomialChecks where
  minorant_valid : ∀ i < up_minorant_size, 0 ≤ up_minorant_height i ∧ 0 ≤ up_minorant_steepness i
  /-- The minorant lies below the inverse of the sea's spectrum, on each of many short intervals. -/
  minorant_le : ∀ i : ℕ,
    i < 20001 → up_minorant (i / 10000) * (up_density * up_structure ((i + 1 : ℕ) / 10000)) ≤ 1
  trial_valid : ∀ i < up_trial_size, 0 < up_trial_s i ∧ 0 < up_trial_j i + up_trial_k i
  midpoint_valid : 0 < up_midpoint_step ∧ 0 < up_midpoint_strip ∧ 0 < up_midpoint_decay

namespace TermChecks

variable (h : TermChecks) {i j k : ℕ} (q : Space)
include h

/-- Every term of the model decays. -/
theorem tau (hi : i < up_tau_size) : Exponents (up_tau_a i) (up_tau_b i) ∧ 0 ≤ up_tau_c i := by
  unfold up_tau_a up_tau_b up_tau_c
  --> ⊢ Exponents (if i < up_model_size then up_model_a i else up_model_b (i - up_model_size)) (if i < up_model_size then up_model_b i else up_model_a (i - up_model_size)) ∧ 0 ≤ if i < up_model_size then up_model_c i else up_model_c (i - up_model_size)
  split_ifs with hn
  --> hn : i < up_model_size  ⊢ Exponents (up_model_a i) (up_model_b i) ∧ 0 ≤ up_model_c i
  · obtain ⟨ha, hb, hc⟩ := h.model_valid i hn
    --> ha : 0 < up_model_a i;  hb : 0 ≤ up_model_b i;  hc : 0 ≤ up_model_c i
    exact ⟨⟨ha.le, hb, by positivity⟩, hc⟩
  --> hn : ¬i < up_model_size
  --> ⊢ Exponents (up_model_b (i - up_model_size)) (up_model_a (i - up_model_size)) ∧ 0 ≤ up_model_c (i - up_model_size)
  · obtain ⟨ha, hb, hc⟩ := h.model_valid _ (Nat.sub_lt_left_of_lt_add (not_lt.1 hn) hi)
    --> ha : 0 < up_model_a (i - up_model_size);  hb : 0 ≤ up_model_b (i - up_model_size)
    --> hc : 0 ≤ up_model_c (i - up_model_size)
    exact ⟨⟨hb, ha.le, by positivity⟩, hc⟩

theorem powers (hjk : j + k ≠ 0) : Exponents (j * up_beta) (k * up_beta) :=
  have := h.beta_pos
  ⟨by positivity, by positivity, by rw [← add_mul, ← Nat.cast_add]; /-> ⊢ 0 < ↑(j + k) * up_beta -/ positivity⟩

/-- The Fourier transform of the model, in closed form. -/
theorem hat_model (d : Space) :
    IsSchwartz (fun t => fermiKernel 1 d * h.model.eval d (-t)) ∧
    hat (fun t => fermiKernel 1 d * h.model.eval d (-t)) q = modelWave q d := by
  have ht (a b c t) : triangleGaussian a b c d (-t) = gaussian c d * endGaussians a b d t := by
    simp only [triangleGaussian, endGaussians, gaussian, ← neg_add', norm_neg, centred,
      ← Complex.ofReal_mul, mul_comm (exp (-c * _))]
  have he (t) : h.model.eval d (-t) = _ := (sum_tau (triangleGaussian · · · d (-t))).symm
  --> he : ∀ (t : Space), ⋯.model.eval d (-t) = ∑ i ∈ range up_tau_size, { re := up_tau_re i, im := up_tau_im i } * ↑(triangleGaussian (up_tau_a i) (up_tau_b i) (up_tau_c i) d (-t))
  have hs (i hi) := ((isSchwartz_endGaussians (h.tau (i := i) (mem_range.1 hi)).1.3 d).const_mul
    (gaussian (up_tau_c i) d)).const_mul ⟨up_tau_re i, up_tau_im i⟩
  --> hs : ∀ i ∈ range up_tau_size, IsSchwartz fun x => { re := up_tau_re i, im := up_tau_im i } * (↑(gaussian (up_tau_c i) d) * endGaussians (up_tau_a i) (up_tau_b i) d x)
  simp only [he, ht, hat_const_mul, hat_sum fun i hi => (hs i hi).integrable]
  --> ⊢ (IsSchwartz fun t => ↑(fermiKernel 1 d) * ∑ x ∈ range up_tau_size, { re := up_tau_re x, im := up_tau_im x } * (↑(gaussian (up_tau_c x) d) * endGaussians (up_tau_a x) (up_tau_b x) d t)) ∧ ↑(fermiKernel 1 d) * ∑ x ∈ range up_tau_size, { re := up_tau_re x, im := up_tau_im x } * (↑(gaussian (up_tau_c x) d) * hat (endGaussians (up_tau_a x) (up_tau_b x) d) q) = modelWave q d
  refine ⟨.const_mul (.sum hs) _, congrArg (_ * ·) (sum_congr rfl fun i hi => ?_)⟩
  --> i : ℕ;  hi : i ∈ range up_tau_size
  --> ⊢ { re := up_tau_re i, im := up_tau_im i } * (↑(gaussian (up_tau_c i) d) * hat (endGaussians (up_tau_a i) (up_tau_b i) d) q) = { re := up_tau_re i, im := up_tau_im i } * modelAtom (up_tau_a i) (up_tau_b i) (up_tau_c i) q d
  rw [hat_endGaussians (h.tau (mem_range.1 hi)).1.3, modelAtom, atom, atom, gaussian_add,
    Complex.ofReal_mul]
  ring

theorem norm_modelWave_le (d : Space) :
    ‖modelWave q d‖ ≤ up_tau_peak * ‖(fermiKernel 1 (d - 0) : ℂ)‖ := by
  rw [mul_comm, sub_zero]
  --> ⊢ ‖modelWave q d‖ ≤ ‖↑(fermiKernel 1 d)‖ * up_tau_peak
  exact norm_mul_le_of_le le_rfl <| norm_sum_le_of_le _ fun i hi =>
    have h := h.tau (mem_range.1 hi)
    norm_mul_le_of_le (Complex.norm_le_abs_re_add_abs_im _) (h.1.norm_modelAtom_le h.2 q d)

theorem memLp_modelWave : MemLp (modelWave q) 2 :=
  (memLp_fermiKernel 1 0).of_le_mul
    (Continuous.aestronglyMeasurable (by unfold modelWave modelAtom atom; /-> ⊢ Continuous fun d => ↑(fermiKernel 1 d) * ∑ i ∈ range up_tau_size, { re := up_tau_re i, im := up_tau_im i } * (↑(up_mass (up_tau_a i + up_tau_b i)) * (↑(gaussian (up_dual (up_tau_a i) (up_tau_b i)) q) * ↑(gaussian (up_tau_c i + up_reduced (up_tau_a i) (up_tau_b i)) d) * fourierWave q (up_skew (up_tau_a i) (up_tau_b i) • d))) -/ fun_prop))
    (.of_forall (h.norm_modelWave_le q))

/-- The squared norm of the model, with a Gaussian weight in the wave vector. -/
theorem waveIntegralLe_tau (μ : ℝ) (hμ : 0 ≤ μ) (t : ℝ) :
    WaveIntegralLe (fun q => t * (gaussian μ q * sqNorm (modelWave q))) (t * up_tau_gram μ) := by
  simp only [sqNorm, modelWave, norm_mul, mul_pow, Complex.norm_real, norm_eq_abs, sq_abs,
    modelAtom, up_tau_gram]
  rw [← mul_pow]
  refine waveIntegralLe_gram hμ (fun i hi => (h.tau hi).1.dual) (fun i hi j hj γ hγ => ?_) t
  --> i : ℕ;  hi : i < up_tau_size;  j : ℕ;  hj : j < up_tau_size;  γ : ℝ
  --> hγ : γ ≥ up_tau_c i + up_reduced (up_tau_a i) (up_tau_b i) + (up_tau_c j + up_reduced (up_tau_a j) (up_tau_b j))
  --> ⊢ Integrable (fun d => fermiKernel 1 d ^ 2 * gaussian γ d) volume ∧ ∫ (d : Space), fermiKernel 1 d ^ 2 * gaussian γ d = up_hole γ
  have hc {i} (hi : i < _) := add_nonneg (h.tau hi).2 (h.tau hi).1.reduced
  --> hc : ∀ {i : ℕ}, i < up_tau_size → 0 ≤ up_tau_c i + up_reduced (up_tau_a i) (up_tau_b i)
  have := (add_nonneg (hc hi) (hc hj)).trans hγ
  --> this : 0 ≤ γ
  exact ⟨integrable_fermiKernel_sq_mul_gaussian this, up_hole_eq this⟩

theorem isSchwartz_trial (i) (hi : i ∈ range up_trial_size) :
    IsSchwartz (endGaussians (up_trial_j i * up_beta) (up_trial_k i * up_beta) q) :=
  isSchwartz_endGaussians (h.powers (h.trial_valid i (mem_range.1 hi)).2.ne').3 q

/-- Two moments of the trial function, with a Gaussian weight in the wave vector. -/
theorem waveIntegralLe_trial {n : ℕ} (hn : n ≤ 1) (μ : ℝ) (hμ : 0 ≤ μ) (t : ℝ) :
    WaveIntegralLe (fun q => t * (gaussian μ q * ∫ d, ‖d‖ ^ n * ‖kernelOf (trialWave q) d‖ ^ 2))
      (t * up_trial_gram n μ) := by
  have he (i hi) := h.powers (h.trial_valid i hi).2.ne'
  --> he : ∀ i < up_trial_size, Exponents (↑(up_trial_j i) * up_beta) (↑(up_trial_k i) * up_beta)
  have hc (q d) : kernelOf (trialWave q) d = _ :=
    (kernelOf_sum (h.isSchwartz_trial q) _ d).trans <| sum_congr rfl fun i hi => by
      --> q d : Space;  i : ℕ;  hi : i ∈ range up_trial_size
      --> ⊢ ↑(gaussian (up_trial_s i) q) * { re := up_trial_re i, im := up_trial_im i } * kernelOf (endGaussians (↑(up_trial_j i) * up_beta) (↑(up_trial_k i) * up_beta) q) d = ?m.108 q d i
      rw [kernelOf_endGaussians (he i (mem_range.1 hi)).3, mul_assoc, mul_left_comm,
        mul_left_comm (gaussian _ q : ℂ), gaussian_mul_atom]
  simp only [hc, up_trial_gram]
  refine waveIntegralLe_gram hμ
    (fun i hi => add_pos_of_pos_of_nonneg (h.trial_valid i hi).1 (he i hi).reduced)
    (fun i hi j hj γ hγ => ?_) t
  --> i : ℕ;  hi : i < up_trial_size;  j : ℕ;  hj : j < up_trial_size;  γ : ℝ
  --> hγ : γ ≥ up_dual (↑(up_trial_j i) * up_beta) (↑(up_trial_k i) * up_beta) + up_dual (↑(up_trial_j j) * up_beta) (↑(up_trial_k j) * up_beta)
  --> ⊢ Integrable (fun d => ‖d‖ ^ n * gaussian γ d) volume ∧ ∫ (d : Space), ‖d‖ ^ n * gaussian γ d = up_radial n γ
  have := (add_pos (he i hi).dual (he j hj).dual).trans_le hγ
  --> this : 0 < γ
  refine ⟨integrable_norm_pow_mul_gaussian this n, ?_⟩
  --> ⊢ ∫ (d : Space), ‖d‖ ^ n * gaussian γ d = up_radial n γ
  interval_cases n
  --> hn : 0 ≤ 1  ⊢ ∫ (d : Space), ‖d‖ ^ 0 * gaussian γ d = up_radial 0 γ
  · simpa [up_radial, up_mass_eq] using integral_gaussian_eq_mass this
  --> hn : 1 ≤ 1  ⊢ ∫ (d : Space), ‖d‖ ^ 1 * gaussian γ d = up_radial 1 γ
  · rw [integral_norm_pow_mul_gaussian this]; /-> ⊢ 2 * π * Gamma ((↑1 + 3) / 2) / γ ^ ((↑1 + 3) / 2) = up_radial 1 γ -/ norm_num [up_radial]

/-- The squared norm of the model, with a weight that dominates `4π / q²`. -/
theorem waveIntegralLe_tau_coulomb :
    WaveIntegralLe (fun q => max (coulombHat q) (4 * π) * sqNorm (modelWave q)) up_tau_coulomb := by
  have hT (q) : sqNorm (modelWave q) ≤ up_density * up_tau_peak ^ 2 :=
    (sqNorm_le_mul (memLp_fermiKernel 1 0) fun d =>
      (pow_le_pow_left₀ (norm_nonneg _) (h.norm_modelWave_le q d) 2).trans (mul_pow ..).le).trans_eq
      (by simp only [sqNorm, Complex.norm_real, norm_eq_abs, sq_abs, integral_fermiKernel_sq,
        up_density_eq, mul_comm])
  refine ((((h.waveIntegralLe_tau 0 le_rfl 1).add (.sum (n := 30) fun i _ =>
    h.waveIntegralLe_tau (4 ^ i) (by positivity) (4 * exp 1 * 4 ^ i))).const_mul
    (mul_pos four_pos pi_pos).le).add
    ((WaveIntegralLe.of_integral (integral_coulombHat_near (pow_pos one_half_pos 30))
      (by positivity)).const_mul ((sqNorm_nonneg _).trans (hT 0)))).mono
    (fun q => ?_) (by simp only [one_mul, up_tau_coulomb, le_rfl])
  --> q : Space
  --> ⊢ … ≤ 4 * π * (1 * (gaussian 0 q * sqNorm (modelWave q)) + ∑ i ∈ range 30, 4 * rexp 1 * 4 ^ i * (gaussian (4 ^ i) q * sqNorm (modelWave q))) + up_density * up_tau_peak ^ 2 * if ‖q‖ ≤ (1 / 2) ^ 30 then coulombHat q else 0
  simp only [← mul_assoc, ← Finset.sum_mul, gaussian_zero]
  --> ⊢ … ≤ 4 * π * (1 * 1 * sqNorm (modelWave q) + (∑ i ∈ range 30, 4 * rexp 1 * 4 ^ i * gaussian (4 ^ i) q) * sqNorm (modelWave q)) + …
  linear_combination mul_le_mul_of_nonneg_right (max_coulombHat_le q 30)
      (sqNorm_nonneg (modelWave q)) +
    mul_le_mul_of_nonneg_right (hT q)
      (ite_nonneg (p := ‖q‖ ≤ (1 / 2) ^ 30) (coulombHat_nonneg q) le_rfl)

end TermChecks

end Jellium.OneSided

end Jellium.Upper.OneSided.Atoms

section Jellium.Upper.OneSided.Integrand

/-!
# The terms of the energy that contain the multiplier

The trial function, and the symbol that the polynomial induces on a wave `q`, are sums of
*monomials* `x (k + q / 2) ^ j * x (k - q / 2) ^ l`, where `x` is a Gaussian. The pairing of a
monomial with an atom of the model is a Gaussian integral over the Fermi ball. So one integral over
`|q|` remains. Its integrand is even and entire, so the midpoint rule converges exponentially. The
result is `TermChecks.waveIntegralLe_quadrature`.
-/

open MeasureTheory Real Numerics Jellium.Kick Jellium.Math
open Finset (range sum_congr mem_range)
open scoped Shortcuts ComplexConjugate

namespace Jellium.OneSided

variable {a b c e f : ℝ}

theorem multiplyAtZero_sum {ι : Type} {s : Finset ι} {g : ι → Space → ℂ} {τ : Space → ℂ}
    (h : ∀ i ∈ s, IsSchwartz (g i)) (hτ : MemLp τ 2) (c : ι → ℂ) :
    multiplyAtZero (fun k => ∑ i ∈ s, c i * g i k) τ = ∑ i ∈ s, c i * multiplyAtZero (g i) τ := by
  simp only [multiplyAtZero, kernelOf_sum h, Finset.sum_mul, mul_assoc, ← integral_const_mul]
  --> ⊢ ∫ (d : Space), ∑ x ∈ s, c x * (kernelOf (g x) d * τ d) = ∑ i ∈ s, ∫ (a : Space), c i * (kernelOf (g i) a * τ a)
  exact integral_finsetSum _ fun i hi =>
    (((isSchwartz_kernelOf (h i hi)).memLp 2).integrable_mul hτ).const_mul _

namespace Exponents

variable (h : Exponents a b) (hc : 0 ≤ c) (h' : Exponents e f)
include h hc h'

theorem width_pos : 0 < 1 / (4 * (up_dual e f + (c + up_reduced a b))) := by
  have := h.reduced; have := h'.dual; /-> this✝ : 0 ≤ up_reduced a b;  this : 0 < up_dual e f -/ positivity

/-- The pairing of two Gaussians in momentum with one atom of the model, in closed form. -/
theorem multiplyAtZero_eq (q : Space) :
    multiplyAtZero (endGaussians e f q) (fun d => fermiKernel 1 d * modelAtom a b c q d) =
      up_pairing a b c e f ‖q‖ := by
  have hξ : (f * b - e * a) / ((e + f) * (a + b)) = up_skew e f + up_skew a b := by
    have := h.3; have := h'.3; unfold up_skew; field_simp; /-> this✝ : 0 < a + b;  this : 0 < e + f  ⊢ (f * b - e * a) * 2 = (a + b) * (f * 2 - (e + f)) + (e + f) * (b * 2 - (a + b)) -/ ring
  have key := hat_fermiKernel_mul_gaussian
    (add_pos_of_pos_of_nonneg h'.dual (add_nonneg hc h.reduced)) ((up_skew e f + up_skew a b) • q)
  --> key : hat (fun d => ↑(fermiKernel 1 d) * ↑(gaussian (up_dual e f + (c + up_reduced a b)) d)) ((up_skew e f + up_skew a b) • q) = ↑(up_ball (1 / (4 * (up_dual e f + (c + up_reduced a b)))) ‖(up_skew e f + up_skew a b) • q‖ / gaussianMass (1 / (4 * (up_dual e f + (c + up_reduced a b)))))
  rw [norm_smul, norm_eq_abs,
    abs_by_cases (fun x => up_ball _ (x * ‖q‖) = up_ball _ ((up_skew e f + up_skew a b) * ‖q‖)) rfl
      (by rw [neg_mul]; exact up_ball_neg (h.width_pos hc h') _)] at key
  --> key : … = ↑(up_ball … ((up_skew e f + up_skew a b) * ‖q‖) / …)
  refine .trans ?_ ((congrArg (((up_mass (e + f) / (2 * π) ^ 3 * up_mass (a + b) *
    gaussian (up_reduced e f + up_dual a b) q : ℝ) : ℂ) * ·) key).trans ?_)
  --> ⊢ … = ↑(up_mass (e + f) / (2 * π) ^ 3 * up_mass (a + b) * gaussian (up_reduced e f + up_dual a b) q) * hat (fun d => ↑(fermiKernel 1 d) * ↑(gaussian (up_dual e f + (c + up_reduced a b)) d)) ((up_skew e f + up_skew a b) • q)
  · simp only [hat, ← integral_const_mul]
    --> ⊢ … = ∫ (a_1 : Space), … * (fourierWave ((up_skew e f + up_skew a b) • q) a_1 * (↑(fermiKernel 1 a_1) * ↑(gaussian … a_1)))
    refine integral_congr_ae (.of_forall fun d => ?_)
    --> d : Space  ⊢ (fun d => kernelOf (endGaussians e f q) d * (fun d => …) d) d = (fun a_1 => …) d
    simp only [kernelOf_endGaussians h'.3, modelAtom, fourierWave_smul]
    --> ⊢ ↑(up_mass (e + f) / (2 * π) ^ 3) * atom (up_reduced e f) (up_dual e f) (up_skew e f) q d * (↑(fermiKernel 1 d) * (↑(up_mass (a + b)) * atom (up_dual a b) (c + up_reduced a b) (up_skew a b) q d)) = … * (fourierWave q ((up_skew e f + up_skew a b) • d) * (↑(fermiKernel 1 d) * ↑(gaussian … d)))
    simp only [atom, gaussian_add, add_smul, fourierWave_add, Complex.ofReal_mul]
    ring
  --> ⊢ ↑(up_mass (e + f) / (2 * π) ^ 3 * up_mass (a + b) * gaussian (up_reduced e f + up_dual a b) q) * ↑(up_ball (1 / (4 * (up_dual e f + (c + up_reduced a b)))) ((up_skew e f + up_skew a b) * ‖q‖) / gaussianMass (1 / (4 * (up_dual e f + (c + up_reduced a b))))) = ↑(up_pairing a b c e f ‖q‖)
  · simp only [up_pairing, hξ, ← Complex.ofReal_mul, Complex.ofReal_inj, gaussian, up_mass_eq]; /-> ⊢ gaussianMass (e + f) / (2 * π) ^ 3 * gaussianMass (a + b) * rexp (-(up_reduced e f + up_dual a b) * ‖q‖ ^ 2) * … = gaussianMass (e + f) / (2 * π) ^ 3 * gaussianMass (a + b) / gaussianMass (1 / (4 * (up_dual e f + (c + up_reduced a b)))) * (rexp (-(up_reduced e f + up_dual a b) * ‖q‖ ^ 2) * up_ball (1 / (4 * (up_dual e f + (c + up_reduced a b)))) ((up_skew e f + up_skew a b) * ‖q‖)) -/ ring

/-- Mirroring both factors doesn't change their pairing. -/
theorem multiplyAtZero_swap (x : ℝ) : up_pairing b a c f e x = up_pairing a b c e f x := by
  simp only [up_pairing]
  rw [← up_ball_neg (h.width_pos hc h'), ← neg_mul, ← neg_div, neg_sub]
  simp only [up_dual, up_reduced, add_comm b a, add_comm f e, mul_comm b a, mul_comm f e]

/-- The pairing of two Gaussians with an atom is entire in `|q|`, with the numerics' bound in a
strip. -/
theorem stripBound (Y σ : ℝ) :
    StripBound Y σ (up_pairing_bound a b c e f Y σ) (up_pairing a b c e f ·) := by
  have hs := add_pos_of_nonneg_of_pos h'.reduced h.dual
  --> hs : 0 < up_reduced e f + up_dual a b
  simp only [up_pairing, up_pairing_bound, Complex.ofReal_mul]
  generalize up_reduced e f + up_dual a b = s at hs
  --> s : ℝ;  hs : 0 < s  ⊢ (long)
  refine .const_mul
    (.mul (.gaussian hs.le fun x => ?_) (stripBound_ball (h.width_pos hc h') _ Y) (add_zero σ))
    (Complex.norm_real _).le
  --> x : ℝ  ⊢ s * Y ^ 2 - s * x ^ 2 ≤ s * Y ^ 2 + σ ^ 2 / (4 * s) + -σ * x
  have : σ * x - s * x ^ 2 ≤ σ ^ 2 / (4 * s) :=
    (le_div_iff₀ (by positivity)).2 (by linear_combination sq_nonneg (σ - 2 * s * x))
  linear_combination this

end Exponents

/-- The pairing of a monomial with the model. We leave out the constant monomial. -/
noncomputable def bareMoment (j k : ℕ) (x : ℝ) : ℂ :=
  if j + k = 0 then 0 else
    ∑ i ∈ range up_tau_size, Complex.mk (up_tau_re i) (up_tau_im i) *
      up_pairing (up_tau_a i) (up_tau_b i) (up_tau_c i) (j * up_beta) (k * up_beta) x

/-- The pairing of a monomial with the model, after the multiplier. -/
noncomputable def dressedMoment (m n : ℕ) (x : ℝ) : ℂ :=
  ∑ j ∈ range (up_degree + 1), ∑ k ∈ range (up_degree + 1),
    Complex.mk (up_outer_re j k) (up_outer_im j k) * bareMoment (m + j) (n + k) x

/-- The pairing of the trial function with the model, after the multiplier. -/
noncomputable def trialMoment (x : ℝ) : ℂ :=
  ∑ i ∈ range up_trial_size, exp (-up_trial_s i * x ^ 2) *
    (Complex.mk (up_trial_re i) (up_trial_im i) * dressedMoment (up_trial_j i) (up_trial_k i) x)

/-- An entire function whose real part is `up_integrand`. -/
noncomputable def radialIntegrand (x : ℝ) : ℂ :=
  (4 * π : ℝ) * dressedMoment 0 0 x +
    up_minorant x *
      ((2 * π : ℝ) * (dressedMoment 0 0 x * conj (dressedMoment 0 0 x)) + -x ^ 2 * trialMoment x)

theorem radialIntegrand_re (x : ℝ) :
    (radialIntegrand x).re = 4 * π * (dressedMoment 0 0 x).re +
      up_minorant x * (2 * π * ‖dressedMoment 0 0 x‖ ^ 2 - x ^ 2 * (trialMoment x).re) := by
  simp only [radialIntegrand, Complex.mul_conj', ← Complex.ofReal_pow, Complex.add_re,
    Complex.re_ofReal_mul, Complex.ofReal_re, neg_mul, Complex.neg_re, sub_eq_add_neg]

namespace TermChecks

variable (h : TermChecks) (q : Space)
include h

/-- The pairing of two Gaussians with the whole model is a sum over its atoms. -/
theorem multiplyAtZero_bare {j k : ℕ} (hjk : j + k ≠ 0) :
    multiplyAtZero (endGaussians (j * up_beta) (k * up_beta) q) (modelWave q) =
      bareMoment j k ‖q‖ := by
  simp only [multiplyAtZero, modelWave, bareMoment, ite_eq_right hjk, Finset.mul_sum,
    mul_left_comm _ (Complex.mk (up_tau_re _) _)]
  --> ⊢ ∫ (d : Space), ∑ x ∈ range up_tau_size, { re := up_tau_re x, im := up_tau_im x } * (kernelOf … d * (↑(fermiKernel 1 d) * modelAtom (up_tau_a x) (up_tau_b x) (up_tau_c x) q d)) = ∑ i ∈ range up_tau_size, { re := up_tau_re i, im := up_tau_im i } * ↑(up_pairing (up_tau_a i) (up_tau_b i) (up_tau_c i) (↑j * up_beta) (↑k * up_beta) ‖q‖)
  refine (integral_finsetSum _ fun i hi => ?_).trans (sum_congr rfl fun i hi => ?_) <;>
    obtain ⟨hab, hc⟩ := h.tau (mem_range.1 hi)
  --> i : ℕ;  hi : i ∈ range up_tau_size;  hab : Exponents (up_tau_a i) (up_tau_b i);  hc : 0 ≤ up_tau_c i
  --> ⊢ Integrable (fun d => … * (kernelOf (endGaussians (↑j * up_beta) (↑k * up_beta) q) d * (↑(fermiKernel 1 d) * modelAtom (up_tau_a i) (up_tau_b i) (up_tau_c i) q d))) volume
  · exact ((isSchwartz_kernelOf (isSchwartz_endGaussians (h.powers hjk).3 q)).integrable.mul_bdd
      (Continuous.aestronglyMeasurable (by unfold modelAtom atom; fun_prop)) (.of_forall fun d =>
        norm_mul_le_of_le ((Complex.norm_real _).trans_le (abs_fermiKernel_le 1 d))
          (hab.norm_modelAtom_le hc q d))).const_mul _
  --> i : ℕ;  hi : i ∈ range up_tau_size;  hab : Exponents (up_tau_a i) (up_tau_b i);  hc : 0 ≤ up_tau_c i
  --> ⊢ ∫ (a : Space), … * (kernelOf (endGaussians (↑j * up_beta) (↑k * up_beta) q) a * (↑(fermiKernel 1 a) * modelAtom (up_tau_a i) (up_tau_b i) (up_tau_c i) q a)) = { re := up_tau_re i, im := up_tau_im i } * …
  · rw [integral_const_mul, ← hab.multiplyAtZero_eq hc (h.powers hjk), multiplyAtZero]

/-- The multiplier is a polynomial in a Gaussian, so it only combines bare moments. -/
theorem multiplyAtZero_dressed (m n : ℕ) :
    multiplyAtZero (fun k =>
        endGaussians (m * up_beta) (n * up_beta) q k * pairSymbol polySymbol q k -
          if m + n = 0 then 1 else 0) (modelWave q) =
      dressedMoment m n ‖q‖ := by
  have hs := multiplyAtZero_sum
    (s := {p ∈ range (up_degree + 1) ×ˢ range (up_degree + 1) | ¬m + p.1 + (n + p.2) = 0})
    (fun p hp => isSchwartz_endGaussians (h.powers (Finset.mem_filter.1 hp).2).3 q)
    (h.memLp_modelWave q) fun p => ⟨up_outer_re p.1 p.2, up_outer_im p.1 p.2⟩
  refine (congrArg (multiplyAtZero · _) (funext fun k => ?_)).trans (hs.trans ?_)
  --> k : Space
  --> ⊢ (… - if m + n = 0 then 1 else 0) = ∑ i ∈ range (up_degree + 1) ×ˢ range (up_degree + 1) with ¬m + i.1 + (n + i.2) = 0, { re := up_outer_re i.1 i.2, im := up_outer_im i.1 i.2 } * endGaussians (↑(m + i.1) * up_beta) (↑(n + i.2) * up_beta) q k
  · rw [Finset.filter_not, Finset.sum_sdiff_eq_sub (Finset.filter_subset _ _), Finset.sum_filter]
    --> ⊢ … = ∑ x ∈ …, { re := up_outer_re x.1 x.2, im := up_outer_im x.1 x.2 } * endGaussians (↑(m + x.1) * up_beta) (↑(n + x.2) * up_beta) q k - ∑ a ∈ range (up_degree + 1) ×ˢ range (up_degree + 1), if m + a.1 + (n + a.2) = 0 then { re := up_outer_re a.1 a.2, im := up_outer_im a.1 a.2 } * endGaussians (↑(m + a.1) * up_beta) (↑(n + a.2) * up_beta) q k else 0
    refine congrArg₂ _ ?_ ?_
    --> ⊢ endGaussians (↑m * up_beta) (↑n * up_beta) q k * pairSymbol polySymbol q k = ∑ x ∈ range (up_degree + 1) ×ˢ range (up_degree + 1), { re := up_outer_re x.1 x.2, im := up_outer_im x.1 x.2 } * endGaussians (↑(m + x.1) * up_beta) (↑(n + x.2) * up_beta) q k
    · simp only [pairSymbol, polySymbol_mul_conj, Finset.sum_product, Finset.mul_sum]
      --> ⊢ ∑ x ∈ range (up_degree + 1), ∑ i ∈ range (up_degree + 1), … * ({ re := up_outer_re x i, im := up_outer_im x i } * ↑(gaussian (↑x * up_beta) (k + 2⁻¹ • q) * gaussian (↑i * up_beta) (k + -(2⁻¹ • q)))) = ∑ x ∈ range (up_degree + 1), ∑ x_1 ∈ range (up_degree + 1), { re := up_outer_re x x_1, im := up_outer_im x x_1 } * endGaussians (↑(m + x) * up_beta) (↑(n + x_1) * up_beta) q k
      exact sum_congr rfl fun _ _ =>
        sum_congr rfl fun _ _ => by push_cast [endGaussians, add_mul, gaussian_add]; /-> x✝² : x✝³ ∈ range (up_degree + 1);  x✝ : x✝¹ ∈ range (up_degree + 1)  ⊢ (long) -/ ring
    --> ⊢ (if m + n = 0 then 1 else 0) = …
    · rw [Finset.sum_eq_single_of_mem (0, 0) (by simp)
        fun p _ hp => ite_eq_right fun _ => hp (by ext <;> simp only <;> omega)]
      --> ⊢ (if m + n = 0 then 1 else 0) = if m + (0, 0).1 + (n + (0, 0).2) = 0 then { re := up_outer_re (0, 0).1 (0, 0).2, im := up_outer_im (0, 0).1 (0, 0).2 } * endGaussians (↑(m + (0, 0).1) * up_beta) (↑(n + (0, 0).2) * up_beta) q k else 0
      exact ite_congr rfl (fun h => by
        --> h : m + (0, 0).1 + (n + (0, 0).2) = 0
        --> ⊢ 1 = { re := up_outer_re (0, 0).1 (0, 0).2, im := up_outer_im (0, 0).1 (0, 0).2 } * endGaussians (↑(m + (0, 0).1) * up_beta) (↑(n + (0, 0).2) * up_beta) q k
        simp [Nat.add_eq_zero_iff.1 (show m + n = 0 from h), endGaussians, gaussian_zero,
          up_outer_re, up_outer_im, up_poly_re, up_poly_im, Complex.ext_iff]) fun _ => rfl
  --> ⊢ ∑ i ∈ range (up_degree + 1) ×ˢ range (up_degree + 1) with ¬m + i.1 + (n + i.2) = 0, { re := up_outer_re i.1 i.2, im := up_outer_im i.1 i.2 } * multiplyAtZero (endGaussians (↑(m + i.1) * up_beta) (↑(n + i.2) * up_beta) q) (modelWave q) = dressedMoment m n ‖q‖
  · rw [Finset.sum_filter, Finset.sum_product]
    --> ⊢ (∑ x ∈ range (up_degree + 1), ∑ y ∈ range (up_degree + 1), if ¬m + (x, y).1 + (n + (x, y).2) = 0 then { re := up_outer_re (x, y).1 (x, y).2, im := up_outer_im (x, y).1 (x, y).2 } * multiplyAtZero (endGaussians (↑(m + (x, y).1) * up_beta) (↑(n + (x, y).2) * up_beta) q) (modelWave q) else 0) = dressedMoment m n ‖q‖
    refine sum_congr rfl fun _ _ => sum_congr rfl fun _ _ => ?_
    --> x✝² : x✝³ ∈ range (up_degree + 1);  x✝ : x✝¹ ∈ range (up_degree + 1)
    --> ⊢ (if ¬m + (x✝³, x✝¹).1 + (n + (x✝³, x✝¹).2) = 0 then { re := up_outer_re (x✝³, x✝¹).1 (x✝³, x✝¹).2, im := up_outer_im (x✝³, x✝¹).1 (x✝³, x✝¹).2 } * multiplyAtZero (endGaussians (↑(m + (x✝³, x✝¹).1) * up_beta) (↑(n + (x✝³, x✝¹).2) * up_beta) q) (modelWave q) else 0) = { re := up_outer_re x✝³ x✝¹, im := up_outer_im x✝³ x✝¹ } * bareMoment (m + x✝³) (n + x✝¹) ‖q‖
    split_ifs with h₀
    --> h₀ : m + (x✝³, x✝¹).1 + (n + (x✝³, x✝¹).2) = 0
    --> ⊢ 0 = { re := up_outer_re x✝³ x✝¹, im := up_outer_im x✝³ x✝¹ } * bareMoment (m + x✝³) (n + x✝¹) ‖q‖
    · rw [bareMoment, ite_eq_left h₀, mul_zero]
    --> h₀ : ¬m + (x✝³, x✝¹).1 + (n + (x✝³, x✝¹).2) = 0
    --> ⊢ { re := up_outer_re (x✝³, x✝¹).1 (x✝³, x✝¹).2, im := up_outer_im (x✝³, x✝¹).1 (x✝³, x✝¹).2 } * multiplyAtZero (endGaussians (↑(m + (x✝³, x✝¹).1) * up_beta) (↑(n + (x✝³, x✝¹).2) * up_beta) q) (modelWave q) = { re := up_outer_re x✝³ x✝¹, im := up_outer_im x✝³ x✝¹ } * bareMoment (m + x✝³) (n + x✝¹) ‖q‖
    · rw [h.multiplyAtZero_bare q h₀]

/-- For the trial function, this moment depends only on the length of `q`. -/
theorem multiplyAtZero_trial :
    multiplyAtZero (fun k => trialWave q k * pairSymbol polySymbol q k) (modelWave q) =
      trialMoment ‖q‖ := by
  simp only [trialWave, Finset.sum_mul, mul_assoc _ _ (pairSymbol _ _ _)]
  --> ⊢ multiplyAtZero (fun k => ∑ x ∈ range up_trial_size, ↑(gaussian (up_trial_s x) q) * { re := up_trial_re x, im := up_trial_im x } * (endGaussians (↑(up_trial_j x) * up_beta) (↑(up_trial_k x) * up_beta) q k * pairSymbol polySymbol q k)) (modelWave q) = trialMoment ‖q‖
  rw [multiplyAtZero_sum (fun i hi =>
      isSchwartz_mul_symbol (h.isSchwartz_trial q i hi) (isSchwartz_pairSymbol h.isSchwartz q))
    (h.memLp_modelWave q)]
  --> ⊢ ∑ i ∈ range up_trial_size, ↑(gaussian (up_trial_s i) q) * { re := up_trial_re i, im := up_trial_im i } * multiplyAtZero (fun k => endGaussians (↑(up_trial_j i) * up_beta) (↑(up_trial_k i) * up_beta) q k * pairSymbol polySymbol q k) (modelWave q) = trialMoment ‖q‖
  exact sum_congr rfl fun i hi => by
    --> i : ℕ;  hi : i ∈ range up_trial_size
    --> ⊢ … = ↑(rexp (-up_trial_s i * ‖q‖ ^ 2)) * ({ re := up_trial_re i, im := up_trial_im i } * dressedMoment (up_trial_j i) (up_trial_k i) ‖q‖)
    simp only [← h.multiplyAtZero_dressed, ite_eq_right (h.trial_valid i (mem_range.1 hi)).2.ne',
      sub_zero, mul_assoc, gaussian]

/-- The numerics evaluate our integrand. -/
theorem up_integrand_eq (x : ℝ) : (radialIntegrand x).re = up_integrand x := by
  unfold up_integrand
  extract_lets half bareRe bareIm re im exchange
  --> half : ℕ → ℕ → ℕ → ℝ;  bareRe bareIm re im : ℕ → ℕ → ℝ;  exchange : ℝ
  --> ⊢ (radialIntegrand x).re = 4 * π * re 0 0 + up_minorant x * (2 * π * (re 0 0 ^ 2 + im 0 0 ^ 2) - x ^ 2 * exchange)
  have hb (j k) : bareMoment j k x = ⟨bareRe j k, bareIm j k⟩ := by
    simp only [bareMoment, bareRe, bareIm, half, add_comm k j]
    split_ifs with h₀
    --> h₀ : j + k = 0
    --> ⊢ 0 = { re := ∑ x ∈ range up_model_size, up_model_re x * (0 + 0), im := ∑ x ∈ range up_model_size, up_model_im x * (0 - 0) }
    · simp [Complex.ext_iff]
    --> h₀ : ¬j + k = 0  ⊢ (long)
    rw [sum_tau (up_pairing · · · _ _ x), Complex.ext_iff, Complex.re_sum, Complex.im_sum]
    constructor <;> refine sum_congr rfl fun i hi => ?_ <;>
      obtain ⟨ha, hb, hc⟩ := h.model_valid i (mem_range.1 hi) <;>
      simp only [Complex.add_re, Complex.add_im, Complex.re_mul_ofReal, Complex.im_mul_ofReal,
        Exponents.multiplyAtZero_swap ⟨hb, ha.le, by positivity⟩ hc (h.powers h₀)] <;> ring
  have hd (m n) : dressedMoment m n x = ⟨re m n, im m n⟩ := by
    simp only [dressedMoment, hb, Complex.ext_iff, Complex.re_sum, Complex.im_sum, Complex.mul_re,
      Complex.mul_im, re, im, and_self]
  simp only [radialIntegrand_re, trialMoment, hd, Complex.re_sum, Complex.re_ofReal_mul,
    Complex.sq_norm, Complex.normSq_mk, ← sq]
  --> ⊢ 4 * π * re 0 0 + up_minorant x * (2 * π * (re 0 0 ^ 2 + im 0 0 ^ 2) - x ^ 2 * ∑ x_1 ∈ range up_trial_size, rexp (-up_trial_s x_1 * x ^ 2) * ({ re := up_trial_re x_1, im := up_trial_im x_1 } * { re := re (up_trial_j x_1) (up_trial_k x_1), im := im (up_trial_j x_1) (up_trial_k x_1) }).re) = …
  rfl

/-- The integrand is entire, with the numerics' bound in a strip. That controls the quadrature. -/
theorem stripBound (Y σ : ℝ) : StripBound Y σ (up_integrand_bound Y σ) radialIntegrand := by
  have hC (x y : ℝ) : ‖Complex.mk x y‖ ≤ |x| + |y| := Complex.norm_le_abs_re_add_abs_im _
  have hb (σ j k) : StripBound Y σ (up_bare_bound j k Y σ) (bareMoment j k) := by
    unfold up_bare_bound bareMoment
    --> ⊢ StripBound Y σ (if j + k = 0 then 0 else ∑ i ∈ range up_tau_size, (|up_tau_re i| + |up_tau_im i|) * up_pairing_bound (up_tau_a i) (up_tau_b i) (up_tau_c i) (↑j * up_beta) (↑k * up_beta) Y σ) fun x => if j + k = 0 then 0 else ∑ i ∈ range up_tau_size, { re := up_tau_re i, im := up_tau_im i } * ↑(up_pairing (up_tau_a i) (up_tau_b i) (up_tau_c i) (↑j * up_beta) (↑k * up_beta) x)
    split_ifs with h₀
    --> h₀ : j + k = 0  ⊢ StripBound Y σ 0 fun x => 0
    exacts [.zero,
      .sum fun i hi => ((h.tau hi).1.stripBound (h.tau hi).2 (h.powers h₀) Y σ).const_mul (hC _ _)]
  have hd (σ m n) := StripBound.sum (n := up_degree + 1) fun j _ =>
    .sum (n := up_degree + 1) fun k _ =>
      (hb σ (m + j) (n + k)).const_mul (hC (up_outer_re j k) (up_outer_im j k))
  --> hd : ∀ (σ : ℝ) (m n : ℕ), StripBound Y σ (∑ i ∈ range (up_degree + 1), ∑ i_1 ∈ range (up_degree + 1), (|up_outer_re i i_1| + |up_outer_im i i_1|) * up_bare_bound (m + i) (n + i_1) Y σ) fun x => ∑ i ∈ range (up_degree + 1), ∑ i_1 ∈ range (up_degree + 1), { re := up_outer_re i i_1, im := up_outer_im i i_1 } * bareMoment (m + i) (n + i_1) x
  have hg {s} (hs : 0 ≤ s) := StripBound.gaussian (Y := Y) (σ := 0) (c := s * Y ^ 2) hs fun x => by
    --> s : ℝ;  hs : 0 ≤ s;  x : ℝ  ⊢ s * Y ^ 2 - s * x ^ 2 ≤ s * Y ^ 2 + -0 * x
    linear_combination s * sq_nonneg x
  --> hg : ∀ {s : ℝ}, 0 ≤ s → StripBound Y 0 (rexp (s * Y ^ 2)) fun x => ↑(rexp (-s * x ^ 2))
  have hm := StripBound.sum fun i hi =>
    (hg (h.minorant_valid i hi).2).const_mul (Complex.norm_real (up_minorant_height i)).le
  --> hm : StripBound Y 0 (∑ i ∈ range up_minorant_size, ‖up_minorant_height i‖ * rexp (up_minorant_steepness i * Y ^ 2)) fun x => ∑ i ∈ range up_minorant_size, ↑(up_minorant_height i) * ↑(rexp (-up_minorant_steepness i * x ^ 2))
  have ht := StripBound.sum fun i hi => (hg (h.trial_valid i hi).1.le).mul
    ((hd (σ + 1) (up_trial_j i) (up_trial_k i)).const_mul (hC (up_trial_re i) (up_trial_im i)))
    (zero_add _)
  simp only [← Complex.ofReal_mul, ← Complex.ofReal_sum] at hm
  --> hm : StripBound Y 0 … fun x => ↑(∑ i ∈ range up_minorant_size, up_minorant_height i * rexp (-up_minorant_steepness i * x ^ 2))
  exact (((hd (σ + 1) 0 0).mono (lt_add_one σ).le).const_mul
      (Complex.norm_of_nonneg (mul_pos four_pos pi_pos).le).le).add <|
    hm.mul ((((hd _ 0 0).mul (hd _ 0 0).conjugate (add_halves σ)).const_mul
      (Complex.norm_of_nonneg two_pi_pos.le).le).add
      (StripBound.neg_sq.mul ht (by ring))) (zero_add σ)

/-- The interaction of opposite spins, the Hartree energy, and the linear term of the exchange. -/
theorem waveIntegralLe_quadrature (L : ℝ) :
    WaveIntegralLe
      (fun q => waveEnergy polySymbol L (up_minorant ‖q‖) q (trialWave q) (modelWave q) +
        up_minorant ‖q‖ *
          (L * sqNorm (modelWave q) - (∫ d, ‖d‖ * ‖kernelOf (trialWave q) d‖ ^ 2) / 2))
      up_quadrature := by
  obtain ⟨h₁, h₂, h₃⟩ := h.midpoint_valid
  --> h₁ : 0 < up_midpoint_step;  h₂ : 0 < up_midpoint_strip;  h₃ : 0 < up_midpoint_decay
  let E (x : ℝ) := (radialIntegrand x).re / x ^ 2
  have hE : Set.EqOn (fun x => x ^ 2 * E x) (fun x => (radialIntegrand x).re) (.Ioi 0) :=
    fun x hx => mul_div_cancel₀ _ (pow_pos hx 2).ne'
  refine ⟨(E ‖·‖), (integrable_fun_norm_addHaar volume).2 ?_,
    (volume.ae_ne 0).mono fun q hq => le_of_eq ?_, ?_⟩
  --> ⊢ IntegrableOn (fun y => y ^ (Module.finrank ℝ Space - 1) • E y) (Set.Ioi 0) volume
  · simpa using ((h.stripBound 0 1).integrable le_rfl one_pos).re.integrableOn.congr_fun
      hE.symm measurableSet_Ioi
  --> q : Space;  hq : q ≠ 0  ⊢ … q = (fun x => E ‖x‖) q
  · have h₀ : multiplyAtZero (pairSymbol polySymbol q · - 1) (modelWave q) =
        dressedMoment 0 0 ‖q‖ := by
      simpa [endGaussians, gaussian_zero] using h.multiplyAtZero_dressed q 0 0
    have := norm_ne_zero_iff.2 hq
    --> this : ‖q‖ ≠ 0
    simp only [waveEnergy, h₀, h.multiplyAtZero_trial, E, radialIntegrand_re, coulombHat]
    field_simp; ring
  --> ⊢ (∫ (q : Space), (fun x => E ‖x‖) q) / (2 * π) ^ 3 ≤ up_quadrature
  rw [integral_comp_norm_space, setIntegral_congr_fun measurableSet_Ioi hE, mul_div_right_comm]
  --> ⊢ 4 * π / (2 * π) ^ 3 * ∫ (x : ℝ) in Set.Ioi 0, (radialIntegrand x).re ∂volume ≤ up_quadrature
  refine mul_le_mul_of_nonneg_left (((h.stripBound _ 1).integral_le h₂ one_pos
    (h.stripBound _ _) h₃ h₁ up_midpoint_nodes).trans_eq ?_) (by positivity)
  simp only [h.up_integrand_eq, up_midpoint_error, div_one]

end TermChecks

end Jellium.OneSided

end Jellium.Upper.OneSided.Integrand

section Jellium.Upper.OneSided.Covariance

/-!
# The covariance of kicks in the Fermi sea

A kick `u` turns the sea into `Z[u] exp X` applied to the sea, where `X = Q u P T[u]⁻¹` creates a
particle and a hole (Thouless). A density `g` creates the single pair `Q g P`. So the covariance of
kicks exceeds that of their one-pair parts, which exceeds the part that `g` explains.

That is `isPSD_seaDet`. We say that one kernel *exceeds* another if their difference is positive
semidefinite.
-/

open MeasureTheory Filter Topology Jellium.Kick Jellium.Math
open scoped Shortcuts ComplexConjugate ComplexOrder ComplexInnerProductSpace

namespace Jellium.OneSided

variable {X : Type} {m : ℝ} {g : Space → ℂ}

/-- The overlaps of Slater determinants form a positive kernel. -/
theorem isPSD_det_inner {ι : Type} [Fintype ι] [DecidableEq ι] (v : X → ι → Orbital) :
    IsPSD fun x y => (Matrix.of fun a b => ⟪v y a, v x b⟫).det := by
  have h (x y) := andreief (φ := fun a => (v y a).toFun) (χ := fun a => (v x a).toFun)
    fun a b => (v y a).memLp.star.integrable_mul (v x b).memLp
  --> h : ∀ (x y : X), Integrable (fun z => (starRingEnd ℂ) (slater (fun a => (v y a).toFun) z) * slater (fun a => (v x a).toFun) z) (Measure.pi fun x => volume) ∧ (∫ (z : ι → Space), (starRingEnd ℂ) (slater (fun a => (v y a).toFun) z) * slater (fun a => (v x a).toFun) z ∂Measure.pi fun x => volume) = ↑(Fintype.card ι).factorial * (overlapMatrix volume (fun a => (v y a).toFun) fun a => (v x a).toFun).det
  simp only [mul_comm (conj _), overlapMatrix, ← Orbital.inner_eq] at h
  --> h : ∀ (x y : X), Integrable (fun z => slater (fun a => (v x a).toFun) z * …) (Measure.pi fun x => volume) ∧ (∫ (z : ι → Space), slater (fun a => (v x a).toFun) z * … ∂Measure.pi fun x => volume) = ↑(Fintype.card ι).factorial * (Matrix.of fun a b => ⟪v y a, v x b⟫).det
  refine ((IsPSD.integral (fun z => .rankOne fun x => slater (fun a => (v x a).toFun) z)
    fun x y => (h x y).1).const_mul
    (inv_nonneg.2 (Fintype.card ι).factorial.cast_nonneg)).congr fun x y => ?_
  --> x y : X
  --> ⊢ (↑(↑(Fintype.card ι).factorial)⁻¹ * ∫ (s : ι → Space), slater (fun a => (v x a).toFun) s * (starRingEnd ℂ) (slater (fun a => (v y a).toFun) s) ∂Measure.pi fun x => volume) = …
  rw [(h x y).2, Complex.ofReal_inv, Complex.ofReal_natCast,
    inv_mul_cancel_left₀ (by simp [Nat.factorial_ne_zero])]

open Polynomial in
/-- Beyond its first two terms, Fredholm's series has the principal minors of two or more rows. -/
theorem det_one_add_sub_trace {ι : Type} [Fintype ι] [DecidableEq ι] (M : Matrix ι ι ℂ) :
    (1 + M).det - 1 - M.trace =
      ∑ k ∈ .range (Fintype.card ι), ∑ s ∈ Finset.univ.powersetCard (k + 2),
        (M.submatrix (Subtype.val : s → ι) Subtype.val).det := by
  have hev (t : ℂ) : (1 + (.X : ℂ[X]) • M.map C).det.eval t = (1 + t • M).det := by
    rw [← coe_evalRingHom, RingHom.map_det, map_add, map_one]
    --> ⊢ (1 + (evalRingHom t).mapMatrix (X • M.map ⇑C)).det = (1 + t • M).det
    exact congrArg (fun A => Matrix.det (1 + A)) (by ext; /-> i✝ j✝ : ι  ⊢ (evalRingHom t).mapMatrix (X • M.map ⇑C) i✝ j✝ = (t • M) i✝ j✝ -/ simp [mul_comm t])
  have h := eval_eq_sum_range' (p := (1 + (.X : ℂ[X]) • M.map C).det) (n := Fintype.card ι + 1 + 1)
    (Nat.lt_succ_of_le
      (Nat.le_succ_of_le (by simpa [add_comm] using natDegree_det_X_add_C_le M 1))) 1
  --> h : eval 1 (1 + X • M.map ⇑C).det = ∑ i ∈ Finset.range (Fintype.card ι + 1 + 1), (1 + X • M.map ⇑C).det.coeff i * 1 ^ i
  rw [Finset.sum_range_succ', Finset.sum_range_succ'] at h
  --> h : eval 1 (1 + X • M.map ⇑C).det = ∑ k ∈ Finset.range (Fintype.card ι), (1 + X • M.map ⇑C).det.coeff (k + 1 + 1) * 1 ^ (k + 1 + 1) + (1 + X • M.map ⇑C).det.coeff (0 + 1) * 1 ^ (0 + 1) + (1 + X • M.map ⇑C).det.coeff 0 * 1 ^ 0
  simp only [one_pow, mul_one, zero_add, Matrix.coeff_det_one_add_X_smul_one,
    coeff_zero_eq_eval_zero, hev, one_smul, zero_smul, add_zero, Matrix.det_one] at h
  --> h : (1 + M).det = ∑ x ∈ Finset.range (Fintype.card ι), (1 + X • M.map ⇑C).det.coeff (x + 1 + 1) + M.trace + 1
  simp only [h, add_sub_cancel_right, Matrix.coeff_det_one_add_X_smul_eq_sum_minors]

/-- The overlaps of the parts with two or more pairs form a positive kernel. -/
theorem isPSD_fredholmDet {A : X → Orbital →L[ℂ] Orbital} (hA : ∀ x, IsHS (A x)) :
    IsPSD fun x y => fredholmDet (1 + star (A y) * A x) - 1 - hsInner (A y) (A x) := by
  have h (x y) := (hA y).star.isTraceClass_mul (hA x)
  --> h : ∀ (x y : X), IsTraceClass (star (A y) * A x)
  refine .of_tendsto (.of_forall fun s => ?_) fun x y =>
    ((HasDet.one.add (h x y)).tendsto_det.sub_const 1).sub (h x y).tendsto_trace
  --> s : Finset (BasisIndex Orbital)
  --> ⊢ IsPSD fun x y => (finiteSection s (1 + star (A y) * A x)).det - 1 - (finiteSection s (star (A y) * A x)).trace
  simp only [finiteSection_add, finiteSection_one, det_one_add_sub_trace]
  --> ⊢ IsPSD fun x y => ∑ k ∈ Finset.range (Fintype.card ↥s), ∑ s_1 ∈ Finset.powersetCard (k + 2) Finset.univ, (….submatrix Subtype.val Subtype.val).det
  simp only [finiteSection, mul_apply_eq_comp, inner_star_apply]
  --> ⊢ IsPSD fun x y => ∑ x_1 ∈ Finset.range (Fintype.card ↥s), ∑ x_2 ∈ Finset.powersetCard (x_1 + 2) Finset.univ, ((Matrix.of fun i j => ⟪(A y) (fixedBasis ↑i), (A x) (fixedBasis ↑j)⟫).submatrix Subtype.val Subtype.val).det
  exact .sum _ fun _ => .sum _ fun t => isPSD_det_inner fun x (a : t) => A x (fixedBasis a.1.1)

/-- The response is the overlap of the one-pair parts. -/
theorem integral_conj_mul_seaResponse {u : Space → ℂ} (hu : IsKick u) {R : Orbital →L[ℂ] Orbital}
    (hR : toeplitz 1 u * R = 1) (hg : MemLp g ⊤) (hi : Integrable g) :
    ∫ t, conj (g t) * seaResponse u t =
      seaDet 1 u * hsInner (excitation 1 g) (excitation 1 u * R) := by
  have he := isFrame_fermiVec 1
  --> he : IsFrame (fermiVec 1) (fermiKernel 1 0)
  have i₁ : Integrable fun t => conj (g t) := Complex.conjCLE.integrable_comp_iff.2 hi
  have i₂ : Integrable fun t => conj (g t) * u t := i₁.mul_of_top_left hu.memLp
  have hQ : (1 - fermiProj 1) * toeplitz 1 u = 1 - fermiProj 1 := by
    simp only [toeplitz, mul_add, ← mul_assoc, mul_one_sub,
      (isStarProjection_fermiProj 1).one_sub_mul_self, zero_mul, sub_zero, add_zero]
  -- The product of the two pair amplitudes is `T[g⋆ u] - T[g⋆] T[u]`.
  have h := eq_sub_of_add_eq' (toeplitz_mul 1 (memLp_conj hg) hu.memLp).symm
  --> h : star (excitation 1 fun x => (starRingEnd ℂ) ((starRingEnd ℂ) (g x))) * excitation 1 u = (toeplitz 1 fun x => (starRingEnd ℂ) (g x) * u x) - (toeplitz 1 fun x => (starRingEnd ℂ) (g x)) * toeplitz 1 u
  simp only [Complex.conj_conj] at h
  --> h : star (excitation 1 fun x => g x) * excitation 1 u = …
  rw [toeplitz, toeplitz, fermiProj_mulOp_fermiProj 1 ((memLp_conj hg).fun_mul hu.memLp) i₂,
    fermiProj_mulOp_fermiProj 1 (memLp_conj hg) i₁, add_mul, hQ, add_sub_add_left_eq_sub] at h
  -- The trace of a multiplication in the sea is an integral over points.
  --> h : … = (mixture volume (fermiVec 1) fun i => (starRingEnd ℂ) (g i) * u i) - (mixture volume (fermiVec 1) fun x => (starRingEnd ℂ) (g x)) * toeplitz 1 u
  have htr := (he.hasSum_inner_mixture i₂ 1 R).unique
    ((he.isTraceClass_mixture i₂).mul_right R).hasSum
  --> htr : ∫ (x : Space), (starRingEnd ℂ) (g x) * u x * ⟪(star R) (fermiVec 1 x), (star 1) (fermiVec 1 x)⟫ ∂volume = trace ((mixture volume (fermiVec 1) fun t => (starRingEnd ℂ) (g t) * u t) * R)
  rw [hsInner, ← mul_assoc, h, sub_mul, mul_assoc, hR, mul_one,
    ((he.isTraceClass_mixture i₂).mul_right R).trace_sub (he.isTraceClass_mixture i₁), ← htr,
    trace_mixture_fermiVec 1 i₁, ← integral_mul_const]
  --> ⊢ … = seaDet 1 u * (∫ (x : Space), (starRingEnd ℂ) (g x) * u x * ⟪(star R) (fermiVec 1 x), (star 1) (fermiVec 1 x)⟫ ∂volume - ∫ (a : Space), (starRingEnd ℂ) (g a) * ↑(fermiKernel 1 0))
  simp only [star_one, one_apply_eq_self]
  --> ⊢ … = seaDet 1 u * (∫ (x : Space), (starRingEnd ℂ) (g x) * u x * ⟪(star R) (fermiVec 1 x), fermiVec 1 x⟫ ∂volume - …)
  rw [← integral_sub (i₂.mul_bdd (Continuous.aestronglyMeasurable (by fun_prop))
      (.of_forall fun t => he.norm_inner_apply_le (star R) t t)) (i₁.mul_const _),
    ← integral_const_mul]
  --> ⊢ … = ∫ (a : Space), seaDet 1 u * ((starRingEnd ℂ) (g a) * u a * ⟪(star R) (fermiVec 1 a), fermiVec 1 a⟫ - …)
  refine integral_congr_ae (.of_forall fun t => ?_)
  --> t : Space  ⊢ (fun t => …) t = (fun a => …) t
  beta_reduce
  -- At each point, Cramer's rule gives the response.
  --> ⊢ … = seaDet 1 u * ((starRingEnd ℂ) (g t) * u t * ⟪(star R) (fermiVec 1 t), fermiVec 1 t⟫ - (starRingEnd ℂ) (g t) * ↑(fermiKernel 1 0))
  rw [seaResponse, hu.seaMoment_eq 1 _ _ (w := fun j => R (fermiVec 1 (![t] j))) fun _ => by
      --> x✝ : Fin (Nat.succ 0)  ⊢ (toeplitz 1 u) (R (fermiVec 1 (![t] x✝))) = fermiVec 1 (![t] x✝)
      rw [← mul_apply_eq_comp, hR, one_apply_eq_self],
    Matrix.det_fin_one, Matrix.of_apply, Matrix.cons_val_zero, ← inner_star_apply, star_star]
  --> ⊢ (starRingEnd ℂ) (g t) * (u t * (seaDet 1 u * ⟪fermiVec 1 t, R (fermiVec 1 t)⟫) - ↑(fermiKernel 1 0) * seaDet 1 u) = seaDet 1 u * ((starRingEnd ℂ) (g t) * u t * ⟪fermiVec 1 t, R (fermiVec 1 t)⟫ - …)
  ring

/-- **The covariance of kicks exceeds the part that the density `g` explains.** -/
theorem isPSD_seaDet {u : X → Space → ℂ} (hu : ∀ x, IsKick (u x))
    (hT : ∀ x, IsUnit (toeplitz 1 (u x)))
    (hg : MemLp g ⊤) (hi : Integrable g) (hm : 0 ≤ m) (h : m * hsNorm (excitation 1 g) ^ 2 ≤ 1) :
    IsPSD fun x y =>
      seaDet 1 (fun z => conj (u y z) * u x z) - seaDet 1 (u x) * conj (seaDet 1 (u y)) -
        m * ((∫ t, conj (g t) * seaResponse (u x) t) *
          conj (∫ t, conj (g t) * seaResponse (u y) t)) := by
  choose R hR hR' using fun x => isUnit_iff_exists.1 (hT x)
  --> R : X → Orbital →L[ℂ] Orbital;  hR : ∀ (x : X), toeplitz 1 (u x) * R x = 1
  --> hR' : ∀ (x : X), R x * toeplitz 1 (u x) = 1
  have hA (x) := ((hu x).isHS 1).mul_right (R x)
  --> hA : ∀ (x : X), IsHS (excitation 1 (u x) * R x)
  rw [← (isHS_excitation 1 hg hi).norm_vec] at h
  --> h : m * ‖⋯.vec‖ ^ 2 ≤ 1
  refine (((isPSD_fredholmDet hA).add ((isPSD_inner_sub _ hm h).comp fun x => (hA x).vec)).scale
    fun x => seaDet 1 (u x)).congr fun x y => ?_
  --> x y : X
  --> ⊢ … * (fredholmDet (1 + star (excitation 1 (u y) * R y) * (excitation 1 (u x) * R x)) - 1 - hsInner (excitation 1 (u y) * R y) (excitation 1 (u x) * R x) + (⟪⋯.vec, ⋯.vec⟫ - ↑m * (⟪⋯.vec, ⋯.vec⟫ * (starRingEnd ℂ) ⟪⋯.vec, ⋯.vec⟫))) = (seaDet 1 fun z => (starRingEnd ℂ) (u y z) * u x z) - seaDet 1 (u x) * (starRingEnd ℂ) (seaDet 1 (u y)) - …
  rw [((hu y).conjugate.seaDet_mul 1 (hu x) (R := star (R y))
    (by rw [← star_toeplitz 1 (hu y).memLp, ← star_mul, hR', star_one]) (hR' x)).2.2]
  --> ⊢ … = (seaDet 1 fun x => (starRingEnd ℂ) (u y x)) * fredholmDet (1 + star (R y) * star (excitation 1 fun x => (starRingEnd ℂ) ((starRingEnd ℂ) (u y x))) * (excitation 1 (u x) * R x)) * seaDet 1 (u x) - … - …
  simp only [IsHS.inner_vec, integral_conj_mul_seaResponse (hu _) (hR _) hg hi, (hu _).seaDet_conj,
    star_mul, Complex.conj_conj, map_mul]
  ring

end Jellium.OneSided

end Jellium.Upper.OneSided.Covariance

section Jellium.Upper.OneSided.Inequality

/-!
# The potential energy of the one-sided kick

Let `J` act only between opposite spins, and the multiplier only on the up spins. The down spins
then stay a free sea, and for each of their configurations the up spins are a Slater determinant.
Before the multiplier, its density matrix is `P(x - y)` times the phase of the dipole `(x, y)`. We
find the mean and the covariances of this random matrix, and apply `IsStationary.energy_le`.

The result is `IsGentle.kickedPotential_le`, which mentions no certificate.
-/

open MeasureTheory Filter Topology Jellium.Kick Jellium.Math
open scoped Shortcuts ComplexConjugate ComplexOrder Real

namespace Jellium.OneSided

variable (J : Space → ℝ)

/-- The pair function that is `J` between opposite spins and zero between equal ones. -/
def oppositeSpins (σ τ : Bool) : Space → ℝ := bif σ == τ then fun _ => 0 else J

/-- The mean of the up spins' density matrix. -/
noncomputable def meanMatrix (d : Dipole) : ℂ :=
  fermiKernel 1 (d.1 - d.2) * seaDet 1 (dipoleKick J d)

/-- The covariance of the up spins' density matrix with the density of the down spins at the
origin. -/
noncomputable def crossCov (d : Dipole) : ℂ :=
  fermiKernel 1 (d.1 - d.2) * seaResponse (dipoleKick J d) 0

/-- The covariance of two entries of the up spins' density matrix. -/
noncomputable def selfCov (d d' : Dipole) : ℂ :=
  fermiKernel 1 (d.1 - d.2) * fermiKernel 1 (d'.1 - d'.2) *
      seaDet 1 (fun z => conj (dipoleKick J d' z) * dipoleKick J d z) -
    meanMatrix J d * conj (meanMatrix J d')

/-- The spectral density `ν S(q)` of the density of one spin in the free gas. -/
noncomputable def seaSpectrum (q : Space) : ℝ :=
  fermiKernel 1 0 - (hat (fun r => fermiKernel 1 r ^ 2) q).re

theorem dipoleKick_zero (d : Dipole) : dipoleKick (fun _ => 0) d = fun _ => 1 := by
  ext; /-> x✝ : Space  ⊢ dipoleKick (fun x => 0) d x✝ = 1 -/ simp [dipoleKick]

theorem dipoleKick_swap (x y : Space) :
    dipoleKick J (y, x) = fun z => conj (dipoleKick J (x, y) z) := by
  ext; /-> ⊢ dipoleKick J (y, x) x✝ = (starRingEnd ℂ) (dipoleKick J (x, y) x✝) -/ simp only [dipoleKick, conj_cis, neg_sub]

theorem dipoleKick_translate (a : Space) (d : Dipole) (z : Space) :
    dipoleKick J ((a, a) + d) (a + z) = dipoleKick J d z := by
  simp only [dipoleKick, Prod.fst_add, Prod.snd_add, add_sub_add_left_eq_sub]

theorem seaDet_translate {u : Space → ℂ} (hu : IsKick u) (a : Space) :
    seaDet 1 u = seaDet 1 fun z => u (a + z) :=
  (hu.seaDet_motion 1 (.refl ℝ _) a).symm

theorem isBdd_fermiKernel : IsBdd fun r => (fermiKernel 1 r : ℂ) :=
  ⟨by fun_prop, _, fun r => (Complex.norm_real _).trans_le (abs_fermiKernel_le 1 r)⟩

theorem integrable_fermiKernel_sq' : Integrable fun r => (fermiKernel 1 r ^ 2 : ℂ) :=
  mod_cast (integrable_fermiKernel_sq 1).ofReal (𝕜 := ℂ)

/-- The sea's density fluctuation in a wide wave packet tends to its spectrum. -/
theorem tendsto_hsNorm_wavePacket (q : Space) :
    Tendsto (fun a => hsNorm (excitation 1 (wavePacket q a)) ^ 2 / gaussianMass (a + a)) (𝓝[>] 0)
      (𝓝 (seaSpectrum q)) := by
  refine (((Complex.continuous_re.tendsto _).comp
    (tendsto_wavePacket integrable_fermiKernel_sq' q)).const_sub _).congr'
    (eventually_nhdsWithin_of_forall fun a (ha : 0 < a) => ?_)
  --> a : ℝ;  ha : 0 < a
  --> ⊢ fermiKernel 1 0 - (Complex.re ∘ fun a => (∫ (x : Space), wavePacket q a x * ∫ (y : Space), (starRingEnd ℂ) (wavePacket q a y) * ↑(fermiKernel 1 (x - y)) ^ 2) / ↑(gaussianMass (a + a))) a = … a
  obtain ⟨⟨-, C, hC⟩, hi⟩ := isBdd_wavePacket q ha
  --> hi : Integrable (wavePacket q a) volume;  C : ℝ;  hC : ∀ (x : Space), ‖wavePacket q a x‖ ≤ C
  have hg := memLp_top_of_bound hi.1 C (.of_forall hC)
  --> hg : MemLp (wavePacket q a) ⊤ volume
  have h := congrArg Complex.re (hsInner_excitation 1 hg hi hg hi)
  --> h : (hsInner (excitation 1 (wavePacket q a)) (excitation 1 (wavePacket q a))).re = ((∫ (x : Space), (starRingEnd ℂ) (wavePacket q a x) * wavePacket q a x) * ↑(fermiKernel 1 0) - ∫ (x : Space), wavePacket q a x * ∫ (y : Space), (starRingEnd ℂ) (wavePacket q a y) * ↑(fermiKernel 1 (y - x)) ^ 2).re
  simp only [(isHS_excitation 1 hg hi).hsInner_self, Complex.conj_mul', norm_wavePacket,
    sq (gaussian _ _ : ℂ), ← Complex.ofReal_mul, ← gaussian_add, integral_complex_ofReal,
    integral_gaussian_eq_mass (add_pos ha ha), Complex.sub_re, Complex.ofReal_re] at h
  --> h : hsNorm (excitation 1 (wavePacket q a)) ^ 2 = gaussianMass (a + a) * fermiKernel 1 0 - (∫ (x : Space), …).re
  simp only [h, Function.comp, Complex.div_ofReal_re, sub_div,
    mul_div_cancel_left₀ _ (gaussianMass_pos (add_pos ha ha)).ne', fermiKernel_sub_comm]

/-- `J` is smooth and decays, and no dipole's kick makes the sea orthogonal to itself. -/
structure IsGentle : Prop where
  jastrow : IsJastrow (oppositeSpins J)
  isUnit : ∀ d, IsUnit (toeplitz 1 (dipoleKick J d))

namespace IsGentle

variable {J} (hJ : IsGentle J) {V : Space → ℂ}
include hJ

/-! ### The mean and the covariances -/

theorem isKick (d : Dipole) : IsKick (dipoleKick J d) :=
  isKick_dipoleKick (hJ.1.integrable true false) d

theorem measurable_kick : Measurable fun p : Dipole × Space => dipoleKick J p.1 p.2 :=
  have : Continuous J := (hJ.1.smooth true false).continuous
  Continuous.measurable (by unfold dipoleKick; /-> ⊢ Continuous fun p => cis (J (p.2 - p.1.1) - J (p.2 - p.1.2)) -/ fun_prop)

theorem isBdd_seaDet : IsBdd fun d => seaDet 1 (dipoleKick J d) :=
  isBdd_seaMoment hJ.isKick hJ.measurable_kick measurable_const

theorem isBloch_mean : IsBloch 0 (meanMatrix J) :=
  ⟨(isBdd_fermiKernel.comp _ measurable_sub).mul hJ.isBdd_seaDet, fun a d => by
    --> ⊢ meanMatrix J ((a, a) + d) = fourierWave 0 (-a) * meanMatrix J d
    simp only [meanMatrix, seaDet_translate (hJ.isKick (_ + d)) a, dipoleKick_translate,
      fourierWave_comm 0, fourierWave_zero, one_mul, Prod.fst_add, Prod.snd_add,
      add_sub_add_left_eq_sub]⟩

/-- The covariance with the density is bounded. -/
theorem isBdd_cross : IsBdd (crossCov J) :=
  (isBdd_fermiKernel.comp _ measurable_sub).mul <| .sub
    (.mul (f := (dipoleKick J · 0))
      ⟨hJ.measurable_kick.of_uncurry_right (f := dipoleKick J), 1, fun _ => (norm_dipoleKick ..).le⟩
      (isBdd_seaMoment hJ.isKick hJ.measurable_kick measurable_const))
    (.mul (.const _) hJ.isBdd_seaDet)

/-- Moving the point of observation is the same as moving the dipole. -/
theorem mul_seaResponse (d : Dipole) (t : Space) :
    fermiKernel 1 (d.1 - d.2) * seaResponse (dipoleKick J d) t = crossCov J ((-t, -t) + d) := by
  have h := (hJ.isKick ((-t, -t) + d)).seaResponse_motion (.refl ℝ _) (-t) t
  --> h : seaResponse (fun z => dipoleKick J ((-t, -t) + d) (-t + (LinearIsometryEquiv.refl ℝ Space) z)) t = seaResponse (dipoleKick J ((-t, -t) + d)) (-t + (LinearIsometryEquiv.refl ℝ Space) t)
  simp only [LinearIsometryEquiv.coe_refl, id, dipoleKick_translate, neg_add_cancel] at h
  --> h : seaResponse (fun z => dipoleKick J d z) t = seaResponse (dipoleKick J ((-t, -t) + d)) 0
  simp only [crossCov, ← h, Prod.fst_add, Prod.snd_add, add_sub_add_left_eq_sub]

/-- The down spins aren't moved, so their correlation with an up dipole is the response of their
density. -/
theorem connected_oppositeSpins (d : Dipole) (t : Space) :
    kickedConnected (fun _ => 1) (oppositeSpins J) true false d (t, t) = crossCov J ((-t, -t) + d) ∧
    kickedConnected (fun _ => 1) (oppositeSpins J) false true (t, t) d =
      crossCov J ((-t, -t) + d) := by
  have hev (x) : J (x - t) = J (t - x) := hJ.1.sub_comm true false x t
  simp only [← hJ.mul_seaResponse, seaResponse, kickedConnected, kickedGamma₁, kickedGamma₂,
    oppositeSpins, Bool.not_true, Bool.not_false, beq_true, beq_false, cond, dipoleKick_zero,
    dipoleKick_point, mul_one, one_mul, seaDet_one, seaMoment_one, Matrix.det_fin_one,
    Matrix.of_apply, Matrix.cons_val_zero, reduceCtorEq, ite_false, sub_self, hev,
    dipoleKick.eq_1 J d t]
  constructor <;> ring

/-- Wick's theorem for the up spins. -/
theorem connected_parallel (σ : Bool) (x y x' y' : Space) :
    kickedConnected (fun _ => 1) (oppositeSpins J) σ σ (x, y) (x', y') =
      selfCov J (x, y) (y', x') -
        (selfCov J (x, y') (y, x') + meanMatrix J (x, y') * conj (meanMatrix J (y, x'))) := by
  have h (z) : conj (dipoleKick J (y, x') z) * dipoleKick J (x, y') z =
      dipoleKick J (x, y) z * dipoleKick J (x', y') z := by
    simp only [dipoleKick, conj_cis, ← cis_add]; /-> ⊢ cis (-(J (z - y) - J (z - x')) + (J (z - x) - J (z - y'))) = cis (J (z - x) - J (z - y) + (J (z - x') - J (z - y'))) -/ exact congrArg _ (by ring)
  simp only [selfCov, sub_add_cancel, h]
  --> ⊢ … = (↑(fermiKernel 1 (x - y)) * ↑(fermiKernel 1 (y' - x')) * seaDet 1 fun z => (starRingEnd ℂ) (dipoleKick J (y', x') z) * dipoleKick J (x, y) z) - meanMatrix J (x, y) * (starRingEnd ℂ) (meanMatrix J (y', x')) - ↑(fermiKernel 1 (x - y')) * ↑(fermiKernel 1 (y - x')) * seaDet 1 fun z => dipoleKick J (x, y) z * dipoleKick J (x', y') z
  simp only [meanMatrix, dipoleKick_swap J x' y', (hJ.isKick _).seaDet_conj, map_mul,
    Complex.conj_conj, Complex.conj_ofReal, kickedConnected, kickedGamma₁, kickedGamma₂,
    oppositeSpins, Bool.beq_not_self, BEq.rfl, cond, dipoleKick_zero, mul_one, seaMoment_one,
    Matrix.det_fin_one, Matrix.det_fin_two, Matrix.of_apply, Matrix.cons_val, ite_true, sub_self,
    cis_zero, fermiKernel_sub_comm 1 x', mul_comm (dipoleKick J (x', y') _)]
  ring

theorem exists_isClustered (σ τ : Bool) :
    ∃ C, IsClustered volume C (kickedConnected (fun _ => 1) (oppositeSpins J) σ τ) :=
  have ⟨_, _, h⟩ := exists_isPolarisation_one
  h.exists_isClustered hJ.1 σ τ

/-- The covariance with the density is integrable over the position of the dipole. -/
theorem shortRange_cross : ∃ C, ShortRange C (crossCov J) :=
  (hJ.exists_isClustered true false).imp fun C h ⟨x, y⟩ => by
    --> ⊢ Integrable (fun r => crossCov J ((r, r) + (x, y))) volume ∧ ∫ (r : Space), ‖crossCov J ((r, r) + (x, y))‖ ≤ C
    simpa only [hJ.connected_oppositeSpins, neg_zero, Prod.mk_add_mk, zero_add, sub_neg_eq_add]
      using h.3 (-x, -y) (0, 0)

/-- The covariance exceeds the part that the down spins' density, tested against `g`, explains. -/
theorem isPSD_sub {g : Space → ℂ} {m : ℝ} (hg : MemLp g ⊤) (hi : Integrable g) (hm : 0 ≤ m)
    (h : m * hsNorm (excitation 1 g) ^ 2 ≤ 1) :
    IsPSD fun d d' => selfCov J d d' -
      m * ((∫ t, conj (g t) * crossCov J ((-t, -t) + d)) *
        conj (∫ t, conj (g t) * crossCov J ((-t, -t) + d'))) :=
  ((isPSD_seaDet hJ.isKick hJ.2 hg hi hm h).scale fun d => fermiKernel 1 (d.1 - d.2)).congr
    fun d d' => by
      simp only [← hJ.mul_seaResponse, mul_left_comm (conj (g _)), integral_const_mul, selfCov,
        meanMatrix, map_mul, Complex.conj_ofReal]
      ring

/-- The covariance of the up spins' density matrix is positive, bounded, invariant under
translations, and integrable in the distance. -/
theorem isStationary : IsStationary (selfCov J) := by
  have hu (d d') := (hJ.isKick d').conjugate.mul (hJ.isKick d)
  --> hu : ∀ (d d' : Dipole), IsKick fun x => (starRingEnd ℂ) (dipoleKick J d' x) * dipoleKick J d x
  have hP := isBdd_fermiKernel.comp _ measurable_sub
  --> hP : IsBdd fun y => ↑(fermiKernel 1 (y.1 - y.2))
  have hk := hJ.measurable_kick
  --> hk : Measurable fun p => dipoleKick J p.1 p.2
  have hb : IsBdd fun p : Dipole × Dipole => selfCov J p.1 p.2 :=
    (((hP.comp Prod.fst).mul (hP.comp Prod.snd)).mul
      (isBdd_seaMoment (fun p : Dipole × Dipole => hu p.1 p.2) (by fun_prop) measurable_const)).sub
      ((hJ.isBloch_mean.1.comp Prod.fst).mul (hJ.isBloch_mean.1.comp Prod.snd).conjugate)
  obtain ⟨C, hC⟩ := hJ.exists_isClustered true true
  --> C : ℝ;  hC : IsClustered volume C (kickedConnected (fun x => 1) (oppositeSpins J) true true)
  refine ⟨(hJ.isPSD_sub .zero (integrable_zero _ _ _) le_rfl (by simp)).congr (by simp), hb,
    fun a d d' => ?_, C + (fermiKernel 1 0 + fermiKernel 1 0), fun ⟨y', x'⟩ ⟨x, y⟩ => ?_⟩
  --> a : Space;  d d' : Dipole  ⊢ selfCov J ((a, a) + d) ((a, a) + d') = selfCov J d d'
  · simp only [selfCov, hJ.isBloch_mean.2, seaDet_translate (hu (_ + d) _) a, dipoleKick_translate,
      fourierWave_comm 0, fourierWave_zero, one_mul, Prod.fst_add, Prod.snd_add,
      add_sub_add_left_eq_sub]
  --> x✝¹ : Dipole;  x✝ : Space × Space;  y' x' x y : Space
  --> ⊢ Integrable (fun r => (fun x => selfCov J x (y', x')) ((r, r) + (x, y))) volume ∧ ∫ (r : Space), ‖(fun x => selfCov J x (y', x')) ((r, r) + (x, y))‖ ≤ C + (fermiKernel 1 0 + fermiKernel 1 0)
  obtain ⟨i₁, h₁⟩ := hC.3 (-x, -y) (x', y')
  --> i₁ : Integrable (fun r => kickedConnected (fun x => 1) (oppositeSpins J) true true (r - (-x, -y).1, r - (-x, -y).2) (x', y')) volume
  --> h₁ : ∫ (r : Space), ‖kickedConnected (fun x => 1) (oppositeSpins J) true true (r - (-x, -y).1, r - (-x, -y).2) (x', y')‖ ∂volume ≤ C
  have i₂ := (integrable_fermiKernel_sq 1).comp_sub_right
  --> i₂ : ∀ (g : Space), Integrable (fun t => fermiKernel 1 (t - g) ^ 2) volume
  have i₃ := i₁.norm.fun_add ((i₂ (y' - x)).fun_add (i₂ (x' - y)))
  -- It differs from the connected pair function only by exchange, which falls like `P²`.
  --> i₃ : Integrable (fun i => ‖kickedConnected (fun x => 1) (oppositeSpins J) true true (i - (-x, -y).1, i - (-x, -y).2) (x', y')‖ + (fermiKernel 1 (i - (y' - x)) ^ 2 + fermiKernel 1 (i - (x' - y)) ^ 2)) volume
  have hle (r) : ‖selfCov J ((r, r) + (x, y)) (y', x')‖ ≤
      ‖kickedConnected (fun _ => 1) (oppositeSpins J) true true (r - -x, r - -y) (x', y')‖ +
        (fermiKernel 1 (r - (y' - x)) ^ 2 + fermiKernel 1 (r - (x' - y)) ^ 2) := by
    simp only [hJ.connected_parallel, sub_neg_eq_add, sub_sub_eq_add_sub, Prod.mk_add_mk]
    --> ⊢ ‖selfCov J (r + x, r + y) (y', x')‖ ≤ ‖selfCov J (r + x, r + y) (y', x') - (selfCov J (r + x, y') (r + y, x') + meanMatrix J (r + x, y') * (starRingEnd ℂ) (meanMatrix J (r + y, x')))‖ + (fermiKernel 1 (r + x - y') ^ 2 + fermiKernel 1 (r + y - x') ^ 2)
    refine (norm_le_norm_sub_add _ _).trans (add_le_add le_rfl ?_)
    --> ⊢ ‖selfCov J (r + x, y') (r + y, x') + …‖ ≤ fermiKernel 1 (r + x - y') ^ 2 + fermiKernel 1 (r + y - x') ^ 2
    rw [selfCov, sub_add_cancel]
    --> ⊢ ‖↑(fermiKernel 1 ((r + x, y').1 - (r + x, y').2)) * ↑(fermiKernel 1 ((r + y, x').1 - (r + y, x').2)) * seaDet 1 fun z => (starRingEnd ℂ) (dipoleKick J (r + y, x') z) * dipoleKick J (r + x, y') z‖ ≤ …
    refine (norm_mul_le_of_le le_rfl ((hu _ _).norm_seaMoment_le 1 _ _)).trans ?_
    --> ⊢ ‖…‖ * fermiKernel 1 0 ^ 0 ≤ …
    simp only [← Complex.ofReal_mul, Complex.norm_real, pow_zero, mul_one, Real.norm_eq_abs]
    --> ⊢ |fermiKernel 1 (r + x - y') * fermiKernel 1 (r + y - x')| ≤ …
    generalize fermiKernel 1 (r + x - y') = a, fermiKernel 1 (r + y - x') = b
    --> a b : ℝ  ⊢ |a * b| ≤ a ^ 2 + b ^ 2
    exact abs_le.2 (by constructor <;> linarith [sq_nonneg (a + b), sq_nonneg (a - b)])
  --> hle : ∀ (r : Space), ‖selfCov J ((r, r) + (x, y)) (y', x')‖ ≤ ‖kickedConnected (fun x => 1) (oppositeSpins J) true true (r - -x, r - -y) (x', y')‖ + (fermiKernel 1 (r - (y' - x)) ^ 2 + fermiKernel 1 (r - (x' - y)) ^ 2)
  have hi := i₃.mono' (hb.comp fun r : Space => ((r, r) + (x, y), (y', x'))).1.aestronglyMeasurable
    (.of_forall hle)
  --> hi : Integrable (fun y_1 => selfCov J ((y_1, y_1) + (x, y), y', x').1 ((y_1, y_1) + (x, y), y', x').2) volume
  refine ⟨hi, (integral_mono hi.norm i₃ hle).trans ?_⟩
  --> ⊢ ∫ (x_1 : Space), ‖kickedConnected (fun x => 1) (oppositeSpins J) true true (x_1 - (-x, -y).1, x_1 - (-x, -y).2) (x', y')‖ + (fermiKernel 1 (x_1 - (y' - x)) ^ 2 + fermiKernel 1 (x_1 - (x' - y)) ^ 2) ∂volume ≤ …
  rwa [integral_add i₁.norm ((i₂ _).fun_add (i₂ _)), integral_add (i₂ _) (i₂ _),
    integral_fermiKernel_sq, integral_fermiKernel_sq, add_le_add_iff_right]

/-- The spectral density exceeds the part that the density of the down spins explains. -/
theorem isPSD_spectrum {m : ℝ} {q : Space} (hm : 0 ≤ m) (h : m * seaSpectrum q ≤ 1) :
    IsPSD fun d d' => bloch (selfCov J · d') q d -
      m * (bloch (crossCov J) q d * conj (bloch (crossCov J) q d')) := by
  have hκ := hJ.isStationary
  --> hκ : Kick.IsStationary (selfCov J)
  obtain ⟨⟨C, hC⟩, D, hD⟩ := And.intro hκ.isLocal hJ.shortRange_cross
  -- Approach the plane wave by wave packets, lowering `m` just enough for each.
  --> C : ℝ;  hC : ∀ (d' : Dipole), ShortRange C fun x => selfCov J x d';  D : ℝ
  --> hD : ShortRange D (crossCov J)
  have hlim := ((((tendsto_hsNorm_wavePacket q).const_mul m).max tendsto_const_nhds).inv₀
    (lt_max_of_lt_right one_pos).ne').mul_const m
  --> hlim : Tendsto (fun x => (max (m * (hsNorm (excitation 1 (wavePacket q x)) ^ 2 / gaussianMass (x + x))) 1)⁻¹ * m) (𝓝[>] 0) (𝓝 ((max (m * seaSpectrum q) 1)⁻¹ * m))
  rw [max_eq_right h, inv_one, one_mul] at hlim
  --> hlim : Tendsto … (𝓝[>] 0) (𝓝 m)
  refine .of_tendsto (eventually_nhdsWithin_of_forall (s := Set.Ioi 0) fun a (ha : 0 < a) => ?_)
    fun d d' => (tendsto_wavePacket (hC d' d).1 q).sub
      (hlim.ofReal.mul ((tendsto_wavePacket (hD d).1 q).mul (tendsto_wavePacket (hD d').1 q).star))
  --> a : ℝ;  ha : 0 < a  ⊢ (long)
  obtain ⟨⟨-, B, hB⟩, hi⟩ := isBdd_wavePacket q ha
  --> hi : Integrable (wavePacket q a) volume;  B : ℝ;  hB : ∀ (x : Space), ‖wavePacket q a x‖ ≤ B
  --> ⊢ (long)
  have hN := gaussianMass_pos (add_pos ha ha)
  --> hN : 0 < gaussianMass (a + a)  ⊢ (long)
  generalize gaussianMass (a + a) = N, wavePacket q a = g at *
  --> N : ℝ;  g : Space → ℂ;  hi : Integrable g volume;  hB : ∀ (x : Space), ‖g x‖ ≤ B;  hN : 0 < N
  --> ⊢ IsPSD fun d d' => (∫ (x : Space), g x * ∫ (y : Space), (starRingEnd ℂ) (g y) * (fun x => selfCov J x d') ((x - y, x - y) + d)) / ↑N - ↑((max (m * (hsNorm (excitation 1 g) ^ 2 / N)) 1)⁻¹ * m) * ((∫ (x : Space), g x * ∫ (y : Space), (starRingEnd ℂ) (g y) * crossCov J ((x - y, x - y) + d)) / ↑N * star ((∫ (x : Space), g x * ∫ (y : Space), (starRingEnd ℂ) (g y) * crossCov J ((x - y, x - y) + d')) / ↑N))
  set μ := (max (m * (hsNorm (excitation 1 g) ^ 2 / N)) 1)⁻¹ * m
  -- Project the kicks on the density in the packet, and then average the dipoles with the same
  -- packet.
  --> ⊢ IsPSD fun d d' => … - ↑μ * …
  have hK := hJ.isPSD_sub (m := μ / N) (memLp_top_of_bound hi.1 B (.of_forall hB)) hi
    (by positivity) <| by
      --> ⊢ μ / N * hsNorm (excitation 1 g) ^ 2 ≤ 1
      rw [div_mul_eq_mul_div, mul_div_assoc, mul_assoc]
      --> ⊢ (max (m * (hsNorm (excitation 1 g) ^ 2 / N)) 1)⁻¹ * (m * (hsNorm (excitation 1 g) ^ 2 / N)) ≤ 1
      exact inv_mul_le_one_of_le₀ (le_max_left _ _) (by positivity)
  --> hK : IsPSD fun d d' => selfCov J d d' - ↑(μ / N) * ((∫ (t : Space), (starRingEnd ℂ) (g t) * crossCov J ((-t, -t) + d)) * (starRingEnd ℂ) (∫ (t : Space), (starRingEnd ℂ) (g t) * crossCov J ((-t, -t) + d')))
  obtain ⟨hb, hsub⟩ :=
    hκ.isBdd.sub_rankOne (f := fun d => ∫ t, conj (g t) * crossCov J ((-t, -t) + d))
      ((hJ.isBdd_cross.comp fun p : Dipole × Space => (-p.2, -p.2) + p.1).avg
        ⟨volume, fun t => conj (g t), Complex.conjCLE.integrable_comp_iff.2 hi⟩) (μ / N : ℝ)
  --> hb : IsBdd fun p => selfCov J p.1 p.2 - ↑(μ / N) * ((∫ (t : Space), (starRingEnd ℂ) (g t) * crossCov J ((-t, -t) + p.1)) * (starRingEnd ℂ) (∫ (t : Space), (starRingEnd ℂ) (g t) * crossCov J ((-t, -t) + p.2)))
  refine ((hK.avg hb ⟨volume, g, hi⟩ (fun d r => (r, r) + d) (by fun_prop)).const_mul
    (inv_pos.2 hN).le).congr fun d d' => ?_
  --> d d' : Dipole
  --> ⊢ (↑N⁻¹ * { μ := volume, density := g, sigmaFinite := Shortcuts.instSigmaFiniteSpaceVolume, integrable := hi }.pair.avg fun p => selfCov J ((p.1, p.1) + d) ((p.2, p.2) + d') - ↑(μ / N) * ((∫ (t : Space), (starRingEnd ℂ) (g t) * crossCov J ((-t, -t) + ((p.1, p.1) + d))) * (starRingEnd ℂ) (∫ (t : Space), (starRingEnd ℂ) (g t) * crossCov J ((-t, -t) + ((p.2, p.2) + d'))))) = …
  have ht (x y : Space) :
      selfCov J ((x, x) + d) ((y, y) + d') = selfCov J ((x - y, x - y) + d) d' := by
    rw [← hκ.translate y _ d', ← add_assoc, ← Prod.mk_sub_mk, add_sub_cancel]
  rw [hsub _ (D := fun r => (r, r) + d) (D' := fun r => (r, r) + d') (by fun_prop) (by fun_prop),
    (hκ.isBdd.comp fun p : Dipole => ((p.1, p.1) + d, (p.2, p.2) + d')).avg_pair]
  simp only [Weight.avg, Complex.star_def, map_div₀, ← integral_conj, map_mul, Complex.conj_conj,
    Complex.conj_ofReal, ht, ← add_assoc, Prod.mk_add_mk, neg_add_eq_sub, Complex.ofReal_div,
    Complex.ofReal_inv]
  ring

/-! ### The energy -/

/-- The pair density of the up spins: Hartree, minus the exchange of the fluctuation and of the
mean. -/
theorem smear_parallel (W : Weight Space) (σ : Bool) (r : Space) :
    smear W W (kickedConnected (fun _ => 1) (oppositeSpins J) σ σ) r =
      act₂ W (selfCov J) (r, r) 0 - (act₂ W (selfCov J) (centred r) (centred r) +
        (‖conjugateBy W (meanMatrix J) (centred r)‖ ^ 2 : ℝ)) := by
  have hκ := hJ.isStationary
  -- The direct and the exchange term pair the four ends differently.
  --> hκ : Kick.IsStationary (selfCov J)
  have h₁ (F : Dipole × Dipole → ℂ) :
      W.pair.pair.avg F = (W.pair.prod W.pair).avg fun s => F (s.1, s.2.swap) :=
    (((MeasurePreserving.id (W.μ.prod W.μ)).prod
      (Measure.measurePreserving_swap (μ := W.μ) (ν := W.μ))).integral_comp
      (MeasurableEmbedding.id.prodMap MeasurableEquiv.prodComm.measurableEmbedding) _).symm.trans <|
      integral_congr_ae (.of_forall fun s => by simp [Weight.pair, Weight.prod, Prod.map, mul_comm])
  have h₂ (F : Dipole × Dipole → ℂ) :
      W.pair.pair.avg F = (W.pair.prod W.pair).avg fun s => F ((s.1.1, s.2.2), (s.1.2, s.2.1)) := by
    have hA := measurePreserving_prodAssoc W.μ W.μ (W.μ.prod W.μ)
    --> hA : MeasurePreserving (⇑MeasurableEquiv.prodAssoc) ((W.μ.prod W.μ).prod (W.μ.prod W.μ)) (W.μ.prod (W.μ.prod (W.μ.prod W.μ)))
    refine (MeasurePreserving.integral_comp'
      (f := .trans .prodAssoc <|
        .trans (.prodCongr (.refl _) (.trans (.symm .prodAssoc) .prodComm)) (.symm .prodAssoc))
      (hA.symm.comp <| ((MeasurePreserving.id W.μ).prod (Measure.measurePreserving_swap.comp
        (measurePreserving_prodAssoc W.μ W.μ W.μ).symm)).comp hA) _).symm.trans
      (integral_congr_ae (.of_forall fun s => ?_))
    --> s : (Space × Space) × Space × Space  ⊢ (long)
    change W.pair.pair.density ((s.1.1, s.2.2), (s.1.2, s.2.1)) *
      F ((s.1.1, s.2.2), (s.1.2, s.2.1)) = _
    --> ⊢ W.pair.pair.density ((s.1.1, s.2.2), s.1.2, s.2.1) * F ((s.1.1, s.2.2), s.1.2, s.2.1) = (fun s => (W.pair.prod W.pair).density s * (fun s => F ((s.1.1, s.2.2), s.1.2, s.2.1)) s) s
    simp only [Weight.pair, Weight.prod, map_mul, Complex.conj_conj]
    --> ⊢ W.density s.1.1 * (starRingEnd ℂ) (W.density s.2.2) * ((starRingEnd ℂ) (W.density s.1.2) * W.density s.2.1) * F ((s.1.1, s.2.2), s.1.2, s.2.1) = W.density s.1.1 * (starRingEnd ℂ) (W.density s.1.2) * (W.density s.2.1 * (starRingEnd ℂ) (W.density s.2.2)) * F ((s.1.1, s.2.2), s.1.2, s.2.1)
    ring
  -- The exchange term is a second moment, which is the variance plus the squared mean.
  obtain ⟨hb, hsub⟩ := hκ.isBdd.sub_rankOne hJ.isBloch_mean.1 (-1)
  --> hb : IsBdd fun p => selfCov J p.1 p.2 - -1 * (meanMatrix J p.1 * (starRingEnd ℂ) (meanMatrix J p.2))
  --> hsub : ∀ {S : Type} [inst : MeasurableSpace S] (W : Weight S) {D D' : S → Dipole}, Measurable D → Measurable D' → (W.pair.avg fun p => selfCov J (D p.1) (D' p.2) - -1 * (meanMatrix J (D p.1) * (starRingEnd ℂ) (meanMatrix J (D' p.2)))) = (W.pair.avg fun p => selfCov J (D p.1) (D' p.2)) - -1 * ((W.avg fun x => meanMatrix J (D x)) * (starRingEnd ℂ) (W.avg fun x => meanMatrix J (D' x)))
  specialize hsub W.pair (measurable_const_sub (centred r)) (measurable_const_sub (centred r))
  --> hsub : (W.pair.pair.avg fun p => selfCov J (centred r - p.1) (centred r - p.2) - -1 * (meanMatrix J (centred r - p.1) * (starRingEnd ℂ) (meanMatrix J (centred r - p.2)))) = (W.pair.pair.avg fun p => selfCov J (centred r - p.1) (centred r - p.2)) - -1 * ((W.pair.avg fun x => meanMatrix J (centred r - x)) * (starRingEnd ℂ) (W.pair.avg fun x => meanMatrix J (centred r - x)))
  simp only [neg_one_mul, sub_neg_eq_add] at hb hsub
  --> hb : IsBdd fun p => selfCov J p.1 p.2 + meanMatrix J p.1 * (starRingEnd ℂ) (meanMatrix J p.2)
  --> hsub : (W.pair.pair.avg fun p => … + meanMatrix J (centred r - p.1) * …) = … + … * …
  rw [Complex.ofReal_pow, ← Complex.mul_conj', act₂, act₂, conjugateBy, ← hsub, h₁, h₂,
    ← (hκ.isBdd.comp fun s : Dipole × Dipole => ((r, r) - s.1, 0 - s.2.swap)).avg_sub
      (hb.comp fun s : Dipole × Dipole => (centred r - (s.1.1, s.2.2), centred r - (s.1.2, s.2.1)))]
  --> ⊢ … = (W.pair.prod W.pair).avg fun x => selfCov J ((r, r) - x.1, 0 - Prod.swap x.2).1 ((r, r) - x.1, 0 - Prod.swap x.2).2 - (selfCov J (centred r - (x.1.1, x.2.2), centred r - (x.1.2, x.2.1)).1 (centred r - (x.1.1, x.2.2), centred r - (x.1.2, x.2.1)).2 + meanMatrix J (centred r - (x.1.1, x.2.2), centred r - (x.1.2, x.2.1)).1 * (starRingEnd ℂ) (meanMatrix J (centred r - (x.1.1, x.2.2), centred r - (x.1.2, x.2.1)).2))
  obtain ⟨a, ha⟩ : ∃ a, centred r = (a, a) + (r, 0) :=
    ⟨(centred r).2, Prod.ext (eq_add_of_sub_eq' (centred_sub r)) (add_zero _).symm⟩
  refine Weight.avg_congr _ fun ⟨⟨_, _⟩, _, _⟩ => ?_
  --> x✝ : (Space × Space) × Space × Space  ⊢ (long)
  simp only [hJ.connected_parallel, ha, add_sub_assoc, hκ.translate, hJ.isBloch_mean.2,
    fourierWave_comm 0, fourierWave_zero, one_mul, Prod.mk_sub_mk, zero_sub, Prod.swap, Prod.neg_mk]

/-- **The potential energy of the one-sided kick.** Its terms are the exchange energy of the free
sea, the exchange that the mean loses, the price `L` of the whole variance, and a bound `E` on the
`waveEnergy`. -/
theorem kickedPotential_le (hV : IsSymbol V) {m E : Space → ℝ} {L : ℝ} (hm : ∀ q, 0 ≤ m q)
    (hmn : ∀ q, m q * seaSpectrum q ≤ 1)
    (hL : ∀ q, coulombHat q / 2 * sqNorm (kernelOf (pairSymbol V q · - 1)) ≤ L) (hEi : Integrable E)
    (hE : ∀ᵐ q, MemLp (fun d => bloch (crossCov J) q (centred d)) 2 ∧
      ∃ F, IsSchwartz F ∧
        waveEnergy V L (m q) q F (fun d => bloch (crossCov J) q (centred d)) ≤ E q) :
    kickedPotential (fun _ => 1) (oppositeSpins J) (bif · then hV.weight else .delta) ≤
      -(1 / (4 * π ^ 3)) + (∫ d, fermiKernel 1 d ^ 2 * (1 - ‖overlap J d‖ ^ 2) / ‖d‖) / 2 +
        L * (∫ d, fermiKernel 1 d ^ 2 * (1 - ‖overlap J d‖ ^ 2)) + (∫ q, E q) / (2 * π) ^ 3 := by
  obtain ⟨C, hC⟩ := hJ.shortRange_cross
  --> C : ℝ;  hC : ShortRange C (crossCov J)
  have hκW := (hJ.isStationary.act₂ hV.weight).1
  -- The mean and the variance of the random matrix follow from the overlap of one dipole.
  --> hκW : Kick.IsStationary (act₂ hV.weight (selfCov J))
  have hmean (d) : ‖meanMatrix J (centred d)‖ ^ 2 = fermiKernel 1 d ^ 2 * ‖overlap J d‖ ^ 2 := by
    rw [meanMatrix, norm_mul, mul_pow, centred_sub, Complex.norm_real, Real.norm_eq_abs, sq_abs,
      overlap]
  have hvar (d) : selfCov J (centred d) (centred d) =
      (fermiKernel 1 d ^ 2 * (1 - ‖overlap J d‖ ^ 2) : ℝ) := by
    rw [mul_one_sub, ← hmean]
    --> ⊢ selfCov J (centred d) (centred d) = ↑(fermiKernel 1 d ^ 2 - ‖meanMatrix J (centred d)‖ ^ 2)
    push_cast [selfCov, Complex.conj_mul', Complex.mul_conj', norm_dipoleKick, one_pow, seaDet_one,
      centred_sub]
    --> ⊢ ↑(fermiKernel 1 d) * ↑(fermiKernel 1 d) * 1 - ↑‖meanMatrix J (centred d)‖ ^ 2 = ↑(fermiKernel 1 d) ^ 2 - ↑‖meanMatrix J (centred d)‖ ^ 2
    ring
  have hκ₀ (d) : selfCov J d 0 = 0 := by
    simp [selfCov, meanMatrix, show dipoleKick J 0 = _ from dipoleKick_point J 0, seaDet_one,
      mul_right_comm]
  have hz {f : Space → ℝ} (hf : Integrable f) : Integrable fun d => f d * ‖overlap J d‖ ^ 2 :=
    hf.mul_bdd ((hJ.isBdd_seaDet.comp centred).1.norm.pow_const 2).aestronglyMeasurable
      (.of_forall fun d => by
        --> f : Space → ℝ;  hf : Integrable f volume;  d : Space
        --> ⊢ ‖‖seaDet 1 (dipoleKick J (centred d))‖ ^ 2‖ ≤ ?m.503
        rw [norm_pow, norm_norm]
        --> ⊢ ‖seaDet 1 (dipoleKick J (centred d))‖ ^ 2 ≤ ?m.503
        exact pow_le_pow_left₀ (norm_nonneg _) ((hJ.isKick _).norm_seaMoment_le 1 _ _) 2)
  have i₀ := integrable_freeDensityMatrix_sq_div zero_le_one
  --> i₀ : Integrable (fun r => ‖freeDensityMatrix 1 r‖ ^ 2 / ‖r‖) volume
  have h₀ := integral_freeDensityMatrix_sq_div zero_le_one
  --> h₀ : ∫ (r : Space), ‖freeDensityMatrix 1 r‖ ^ 2 / ‖r‖ = 1 ^ 4 / (4 * π ^ 3)
  simp only [← ofReal_fermiKernel, Complex.norm_real, Real.norm_eq_abs, sq_abs] at i₀ h₀
  --> i₀ : Integrable (fun r => fermiKernel 1 r ^ 2 / ‖r‖) volume
  --> h₀ : ∫ (r : Space), fermiKernel 1 r ^ 2 / ‖r‖ = 1 ^ 4 / (4 * π ^ 3)
  have i₁ := ((hJ.exists_isClustered true true).choose_spec.integral_smear_div_norm hV.weight
    hV.weight).1
  --> i₁ : Integrable (fun r => smear hV.weight hV.weight (kickedConnected (fun x => 1) (oppositeSpins J) true true) r / ↑‖r‖) volume
  have i₂ := (integral_coulombHat_mul_hat (hκW.isLocal.choose_spec 0 0).1
    fun _ => hκW.isBdd.2.choose_spec (_, 0)).1
  --> i₂ : Integrable (fun r => (fun x => act₂ hV.weight (selfCov J) x 0) ((r, r) + 0) / ↑‖r‖) volume
  simp only [add_zero] at i₂
  -- The multiplier leaves the mean alone, so it changes only the exchange of the fluctuations.
  --> i₂ : Integrable (fun r => act₂ hV.weight (selfCov J) (r, r) 0 / ↑‖r‖) volume
  have hx (r) : (act₂ hV.weight (selfCov J) (centred r) (centred r)).re * ‖r‖⁻¹ =
      RCLike.re (act₂ hV.weight (selfCov J) (r, r) 0 / ‖r‖ -
          smear hV.weight hV.weight
            (kickedConnected (fun _ => 1) (oppositeSpins J) true true) r / ‖r‖) -
        fermiKernel 1 r ^ 2 / ‖r‖ * ‖overlap J r‖ ^ 2 := by
    rw [hJ.smear_parallel, hV.conjugateBy_of_invariant hJ.isBloch_mean, hmean, ← sub_div,
      sub_sub_cancel, RCLike.re_to_complex, Complex.div_ofReal_re, Complex.add_re,
      Complex.ofReal_re]
    --> ⊢ … = ((act₂ hV.weight (selfCov J) (centred r) (centred r)).re + fermiKernel 1 r ^ 2 * ‖overlap J r‖ ^ 2) / ‖r‖ - …
    ring
  --> hx : ∀ (r : Space), (act₂ hV.weight (selfCov J) (centred r) (centred r)).re * ‖r‖⁻¹ = RCLike.re (act₂ hV.weight (selfCov J) (r, r) 0 / ↑‖r‖ - smear hV.weight hV.weight (kickedConnected (fun x => 1) (oppositeSpins J) true true) r / ↑‖r‖) - fermiKernel 1 r ^ 2 / ‖r‖ * ‖overlap J r‖ ^ 2
  have key := hJ.isStationary.energy_le hC hJ.isBdd_cross hV hκ₀
    (fun r => by simp [crossCov, seaResponse, dipoleKick_point, seaMoment_one, seaDet_one]) hm
    (fun q => hJ.isPSD_spectrum (hm q) (hmn q)) hL (by
      --> ⊢ Integrable (fun d => (selfCov J (centred d) (centred d)).re) volume
      simpa only [hvar, Complex.ofReal_re, mul_one_sub] using
        (integrable_fermiKernel_sq 1).sub' (hz (integrable_fermiKernel_sq 1)))
    (by simpa only [hx] using (i₂.sub' i₁).re.sub' (hz i₀)) hEi hE
  --> key : (∫ (r : Space), conjugateBy hV.weight (crossCov J) (r, r) / ↑‖r‖).re + (∫ (r : Space), act₂ hV.weight (selfCov J) (r, r) 0 / ↑‖r‖).re / 2 - (∫ (d : Space), (act₂ hV.weight (selfCov J) (centred d) (centred d)).re * ‖d‖⁻¹) / 2 ≤ (L * ∫ (d : Space), (selfCov J (centred d) (centred d)).re) + (∫ (q : Space), E q) / (2 * π) ^ 3
  rw [funext hx, integral_sub (i₂.sub' i₁).re (hz i₀), integral_re (i₂.sub' i₁),
    integral_sub i₂ i₁] at key
  -- It remains to identify the four pairs of spins. Two down spins have only their free exchange.
  --> key : … - (RCLike.re ((∫ (a : Space), act₂ hV.weight (selfCov J) (a, a) 0 / ↑‖a‖) - ∫ (a : Space), smear hV.weight hV.weight (kickedConnected (fun x => 1) (oppositeSpins J) true true) a / ↑‖a‖) - ∫ (a : Space), fermiKernel 1 a ^ 2 / ‖a‖ * ‖overlap J a‖ ^ 2) / 2 ≤ …
  have hs (σ τ W W' r) : smear W W' (kickedConnected (fun _ => 1) (oppositeSpins J) σ τ) r = _ :=
    have h := (hJ.exists_isClustered σ τ).choose_spec
    Weight.avg_prod _ _ (by have := h.1; fun_prop) fun _ => h.2 _ _
  --> hs : ∀ (σ τ : Bool) (W W' : Weight Space) (r : Space), smear W W' (kickedConnected (fun x => 1) (oppositeSpins J) σ τ) r = W.pair.avg fun s => W'.pair.avg fun t => kickedConnected (fun x => 1) (oppositeSpins J) σ τ (r - (s, t).1.1, r - (s, t).1.2) (-(s, t).2.1, -(s, t).2.2)
  have hud (r) :
      smear hV.weight .delta (kickedConnected (fun _ => 1) (oppositeSpins J) true false) r =
        conjugateBy hV.weight (crossCov J) (r, r) ∧
      smear .delta hV.weight (kickedConnected (fun _ => 1) (oppositeSpins J) false true) (-r) =
        conjugateBy hV.weight (crossCov J) (r, r) := by
    simp only [hs, Weight.avg_pair_delta, hJ.connected_oppositeSpins, conjugateBy, Prod.mk_add_mk,
      Prod.sub_def, sub_zero, neg_neg, zero_add, ← sub_eq_add_neg, and_self]
  --> hud : ∀ (r : Space), smear hV.weight Weight.delta (kickedConnected (fun x => 1) (oppositeSpins J) true false) r = conjugateBy hV.weight (crossCov J) (r, r) ∧ smear Weight.delta hV.weight (kickedConnected (fun x => 1) (oppositeSpins J) false true) (-r) = conjugateBy hV.weight (crossCov J) (r, r)
  have hdd (r) :
      smear .delta .delta (kickedConnected (fun _ => 1) (oppositeSpins J) false false) r =
        (-fermiKernel 1 r ^ 2 : ℝ) := by
    simp only [hs, Weight.avg_pair_delta, hJ.connected_parallel, neg_zero, sub_zero,
      Prod.mk_zero_zero, hκ₀]
    --> ⊢ 0 - (selfCov J (r, 0) (r, 0) + meanMatrix J (r, 0) * (starRingEnd ℂ) (meanMatrix J (r, 0))) = ↑(-fermiKernel 1 r ^ 2)
    simp [selfCov, Complex.conj_mul', norm_dipoleKick, seaDet_one, sq]
  --> hdd : ∀ (r : Space), smear Weight.delta Weight.delta (kickedConnected (fun x => 1) (oppositeSpins J) false false) r = ↑(-fermiKernel 1 r ^ 2)
  simp only [kickedPotential, Fintype.sum_bool, cond]
  rw [← integral_neg_eq_self fun r => smear .delta hV.weight _ r / ‖r‖]
  simp only [hud, hdd, norm_neg, ← Complex.ofReal_div, integral_complex_ofReal, Complex.ofReal_re,
    neg_div, integral_neg, mul_div_right_comm _ (1 - _ : ℝ), mul_one_sub (_ / _ : ℝ),
    integral_sub i₀ (hz i₀), h₀]
  simp only [hvar, Complex.ofReal_re, RCLike.re_to_complex, Complex.sub_re] at key
  --> key : … - ((∫ (r : Space), act₂ hV.weight (selfCov J) (r, r) 0 / ↑‖r‖).re - (∫ (a : Space), …).re - …) / 2 ≤ (L * ∫ (d : Space), fermiKernel 1 d ^ 2 * (1 - ‖overlap J d‖ ^ 2)) + (∫ (q : Space), E q) / (2 * π) ^ 3
  --> ⊢ (long)
  linear_combination key

end IsGentle

end Jellium.OneSided

end Jellium.Upper.OneSided.Inequality

section Jellium.Upper.OneSided.Kinetic

/-!
# The kinetic energy of a pair phase between opposite spins

The kick gives each electron a momentum, which is a sum of gradients of `J` over all the electrons
of the other spin. Those are a free sea of density `ν`, so the variance of that sum follows from
its structure factor `S`, and the energy per volume is `ν² ∫ q² Ĵ(q)² S(q) / (2π)³`. For a sum of
Gaussians this has a closed form (`kickedKinetic_eq`). The multiplier costs no kinetic energy.
-/

open MeasureTheory Real Numerics Jellium.Kick Jellium.Math
open Finset (range sum_congr mem_range)
open scoped Shortcuts ComplexConjugate

namespace Jellium.OneSided

variable {J : Space → ℝ}

theorem seaSpectrum_eq (q : Space) : seaSpectrum q = up_density * up_structure ‖q‖ := by
  rw [seaSpectrum, hat_fermiKernel_sq, Complex.ofReal_re, up_density_eq]; /-> ⊢ fermiKernel 1 0 - fermiKernel 1 0 * (1 - up_structure ‖q‖) = fermiKernel 1 0 * up_structure ‖q‖ -/ ring

theorem integrable_mul_lens {f : Space → ℝ} (hf : Continuous f) :
    Integrable fun q => f q * (1 - up_structure ‖q‖) :=
  Continuous.integrable_of_hasCompactSupport (by unfold up_structure; fun_prop) <|
    .intro (isCompact_closedBall 0 2) fun q hq => by
      --> ⊢ f q * (1 - up_structure ‖q‖) = 0
      rw [up_structure, min_eq_right (le_of_lt (by simpa using hq))]; /-> ⊢ f q * (1 - (3 / 4 * 2 - 2 ^ 3 / 16)) = 0 -/ ring

/-- A derivative multiplies the Fourier transform by a component of the wave vector. -/
theorem hat_axisDeriv (hJ : IsSchwartz (J ·)) (k : Fin 3) :
    IsSchwartz (axisDeriv J k ·) ∧ ∀ q, ‖hat (axisDeriv J k ·) q‖ = ‖q k‖ * ‖hat (J ·) q‖ := by
  have ⟨g, hg⟩ := hJ
  --> g : SchwartzMap Space ℂ;  hg : ⇑g = fun x => ↑(J x)
  have h : ⇑(LineDeriv.lineDerivOp (EuclideanSpace.single k 1 : Space) g) =
      fun x => (axisDeriv J k x : ℂ) := funext fun x => by
    --> x : EuclideanSpace ℝ (Fin 3)
    --> ⊢ (LineDeriv.lineDerivOp (EuclideanSpace.single k 1) g) x = ↑(axisDeriv J k x)
    rw [SchwartzMap.lineDerivOp_apply_eq_fderiv, hg]
    --> ⊢ (fderiv ℝ (fun x => ↑(J x)) x) (EuclideanSpace.single k 1) = ↑(axisDeriv J k x)
    exact congr($((Complex.ofRealCLM.hasFDerivAt.comp x
      ((contDiff_of_isSchwartz hJ).differentiable (by simp) x).hasFDerivAt).fderiv) _)
  exact ⟨⟨_, h⟩, fun q => by
    --> q : Space
    rw [← h, hat_lineDerivOp, hg]; /-> ⊢ ‖Complex.I * ↑(inner ℝ q (EuclideanSpace.single k 1)) * hat (fun x => ↑(J x)) q‖ = … -/ simp [EuclideanSpace.inner_single_right]⟩

/-- An even Schwartz function between opposite spins is an admissible phase. -/
theorem isJastrow_oppositeSpins (hJ : IsSchwartz (J ·)) (he : ∀ r, J (-r) = J r) :
    IsJastrow (oppositeSpins J) := by
  have h (σ τ) : IsSchwartz (oppositeSpins J σ τ ·) := by
    unfold oppositeSpins; cases σ == τ; /-> ⊢ IsSchwartz fun x => ↑((bif false then fun x => 0 else J) x) -/ exacts [hJ, .zero]
  exact ⟨⟨fun σ τ => contDiff_of_isSchwartz (h σ τ), by simp [oppositeSpins, he],
      by simp [oppositeSpins]⟩,
    fun σ τ => (h σ τ).integrable.re,
    fun σ τ => by simpa using (h σ τ).bounded,
    fun σ τ k => (hat_axisDeriv (h σ τ) k).1.integrable.re,
    fun σ τ k => by simpa using (hat_axisDeriv (h σ τ) k).1.bounded⟩

/-- The variance of the field that one spin exerts on the other is `ν² ∫ |Ĵ|² S`, with the structure
factor `S` of the free sea. -/
theorem forceVariance_of_ne {σ τ : Bool} (h : σ ≠ τ) (hJ : IsSchwartz (J ·)) :
    forceVariance (fun _ => 1) σ τ J =
      up_density ^ 2 / (2 * π) ^ 3 *
        ∫ q, ‖hat (J ·) q‖ ^ 2 - ‖hat (J ·) q‖ ^ 2 * (1 - up_structure ‖q‖) := by
  have hi := hJ.integrable
  --> hi : Integrable (fun x => ↑(J x)) volume
  have hc := continuous_hat hi
  --> hc : Continuous (hat fun x => ↑(J x))
  have hL := integrable_mul_lens (continuous_const (y := up_density))
  -- Plancherel's theorem treats the direct term, and the transform of `P²` the exchange term.
  --> hL : Integrable (fun q => up_density * (1 - up_structure ‖q‖)) volume
  have h₁ := integral_conj_hat_mul hi (hJ.memLp 2) hi (hJ.memLp 2)
  --> h₁ : ∫ (k : Space), (starRingEnd ℂ) (hat (fun x => ↑(J x)) k) * hat (fun x => ↑(J x)) k = (2 * π) ^ 3 • ∫ (x : Space), (starRingEnd ℂ) ↑(J x) * ↑(J x)
  have hP (x) : hat (hat fun r => fermiKernel 1 r ^ 2) x =
      ((2 * π) ^ 3 : ℝ) * fermiKernel 1 (-x) ^ 2 :=
    hat_hat_of_integrable (by fun_prop) integrable_fermiKernel_sq'
      (by rw [funext hat_fermiKernel_sq]; exact hL.ofReal) x
  rw [funext hat_fermiKernel_sq] at hP
  --> hP : ∀ (x : Space), hat (fun x => ↑(up_density * (1 - up_structure ‖x‖))) x = …
  have h₂ := integral_hat_mul
    (hL.ofReal.mul_bdd hc.aestronglyMeasurable (.of_forall (norm_hat_le _))) hi.comp_neg
  --> h₂ : ∫ (x : Space), hat (fun x => ↑(up_density * (1 - up_structure ‖x‖)) * hat (fun x => ↑(J x)) x) x * ↑(J (-x)) = ∫ (k : Space), ↑(up_density * (1 - up_structure ‖k‖)) * hat (fun x => ↑(J x)) k * hat (fun t => ↑(J (-t))) k
  have h₃ (q) : hat (fun x => J (-x)) q = conj (hat (J ·) q) := by
    simp only [hat_comp_neg (J ·), conj_hat, Complex.conj_ofReal]
  rw [← integral_neg_eq_self] at h₂
  --> h₂ : ∫ (x : Space), hat … (-x) * ↑(J (- -x)) = …
  simp only [← integral_hat_sub_mul hL.ofReal hi] at h₂
  --> h₂ : ∫ (x : Space), (∫ (x_1 : Space), hat (fun x => …) (x_1 - x) * ↑(J x_1)) * ↑(J (- -x)) = …
  simp only [RCLike.ofReal_eq_complex_ofReal, hP, neg_neg, neg_sub, h₃, mul_assoc,
    Complex.mul_conj', Complex.conj_mul', Complex.real_smul] at h₁ h₂
  --> h₁ : ∫ (k : Space), ↑‖hat (fun x => ↑(J x)) k‖ ^ 2 = ↑((2 * π) ^ 3) * ∫ (x : Space), ↑‖↑(J x)‖ ^ 2
  --> h₂ : ∫ (x : Space), (∫ (x_1 : Space), ↑((2 * π) ^ 3) * (↑(fermiKernel 1 (x - x_1)) ^ 2 * ↑(J x_1))) * ↑(J x) = ∫ (k : Space), … * ↑‖hat (fun x => ↑(J x)) k‖ ^ 2
  simp only [← Complex.ofReal_pow, ← Complex.ofReal_mul, integral_complex_ofReal,
    Complex.ofReal_inj, Complex.norm_real, norm_eq_abs, sq_abs] at h₁ h₂
  --> h₁ : ∫ (x : Space), ‖hat (fun x => ↑(J x)) x‖ ^ 2 = (2 * π) ^ 3 * ∫ (x : Space), J x ^ 2
  --> h₂ : ∫ (x : Space), (∫ (x_1 : Space), (2 * π) ^ 3 * (fermiKernel 1 (x - x_1) ^ 2 * J x_1)) * J x = ∫ (x : Space), up_density * (1 - up_structure ‖x‖) * ‖hat (fun x => ↑(J x)) x‖ ^ 2
  simp only [mul_assoc, integral_const_mul, mul_comm (1 - up_structure _)] at h₂
  --> h₂ : (2 * π) ^ 3 * ∫ (a : Space), (∫ (a_1 : Space), fermiKernel 1 (a - a_1) ^ 2 * J a_1) * J a = up_density * ∫ (a : Space), ‖hat (fun x => ↑(J x)) a‖ ^ 2 * (1 - up_structure ‖a‖)
  have h₄ (x p : ℝ) : x * (p * (2 * 0 * 0 - up_density * p)) = -up_density * (p ^ 2 * x) := by ring
  rw [integral_sub (memLp_hat hi (hJ.memLp 2)).norm.integrable_sq
      (integrable_mul_lens (by fun_prop)),
    h₁, div_mul_eq_mul_div, eq_div_iff (by positivity)]
  --> ⊢ forceVariance (fun x => 1) σ τ J * (2 * π) ^ 3 = up_density ^ 2 * (((2 * π) ^ 3 * ∫ (x : Space), J x ^ 2) - ∫ (a : Space), ‖hat (fun x => ↑(J x)) a‖ ^ 2 * (1 - up_structure ‖a‖))
  simp only [forceVariance, ite_eq_right h, ← up_density_eq, h₄, integral_const_mul,
    integral_mul_const]
  --> ⊢ ((∫ (a : Space), J a ^ 2) * (up_density * up_density - 0 ^ 2) + ∫ (y : Space), J y * (-up_density * ∫ (a : Space), fermiKernel 1 (y - a) ^ 2 * J a)) * (2 * π) ^ 3 = …
  simp only [mul_comm (J _), mul_assoc, integral_const_mul]
  --> ⊢ (… + -up_density * ∫ (a : Space), (∫ (a_1 : Space), fermiKernel 1 (a - a_1) ^ 2 * J a_1) * J a) * (2 * π) ^ 3 = …
  linear_combination -up_density * h₂

/-- The Fourier transform of a sum of Gaussians. -/
theorem isSchwartz_gaussianSum (J : GaussianSum) :
    IsSchwartz (J.eval ·) ∧
    ∀ q, hat (J.eval ·) q = (∑ i ∈ range J.size,
      J.height i * (up_mass (J.steepness i) * gaussian (1 / (4 * J.steepness i)) q) : ℝ) := by
  have h (i hi) := (isSchwartz_gaussian (J.valid i (mem_range.1 hi)).2).const_mul (J.height i)
  --> h : ∀ i ∈ range J.size, IsSchwartz fun x => ↑(J.height i) * ↑(gaussian (J.steepness i) x)
  simp only [GaussianSum.eval, Complex.ofReal_sum, Complex.ofReal_mul]
  --> ⊢ (IsSchwartz fun x => ∑ x_1 ∈ range J.size, ↑(J.height x_1) * ↑(rexp (-J.steepness x_1 * ‖x‖ ^ 2))) ∧ ∀ (q : Space), hat (fun x => ∑ x_1 ∈ range J.size, ↑(J.height x_1) * ↑(rexp (-J.steepness x_1 * ‖x‖ ^ 2))) q = ∑ x ∈ range J.size, ↑(J.height x) * (↑(up_mass (J.steepness x)) * ↑(gaussian (1 / (4 * J.steepness x)) q))
  exact ⟨.sum h,
    fun q => (hat_sum (fun i hi => (h i hi).integrable) q).trans <| sum_congr rfl fun i hi => by
      --> q : Space;  i : ℕ;  hi : i ∈ range J.size
      --> ⊢ hat (fun x => ↑(J.height i) * ↑(gaussian (J.steepness i) x)) q = ↑(J.height i) * (↑(up_mass (J.steepness i)) * ↑(gaussian (1 / (4 * J.steepness i)) q))
      rw [hat_const_mul, hat_gaussian (J.valid i (mem_range.1 hi)).2, one_div, up_mass_eq]⟩

theorem integral_sq_mul_gaussian {a : ℝ} (ha : 0 < a) :
    ∫ q : Space, ‖q‖ ^ 2 * gaussian a q = 3 / (2 * a) * up_mass a := by
  have h := integral_norm_pow_mul_gaussian ha 0
  --> h : ∫ (d : Space), ‖d‖ ^ 0 * gaussian a d = 2 * π * Gamma ((↑0 + 3) / 2) / a ^ ((↑0 + 3) / 2)
  simp only [pow_zero, one_mul, integral_gaussian_eq_mass ha, Nat.cast_zero, zero_add] at h
  --> h : gaussianMass a = 2 * π * Gamma (3 / 2) / a ^ (3 / 2)
  rw [integral_norm_pow_mul_gaussian ha, up_mass_eq, h,
    show ((2 : ℕ) + 3) / 2 = (3 / 2 + 1 : ℝ) by norm_num, Gamma_add_one (by norm_num),
    rpow_add_one ha.ne']
  --> ⊢ 2 * π * (3 / 2 * Gamma (3 / 2)) / (a ^ (3 / 2) * a) = 3 / (2 * a) * (2 * π * Gamma (3 / 2) / a ^ (3 / 2))
  ring

/-- The checker computes the kinetic energy of the kick exactly. -/
theorem kickedKinetic_eq (h : DataChecks) :
    kickedKinetic (fun _ => 1) (oppositeSpins h.phase.eval) = up_kinetic := by
  obtain ⟨hJ, hq⟩ := isSchwartz_gaussianSum h.phase
  --> hJ : IsSchwartz fun x => ↑(h.phase.eval x)
  --> hq : ∀ (q : Space), hat (fun x => ↑(h.phase.eval x)) q = ↑(∑ i ∈ range h.phase.size, h.phase.height i * (up_mass (h.phase.steepness i) * gaussian (1 / (4 * h.phase.steepness i)) q))
  have hd (k) := (hat_axisDeriv hJ k).1
  --> hd : ∀ (k : Fin 3), IsSchwartz fun x => ↑(axisDeriv h.phase.eval k x)
  have h₀ (σ k) : forceVariance (fun _ => 1) σ σ (axisDeriv (fun _ => 0) k) = 0 := by
    simp [forceVariance, axisDeriv]
  --> h₀ : ∀ (σ : Bool) (k : Fin 3), forceVariance (fun x => 1) σ σ (axisDeriv (fun x => 0) k) = 0
  simp only [kickedKinetic, Fintype.sum_bool, oppositeSpins, beq_true, beq_false, Bool.not_true,
    Bool.not_false, cond, h₀, zero_add, add_zero, forceVariance_of_ne Bool.false_ne_true (hd _),
    forceVariance_of_ne Bool.false_ne_true.symm (hd _), Finset.sum_div, add_self_div_two]
  --> ⊢ ∑ x, up_density ^ 2 / (2 * π) ^ 3 * ∫ (q : Space), ‖hat (fun x_1 => ↑(axisDeriv h.phase.eval x x_1)) q‖ ^ 2 - ‖hat (fun x_1 => ↑(axisDeriv h.phase.eval x x_1)) q‖ ^ 2 * (1 - up_structure ‖q‖) = up_kinetic
  rw [← Finset.mul_sum, ← integral_finsetSum _ fun k _ =>
      (memLp_hat (hd k).integrable ((hd k).memLp 2)).norm.integrable_sq.sub'
        (integrable_mul_lens ((continuous_hat (hd k).integrable).norm.fun_pow 2)),
    up_kinetic, ← Finset.sum_product']
  -- What is left is a double sum over the Gaussians of the phase, each with a known integral.
  --> ⊢ up_density ^ 2 / (2 * π) ^ 3 * ∫ (a : Space), ∑ i, (‖hat (fun x => ↑(axisDeriv h.phase.eval i x)) a‖ ^ 2 - ‖hat (fun x => ↑(axisDeriv h.phase.eval i x)) a‖ ^ 2 * (1 - up_structure ‖a‖)) = up_density ^ 2 / (2 * π) ^ 3 * ∑ x ∈ range up_phase_size ×ˢ range up_phase_size, up_height x.1 * up_height x.2 * up_force (up_steepness x.1) (up_steepness x.2)
  have hs (p) (hp : p ∈ range up_phase_size ×ˢ range up_phase_size) :
      0 < 1 / (4 * up_steepness p.1) + 1 / (4 * up_steepness p.2) := by
    simp only [Finset.mem_product, mem_range] at hp
    --> hp : p.1 < up_phase_size ∧ p.2 < up_phase_size
    have := (h.1 _ hp.1).2
    --> this : 0 < up_steepness p.1
    have := (h.1 _ hp.2).2
    --> this : 0 < up_steepness p.2
    positivity
  have i₁ (p hp) := integrable_norm_pow_mul_gaussian (hs p hp) 2
  --> i₁ : ∀ p ∈ range up_phase_size ×ˢ range up_phase_size, Integrable (fun d => ‖d‖ ^ 2 * gaussian (1 / (4 * up_steepness p.1) + 1 / (4 * up_steepness p.2)) d) volume
  have i₂ (a) := integrable_mul_lens (f := fun q => ‖q‖ ^ 2 * gaussian a q) (by fun_prop)
  --> i₂ : ∀ (a : ℝ), Integrable (fun q => ‖q‖ ^ 2 * gaussian a q * (1 - up_structure ‖q‖)) volume
  refine congrArg (_ * ·) <| (integral_congr_ae (.of_forall fun q => ?_)).trans <|
    (integral_finsetSum _ fun p hp =>
      ((i₁ p hp).sub' (i₂ (1 / (4 * up_steepness p.1) + 1 / (4 * up_steepness p.2)))).const_mul
        (up_height p.1 * up_height p.2 *
          (up_mass (up_steepness p.1) * up_mass (up_steepness p.2)))).trans
      (sum_congr rfl fun p hp => ?_)
  --> q : Space
  --> ⊢ ∑ i, (‖hat … q‖ ^ 2 - ‖hat … q‖ ^ 2 * (1 - up_structure ‖q‖)) = ∑ i ∈ …, up_height i.1 * up_height i.2 * (up_mass (up_steepness i.1) * up_mass (up_steepness i.2)) * (‖q‖ ^ 2 * gaussian (1 / (4 * up_steepness i.1) + 1 / (4 * up_steepness i.2)) q - ‖q‖ ^ 2 * gaussian (1 / (4 * up_steepness i.1) + 1 / (4 * up_steepness i.2)) q * (1 - up_structure ‖q‖))
  · simp only [(hat_axisDeriv hJ _).2, ← mul_one_sub, mul_pow, ← Finset.sum_mul,
      ← EuclideanSpace.norm_sq_eq, hq, Complex.norm_real]
    --> ⊢ ‖q‖ ^ 2 * ‖∑ i ∈ range h.phase.size, h.phase.height i * (up_mass (h.phase.steepness i) * gaussian (1 / (4 * h.phase.steepness i)) q)‖ ^ 2 * (1 - (1 - up_structure ‖q‖)) = ∑ x ∈ …, up_height x.1 * up_height x.2 * (up_mass (up_steepness x.1) * up_mass (up_steepness x.2)) * (‖q‖ ^ 2 * gaussian (1 / (4 * up_steepness x.1) + 1 / (4 * up_steepness x.2)) q * (1 - (1 - up_structure ‖q‖)))
    rw [norm_eq_abs, sq_abs, sq (Finset.sum _ _), Finset.sum_mul_sum, ← Finset.sum_product',
      Finset.mul_sum, Finset.sum_mul]
    --> ⊢ ∑ i ∈ range h.phase.size ×ˢ range h.phase.size, ‖q‖ ^ 2 * (h.phase.height i.1 * (up_mass (h.phase.steepness i.1) * gaussian (1 / (4 * h.phase.steepness i.1)) q) * (h.phase.height i.2 * (up_mass (h.phase.steepness i.2) * gaussian (1 / (4 * h.phase.steepness i.2)) q))) * (1 - (1 - up_structure ‖q‖)) = …
    exact sum_congr rfl fun _ _ => by simp only [DataChecks.phase, gaussian_add]; /-> x✝¹ : ℕ × ℕ;  x✝ : x✝¹ ∈ range up_phase_size ×ˢ range up_phase_size  ⊢ (long) -/ ring
  --> p : ℕ × ℕ;  hp : p ∈ range up_phase_size ×ˢ range up_phase_size
  --> ⊢ ∫ (a : Space), up_height p.1 * up_height p.2 * (up_mass (up_steepness p.1) * up_mass (up_steepness p.2)) * (‖a‖ ^ 2 * gaussian (1 / (4 * up_steepness p.1) + 1 / (4 * up_steepness p.2)) a - ‖a‖ ^ 2 * gaussian (1 / (4 * up_steepness p.1) + 1 / (4 * up_steepness p.2)) a * (1 - up_structure ‖a‖)) = up_height p.1 * up_height p.2 * up_force (up_steepness p.1) (up_steepness p.2)
  · rw [integral_const_mul, integral_sub (i₁ p hp) (i₂ _), up_lens_eq (hs p hp),
      integral_sq_mul_gaussian (hs p hp), mul_assoc, up_force]

end Jellium.OneSided

end Jellium.Upper.OneSided.Kinetic

section Jellium.Upper.OneSided.Total

/-!
# The energy of the one-sided kick, given bounds on the response

We apply `IsGentle.kickedPotential_le` to the certificate. The energy of the model comes from
`Atoms.lean` and `Integrand.lean`, and `Errors.lean` bounds what the true response and the true
multiplier may add. The result is `TermChecks.not_isLowerBound`.
-/

open MeasureTheory Real Numerics Jellium.Kick Jellium.Math
open Finset (range mem_range)
open scoped Shortcuts

namespace Jellium.OneSided

theorem up_structure_mono {x y : ℝ} (hx : 0 ≤ x) (h : min x 2 ≤ y) :
    up_structure x ≤ up_structure y := by
  have h₀ := le_min hx zero_le_two
  --> h₀ : 0 ≤ min x 2
  have h₁ := le_min h (min_le_right x 2)
  --> h₁ : min x 2 ≤ min y 2
  have h₂ := min_le_right y 2
  --> h₂ : min y 2 ≤ 2
  unfold up_structure
  --> ⊢ 3 / 4 * min x 2 - min x 2 ^ 3 / 16 ≤ 3 / 4 * min y 2 - min y 2 ^ 3 / 16
  generalize min x 2 = a, min y 2 = b at *
  --> a b : ℝ;  h : a ≤ y;  h₀ : 0 ≤ a;  h₁ : a ≤ b;  h₂ : b ≤ 2
  --> ⊢ 3 / 4 * a - a ^ 3 / 16 ≤ 3 / 4 * b - b ^ 3 / 16
  have : a * a + a * b + b * b ≤ 12 := by nlinarith
  linear_combination mul_le_mul_of_nonneg_left this (sub_nonneg.2 h₁) / 16

namespace TermChecks

variable (h : TermChecks)
include h

theorem minorant_nonneg (x : ℝ) : 0 ≤ up_minorant x :=
  Finset.sum_nonneg fun i hi => mul_nonneg (h.minorant_valid i (mem_range.1 hi)).1 (exp_pos _).le

/-- The certificate's minorant lies below the inverse of the sea's spectrum, as a projection on the
density requires. -/
theorem minorant_mul_le (q : Space) : up_minorant ‖q‖ * seaSpectrum q ≤ 1 := by
  have hν : 0 ≤ up_density := by unfold up_density; /-> ⊢ 0 ≤ 1 / (6 * π ^ 2) -/ positivity
  have h₀ : 0 ≤ min ‖q‖ 2 * 10000 := by positivity
  refine le_trans ?_
    (h.minorant_le _ ((Nat.floor_lt h₀).2 (by push_cast; /-> ⊢ min ‖q‖ 2 * 10000 < 20001 -/ linarith [min_le_right ‖q‖ 2])))
  --> ⊢ up_minorant ‖q‖ * seaSpectrum q ≤ up_minorant (↑⌊min ‖q‖ 2 * 10000⌋₊ / 10000) * (up_density * up_structure (↑(⌊min ‖q‖ 2 * 10000⌋₊ + 1) / 10000))
  rw [seaSpectrum_eq]
  --> ⊢ up_minorant ‖q‖ * (up_density * up_structure ‖q‖) ≤ …
  refine mul_le_mul (Finset.sum_le_sum fun i hi => ?_)
    (mul_le_mul_of_nonneg_left (up_structure_mono (norm_nonneg q) ?_) hν)
    (mul_nonneg hν (le_trans (by simp [up_structure]) (up_structure_mono le_rfl (by simp))))
    (h.minorant_nonneg _)
  --> i : ℕ;  hi : i ∈ range up_minorant_size
  --> ⊢ up_minorant_height i * rexp (-up_minorant_steepness i * ‖q‖ ^ 2) ≤ up_minorant_height i * rexp (-up_minorant_steepness i * (↑⌊min ‖q‖ 2 * 10000⌋₊ / 10000) ^ 2)
  · obtain ⟨_, _⟩ := h.minorant_valid i (mem_range.1 hi)
    --> left✝ : 0 ≤ up_minorant_height i;  right✝ : 0 ≤ up_minorant_steepness i
    simp only [neg_mul]
    --> ⊢ up_minorant_height i * rexp (-(up_minorant_steepness i * ‖q‖ ^ 2)) ≤ up_minorant_height i * rexp (-(up_minorant_steepness i * (↑⌊min ‖q‖ 2 * 10000⌋₊ / 10000) ^ 2))
    gcongr
    --> ⊢ ↑⌊min ‖q‖ 2 * 10000⌋₊ / 10000 ≤ ‖q‖
    linarith [Nat.floor_le h₀, min_le_left ‖q‖ 2]
  --> ⊢ min ‖q‖ 2 ≤ ↑(⌊min ‖q‖ 2 * 10000⌋₊ + 1) / 10000
  · push_cast; /-> ⊢ min ‖q‖ 2 ≤ (↑⌊min ‖q‖ 2 * 10000⌋₊ + 1) / 10000 -/ linarith [Nat.lt_floor_add_one (min ‖q‖ 2 * 10000)]

/-- From Gaussian weights to the weights `m` and `m²`. -/
theorem waveIntegralLe_minorant {N : Space → ℝ} {G : ℝ → ℝ}
    (hG : ∀ μ, 0 ≤ μ → ∀ t, WaveIntegralLe (fun q => t * (gaussian μ q * N q)) (t * G μ)) :
    (∀ t, WaveIntegralLe (fun q => t * (up_minorant ‖q‖ * N q))
      (t * ∑ i ∈ range up_minorant_size, up_minorant_height i * G (up_minorant_steepness i))) ∧
    WaveIntegralLe (fun q => up_minorant ‖q‖ ^ 2 * N q)
      (∑ i ∈ range up_minorant_size, ∑ j ∈ range up_minorant_size,
        up_minorant_height i * up_minorant_height j *
          G (up_minorant_steepness i + up_minorant_steepness j)) := by
  have hs (i hi) := (h.minorant_valid i hi).2
  --> hs : ∀ i < up_minorant_size, 0 ≤ up_minorant_steepness i
  refine ⟨fun t => ?_,
    .mono (.sum fun i hi => .sum fun j hj =>
        hG _ (add_nonneg (hs i hi) (hs j hj)) (up_minorant_height i * up_minorant_height j))
      fun q => ?_⟩
  --> t : ℝ
  --> ⊢ WaveIntegralLe (fun q => t * (up_minorant ‖q‖ * N q)) (t * ∑ i ∈ range up_minorant_size, up_minorant_height i * G (up_minorant_steepness i))
  · simpa only [up_minorant, Finset.sum_mul, Finset.mul_sum, mul_assoc, gaussian] using
      WaveIntegralLe.sum fun i hi => hG _ (hs i hi) (t * up_minorant_height i)
  --> q : Space
  --> ⊢ up_minorant ‖q‖ ^ 2 * N q ≤ ∑ i ∈ range up_minorant_size, ∑ i_1 ∈ range up_minorant_size, up_minorant_height i * up_minorant_height i_1 * (gaussian (up_minorant_steepness i + up_minorant_steepness i_1) q * N q)
  · rw [sq, up_minorant, Finset.sum_mul_sum]
    --> ⊢ (∑ i ∈ range up_minorant_size, ∑ j ∈ range up_minorant_size, up_minorant_height i * rexp (-up_minorant_steepness i * ‖q‖ ^ 2) * (up_minorant_height j * rexp (-up_minorant_steepness j * ‖q‖ ^ 2))) * N q ≤ …
    simp only [Finset.sum_mul, gaussian_add]
    --> ⊢ ∑ x ∈ range up_minorant_size, ∑ i ∈ range up_minorant_size, up_minorant_height x * rexp (-up_minorant_steepness x * ‖q‖ ^ 2) * (up_minorant_height i * …) * N q ≤ ∑ x ∈ range up_minorant_size, ∑ x_1 ∈ range up_minorant_size, up_minorant_height x * up_minorant_height x_1 * (gaussian (up_minorant_steepness x) q * gaussian (up_minorant_steepness x_1) q * N q)
    exact Finset.sum_le_sum fun _ _ =>
      Finset.sum_le_sum fun _ _ => le_of_eq (by unfold gaussian; /-> x✝³ : ℕ;  x✝² : x✝³ ∈ range up_minorant_size;  x✝¹ : ℕ;  x✝ : x✝¹ ∈ range up_minorant_size  ⊢ up_minorant_height x✝³ * rexp (-up_minorant_steepness x✝³ * ‖q‖ ^ 2) * (up_minorant_height x✝¹ * rexp (-up_minorant_steepness x✝¹ * ‖q‖ ^ 2)) * N q = up_minorant_height x✝³ * up_minorant_height x✝¹ * (rexp (-up_minorant_steepness x✝³ * ‖q‖ ^ 2) * rexp (-up_minorant_steepness x✝¹ * ‖q‖ ^ 2) * N q) -/ ring)

variable (hR : ResponseBounds h.phase.eval h.model.eval up_misfit up_variance up_exchange)
include hR

theorem isGentle : IsGentle h.phase.eval :=
  ⟨isJastrow_oppositeSpins (isSchwartz_gaussianSum _).1 (by simp [GaussianSum.eval]), hR.isUnit⟩

/-- At each wave vector the response is the model plus an error, whose total square is bounded by
Plancherel's theorem. -/
theorem exists_misfit :
    ∃ δ : Space → Space → ℂ,
      (∀ q, (fun d => bloch (crossCov h.phase.eval) q (centred d)) = modelWave q + δ q) ∧
      (∀ᵐ q, MemLp (δ q) 2) ∧ WaveIntegralLe (fun q => sqNorm (δ q)) (up_misfit ^ 2) := by
  have hJ := h.isGentle hR
  --> hJ : IsGentle ⋯.phase.eval
  obtain ⟨⟨C, hC⟩, hm, B, hB⟩ := And.intro hJ.shortRange_cross hJ.isBdd_cross
  --> C : ℝ;  hC : ShortRange C (crossCov ⋯.phase.eval);  hm : Measurable (crossCov ⋯.phase.eval);  B : ℝ
  --> hB : ∀ (x : Dipole), ‖crossCov ⋯.phase.eval x‖ ≤ B
  have hs (d) := (h.hat_model 0 d).1
  --> hs : ∀ (d : Space), IsSchwartz fun t => ↑(fermiKernel 1 d) * ⋯.model.eval d (-t)
  refine ⟨_, fun q => funext fun d => ?_,
    waveIntegralLe_sqNorm_hat ?_ (fun d => (hC (centred d)).1.sub' (hs d).integrable)
      (fun d => (memLp_two_of_bounded (hC _).1 fun _ => hB _).sub ((hs d).memLp 2))
      (hR.misfit.trans_eq' (lintegral_congr fun d => ?_))⟩
  --> q d : Space
  --> ⊢ … = (modelWave q + fun d => hat (fun a => crossCov ⋯.phase.eval ((a, a) + centred d) - ↑(fermiKernel 1 d) * ⋯.model.eval d (-a)) q) d
  · rw [Pi.add_apply, hat_sub (hC _).1 (hs d).integrable, (h.hat_model q d).2, add_sub_cancel,
      bloch]
  --> ⊢ Measurable ↿fun d a => crossCov ⋯.phase.eval ((a, a) + centred d) - ↑(fermiKernel 1 d) * ⋯.model.eval d (-a)
  · exact .fun_sub (hm.fun_comp (by fun_prop))
      (Continuous.measurable (by unfold GaussianModel.eval triangleGaussian centred; fun_prop))
  --> d : Space
  --> ⊢ ∫⁻ (t : Space), ENNReal.ofReal (fermiKernel 1 d ^ 2 * ‖response ⋯.phase.eval d t - ⋯.model.eval d t‖ ^ 2) = ∫⁻ (t : Space), ‖crossCov ⋯.phase.eval ((t, t) + centred d) - ↑(fermiKernel 1 d) * ⋯.model.eval d (-t)‖ₑ ^ 2
  · rw [eq_comm, ← lintegral_neg_eq_self]
    --> ⊢ ∫⁻ (x : Space), ‖crossCov ⋯.phase.eval ((-x, -x) + centred d) - ↑(fermiKernel 1 d) * ⋯.model.eval d (- -x)‖ₑ ^ 2 = …
    simp only [← hJ.mul_seaResponse, neg_neg, centred_sub, ← mul_sub, ← ofReal_norm,
      ← ENNReal.ofReal_pow (norm_nonneg _)]
    --> ⊢ ∫⁻ (x : Space), ENNReal.ofReal (‖↑(fermiKernel 1 d) * (seaResponse (dipoleKick ⋯.phase.eval (centred d)) x - ⋯.model.eval d x)‖ ^ 2) = …
    simp only [norm_mul, mul_pow, Complex.norm_real, norm_eq_abs, sq_abs, response]

/-- **The potential energy** is at most that of Hartree–Fock plus what the numerics compute. -/
theorem kickedPotential_le :
    kickedPotential (fun _ => 1) (oppositeSpins h.phase.eval)
        (bif · then h.isSymbol.weight else .delta) ≤
      up_potential - 1 / (4 * π ^ 3) := by
  obtain ⟨δ, hτ, hδ, bδ⟩ := h.exists_misfit hR
  --> δ : Space → Space → ℂ
  --> hτ : ∀ (q : Space), (fun d => bloch (crossCov ⋯.phase.eval) q (centred d)) = modelWave q + δ q
  --> hδ : ∀ᵐ (q : Space), MemLp (δ q) 2 volume
  --> bδ : WaveIntegralLe (fun q => sqNorm (δ q)) (up_misfit ^ 2)
  have hL := h.flat_nonneg
  --> hL : 0 ≤ up_flat
  have hγ : 0 ≤ up_coupling := sqrt_nonneg _
  have hD : 0 ≤ up_distance := sqrt_nonneg _
  have hN (f) := sq_sqrt (sqNorm_nonneg f)
  --> hN : ∀ (f : Space → ℂ), √(sqNorm f) ^ 2 = sqNorm f
  let w (q : Space) := √(max (coulombHat q) (4 * π))
  have hw (q) : w q ^ 2 = _ := sq_sqrt (le_max_of_le_left (coulombHat_nonneg q))
  -- Each error is a product of two square-integrable functions of the wave vector.
  --> hw : ∀ (q : Space), w q ^ 2 = max (coulombHat q) (4 * π)
  have b₁ : WaveIntegralLe (fun q => √(sqNorm (δ q)) ^ 2) _ := bδ.mono fun q => (hN _).le
  --> b₁ : WaveIntegralLe (fun q => √(sqNorm (δ q)) ^ 2) (up_misfit ^ 2)
  have b₂ : WaveIntegralLe (fun q => (w q * √(sqNorm (modelWave q))) ^ 2) _ :=
    h.waveIntegralLe_tau_coulomb.mono fun q => by rw [mul_pow, hw, hN]
  --> b₂ : WaveIntegralLe (fun q => (w q * √(sqNorm (modelWave q))) ^ 2) up_tau_coulomb
  have c₁ : WaveIntegralLe (fun q => (coulombHat q / w q) ^ 2) _ :=
    waveIntegralLe_coulombHat_sq_div.mono fun q => by rw [div_pow, hw]
  --> c₁ : WaveIntegralLe (fun q => (coulombHat q / w q) ^ 2) (4 / π)
  have c₂ : WaveIntegralLe (fun q => (up_minorant ‖q‖ * √(sqNorm (modelWave q))) ^ 2)
      up_tau_square :=
    (h.waveIntegralLe_minorant h.waveIntegralLe_tau).2.mono fun q => by rw [mul_pow, hN]
  have c₃ : WaveIntegralLe (fun q => (up_minorant ‖q‖ * √(sqNorm (kernelOf (trialWave q)))) ^ 2)
      up_trial_square :=
    (h.waveIntegralLe_minorant (h.waveIntegralLe_trial zero_le_one)).2.mono fun q => by
      --> q : Space
      --> ⊢ (up_minorant ‖q‖ * √(sqNorm (kernelOf (trialWave q)))) ^ 2 ≤ up_minorant ‖q‖ ^ 2 * ∫ (d : Space), ‖d‖ ^ 0 * ‖kernelOf (trialWave q) d‖ ^ 2
      rw [mul_pow, hN]; /-> ⊢ up_minorant ‖q‖ ^ 2 * sqNorm (kernelOf (trialWave q)) ≤ … -/ simp only [pow_zero, one_mul, sqNorm, le_rfl]
  -- So by Cauchy–Schwarz the model's energy and all the errors have one integrable majorant `E`.
  obtain ⟨E, hi, hE, hle⟩ := h.waveIntegralLe_quadrature up_flat
    |>.add ((h.waveIntegralLe_minorant h.waveIntegralLe_tau).1 (-up_flat))
    |>.add ((h.waveIntegralLe_minorant (h.waveIntegralLe_trial le_rfl)).1 (1 / 2))
    |>.add ((b₁.sqrt_mul c₁).const_mul hγ)
    |>.add ((b₁.sqrt_mul c₂).const_mul (add_nonneg hL hL)) |>.add (b₁.sqrt_mul c₃)
    |>.add ((b₂.sqrt_mul c₁).const_mul hD) |>.add ((b₂.sqrt_mul c₂).const_mul (mul_nonneg hD hγ))
    |>.add ((b₂.sqrt_mul c₃).const_mul (div_nonneg up_defect_nonneg zero_le_three))
  -- It bounds the energy of each wave.
  --> E : Space → ℝ;  hi : Integrable E volume
  refine ((h.isGentle hR).kickedPotential_le h.isSymbol (fun q => h.minorant_nonneg ‖q‖)
    h.minorant_mul_le h.le_flat hi ?_).trans ?_
  --> ⊢ ∀ᵐ (q : Space), MemLp (fun d => bloch (crossCov ⋯.phase.eval) q (centred d)) 2 volume ∧ ∃ F, IsSchwartz F ∧ (waveEnergy unitSymbol up_flat (up_minorant ‖q‖) q F fun d => bloch (crossCov ⋯.phase.eval) q (centred d)) ≤ E q
  · filter_upwards [hδ, hE] with q hδ hE
    --> q : Space;  hδ : MemLp (δ q) 2 volume
    have hF : IsSchwartz (trialWave q) := .sum fun i hi => (h.isSchwartz_trial q i hi).const_mul _
    rw [hτ]
    --> ⊢ MemLp (modelWave q + δ q) 2 volume ∧ ∃ F, IsSchwartz F ∧ waveEnergy unitSymbol up_flat (up_minorant ‖q‖) q F (modelWave q + δ q) ≤ E q
    refine ⟨(h.memLp_modelWave q).add hδ, _, hF,
      (waveEnergy_le (w := w q)
        (γ := up_coupling) h.isSymbol h.isSchwartz hF (h.memLp_modelWave q) hδ (h.minorant_nonneg _)
        (le_sqrt_of_sq_le (le_max_of_le_right (by linarith only [pi_gt_three])))
        (hw q ▸ le_max_left _ _) (h.le_flat q) ?_ (h.distance_le q) fun k =>
          (h.norm_pairSymbol_sub q k).trans_le (h.abs_norm_mul_sub_le' _ _)).trans ?_⟩
    --> ⊢ w q * √(sqNorm (kernelOf fun x => pairSymbol unitSymbol q x - 1)) ≤ up_coupling
    · rw [← sqrt_mul' _ (sqNorm_nonneg _), max_mul_of_nonneg _ _ (sqNorm_nonneg _), up_coupling,
        mul_max_of_nonneg _ _ zero_le_two]
      --> ⊢ √(max (coulombHat q * sqNorm …) (4 * π * sqNorm (kernelOf fun x => pairSymbol unitSymbol q x - 1))) ≤ √(max (2 * up_flat) (2 * up_cap))
      exact sqrt_le_sqrt (max_le_max (by linear_combination 2 * h.le_flat q)
        (by linear_combination 2 * (h.sqNorm_pairSymbol_le q).2))
    · simp only [pow_one] at hE
      linear_combination hE
  --> ⊢ (-(1 / (4 * π ^ 3)) + (∫ (d : Space), fermiKernel 1 d ^ 2 * (1 - ‖overlap ⋯.phase.eval d‖ ^ 2) / ‖d‖) / 2 + up_flat * ∫ (d : Space), fermiKernel 1 d ^ 2 * (1 - ‖overlap ⋯.phase.eval d‖ ^ 2)) + (∫ (q : Space), E q) / (2 * π) ^ 3 ≤ up_potential - 1 / (4 * π ^ 3)
  · rw [sqrt_sq_eq_abs] at hle
    unfold up_potential up_misfit_cost up_defect_cost up_tau_weight up_trial_cost
    linear_combination hle + hR.exchange / 2 + up_flat * hR.variance

/-- **The energy of the unpolarised gas with Fermi momentum `k` is at most `up_energy k`.** -/
theorem not_isLowerBound {e : Fin 3 → Space} {k b : ℝ} (he : 0 < cellVolume e)
    (hk : k ^ 3 = 3 * π ^ 2 / cellVolume e)
    (hb : up_energy k < b) : ¬IsLowerBound e (fun n => n ^ 3 / 2) b := by
  have hk₀ : 0 < k := (Odd.pow_pos_iff (n := 3) (by decide)).1 (by rw [hk]; positivity)
  refine not_isLowerBound_kicked (W := (bif · then h.isSymbol.weight else .delta)) he hk
    (h.isGentle hR).1 (Bool.rec Weight.isUnitary_delta h.isSymbol.isUnitary) (hb.trans_le' ?_)
  --> ⊢ k ^ 2 * (3 / 10 + 3 * π ^ 2 * kickedKinetic (fun x => 1) (oppositeSpins ⋯.phase.eval)) + k * (3 * π ^ 2 * kickedPotential (fun x => 1) (oppositeSpins ⋯.phase.eval) fun x => bif x then ⋯.weight else Weight.delta) ≤ up_energy k
  rw [kickedKinetic_eq, up_energy]
  --> ⊢ k ^ 2 * (3 / 10 + 3 * π ^ 2 * up_kinetic) + … ≤ k ^ 2 * (3 / 10 + 3 * π ^ 2 * up_kinetic) + k * (3 * π ^ 2 * (up_potential - 1 / (4 * π ^ 3)))
  linear_combination k * (3 * π ^ 2) * h.kickedPotential_le hR

end TermChecks

end Jellium.OneSided

end Jellium.Upper.OneSided.Total

section Jellium.Upper.OneSided.Main

/-!
# The value of the one-sided kick's bound

We join the two halves: `Bounds.lean` proves the `ResponseBounds`, and `Total.lean` deduces the
energy from them.
-/

open Numerics Real

/-- The solver's bounds on the response give the bound on the energy, at any density. -/
theorem Jellium.OneSided.not_isLowerBound {e : Fin 3 → Space} (he : 0 < cellVolume e)
    (hv : cellVolume e = cell_volume) (terms : TermChecks) (dipoles : DipoleChecks)
    (hb : up_energy up_fermi_momentum < upper_bound) :
    ¬IsLowerBound e (fun n => n ^ 3 / 2) upper_bound := by
  refine terms.not_isLowerBound (dipoles.responseBounds _) he ?_ hb
  --> ⊢ up_fermi_momentum ^ 3 = 3 * π ^ 2 / cellVolume e
  rw [up_fermi_momentum, ← hv, ← exp_nat_mul, Nat.cast_ofNat, mul_div_cancel₀ _ three_ne_zero,
    exp_log (by positivity)]

-- Left out here: 139 repetitive declarations (IsPosDefKernel, isPosDefKernel_mul_self, lintegral, …, lowerBound_of_facts).
end Jellium.Upper.OneSided.Main
open Jellium

/-- The upper bound, from its assertions in numerics.py. -/
theorem upperBound_of_facts (facts : Facts) :
    ¬IsLowerBound edge spinUp Numerics.upper_bound := by
  obtain ⟨-, -, h1, h2, h3, h4, h5, h6, h7, h8, h9, h10, h11, h12, h13, h14, h15, h16, h17, h18, -⟩
      := facts
  --> h1 : ∀ i < Numerics.up_phase_size, 0 ≤ Numerics.up_height i ∧ 0 < Numerics.up_steepness i
  --> h2 : ∀ i < Numerics.up_model_size, 0 < Numerics.up_model_a i ∧ 0 ≤ Numerics.up_model_b i ∧ 0 ≤ Numerics.up_model_c i
  --> h3 : 0 < Numerics.up_beta ∧ Numerics.up_defect < 1
  --> h4 : ∀ i < Numerics.up_minorant_size, 0 ≤ Numerics.up_minorant_height i ∧ 0 ≤ Numerics.up_minorant_steepness i
  --> h5 : ∀ i < 20001, Numerics.up_minorant (↑i / 10000) * (Numerics.up_density * Numerics.up_structure (↑(i + 1) / 10000)) ≤ 1
  --> h6 : ∀ i < Numerics.up_trial_size, 0 < Numerics.up_trial_s i ∧ 0 < Numerics.up_trial_j i + Numerics.up_trial_k i
  --> h7 : 0 < Numerics.up_midpoint_step ∧ 0 < Numerics.up_midpoint_strip ∧ 0 < Numerics.up_midpoint_decay
  --> h8 : ∀ q < Numerics.up_rules, 0 < Numerics.up_rule_size q ∧ (∀ i < Numerics.up_rule_size q, |Numerics.up_node q i| < 1 ∧ 0 < Numerics.up_weight q i) ∧ ∀ k < 2 * Numerics.up_rule_size q, |Numerics.up_moment_error q k| ≤ 1e-32
  --> h9 : ∀ k < Numerics.up_near_nodes + 1, Numerics.up_grid_edge k 0 = 0 ∧ Numerics.up_grid_edge k Numerics.up_grid_shells = Numerics.up_near_radius ∧ (∀ s < Numerics.up_grid_shells, 0 ≤ Numerics.up_grid_edge k s ∧ Numerics.up_grid_edge k s < Numerics.up_grid_edge k (s + 1)) ∧ ∀ s < Numerics.up_grid_shells, ∀ axis < 2, Numerics.up_grid_rule k s axis < Numerics.up_rules ∧ 0 < Numerics.up_grid_eta k s axis
  --> h10 : ∀ k < Numerics.up_near_nodes + 1, 0 < Numerics.up_solve_lo k ∧ Numerics.up_solve_lo k ≤ 1 ∧ 0 < Numerics.up_solve k
  --> h11 : Numerics.up_near_rule < Numerics.up_rules ∧ 0 < Numerics.up_near_eta ∧ 0 < Numerics.up_near_reach
  --> h12 : Numerics.up_near_reach ≤ Numerics.up_far_gap ∧ Numerics.up_phase 0 < Real.pi / 2
  --> h13 : ∀ i < Numerics.up_phase_size, 20 < Numerics.up_steepness i * Numerics.up_near_reach ^ 2
  --> h14 : ∀ i < Numerics.up_model_size, 2 ≤ Numerics.up_model_a i * Numerics.up_far_gap ^ 2
  --> h15 : Numerics.up_far_link / Numerics.up_far_lo ^ 2 ≤ 1 / 10 ∧ Numerics.up_far_det ≤ 1 / 10
  --> h16 : Numerics.up_near_misfit ≤ Numerics.up_misfit ^ 2
  --> h17 : Numerics.up_near_variance 0 ≤ Numerics.up_variance ∧ Numerics.up_near_variance 1 ≤ Numerics.up_exchange
  --> h18 : Numerics.up_energy Numerics.up_fermi_momentum < Numerics.upper_bound
  exact OneSided.not_isLowerBound cellVolume_edge_pos cellVolume_edge ⟨⟨h1, h2⟩, ⟨h3.1, h3.2⟩, h4,
      h5, h6, h7⟩ ⟨h8, h9, h10, h11, h12, h13, h14, h15, h16, h17⟩ h18

theorem main : Facts → Claim (-0.16357156) ∧ ¬Claim (-0.061295) :=
  fun facts => ⟨lowerBound_of_facts facts, upperBound_of_facts facts⟩
```
